# B₂H₂²⁺: spin 1: bounds proved in Lean

## Problem

I want rigorous lower and upper bounds on the lowest energy, in hartree, of the cluster B₂H₂²⁺, among states with a total spin of at least 1. The Hamiltonian is the nonrelativistic Coulomb one, with fixed point nuclei, and the energy includes their repulsion. The Lean file below gives their positions in bohr.

## Result

The exact value is between -49.86424 and -49.605. The bounds differ by 0.52% of the size of the lower one.

## The claim in Lean 4

```lean
import Mathlib

open MeasureTheory

abbrev Space := EuclideanSpace ℝ (Fin 3)

/-- `N` quantum particles: their masses, their potential energy, and a condition on their wave function. -/
structure Particles (N : ℕ) where
  mass : Fin N → ℝ
  potential : (Fin N → Space) → ℝ
  Allowed : ((Fin N → Space) → ℝ) → Prop

def Particles.IsState {N : ℕ} (S : Particles N) (ψ : (Fin N → Space) → ℝ) : Prop :=
  ContDiff ℝ (⊤ : ℕ∞) ψ ∧ HasCompactSupport ψ ∧ S.Allowed ψ ∧ ∫ x, ψ x ^ 2 = 1

noncomputable def kinetic {N : ℕ} (mass : Fin N → ℝ) (ψ : (Fin N → Space) → ℝ)
    (x : Fin N → Space) : ℝ :=
  ∑ i, ∑ k, fderiv ℝ ψ x (Pi.single i (EuclideanSpace.single k 1)) ^ 2 / (2 * mass i)

noncomputable def Particles.energy {N : ℕ} (S : Particles N) (ψ : (Fin N → Space) → ℝ) : ℝ :=
  ∫ x, (kinetic S.mass ψ x + S.potential x * ψ x ^ 2)

noncomputable def Particles.groundEnergy {N : ℕ} (S : Particles N) : ℝ :=
  sInf (S.energy '' {ψ | S.IsState ψ})

/-- The Pauli principle for electrons, of which the first `up` have spin up and the rest spin down. -/
def Pauli {N : ℕ} (up : ℕ) (ψ : (Fin N → Space) → ℝ) : Prop :=
  ∀ i j : Fin N, i ≠ j → (i.val < up ↔ j.val < up) → ∀ x, ψ (x ∘ Equiv.swap i j) = -ψ x

/-- The Coulomb energy of electrons at `x`, among nuclei given as (charge, position). -/
noncomputable def coulomb {N : ℕ} (nuclei : List (ℝ × Space)) (x : Fin N → Space) : ℝ :=
  ∑ i, ((∑ j ∈ Finset.Iio i, 1 / ‖x i - x j‖) - (nuclei.map fun n => n.1 / ‖x i - n.2‖).sum)

/-- The Coulomb repulsion of the nuclei, with each pair counted once. -/
noncomputable def nuclearRepulsion : List (ℝ × Space) → ℝ
  | [] => 0
  | n :: rest => (rest.map fun m => n.1 * m.1 / ‖n.2 - m.2‖).sum + nuclearRepulsion rest

/-- `N` electrons, `up` of them with spin up, among fixed nuclei. -/
noncomputable def molecule (N up : ℕ) (nuclei : List (ℝ × Space)) : Particles N where
  mass _ := 1
  potential x := coulomb nuclei x + nuclearRepulsion nuclei
  Allowed := Pauli up

/-- The same particles, with a further condition on their wave function. -/
def Particles.restrict {N : ℕ} (S : Particles N) (P : ((Fin N → Space) → ℝ) → Prop) : Particles N :=
  { S with Allowed := fun ψ => S.Allowed ψ ∧ P ψ }

/-- The same particles, with `V` added to their potential energy. -/
def Particles.perturb {N : ℕ} (S : Particles N) (V : (Fin N → Space) → ℝ) : Particles N :=
  { S with potential := fun x => S.potential x + V x }

/-- The energy levels, by the min-max principle. They are counted from 0, with multiplicity. -/
noncomputable def Particles.level {N : ℕ} (S : Particles N) (k : ℕ) : ℝ :=
  sInf {E | ∃ ψ : Fin (k + 1) → (Fin N → Space) → ℝ, ∀ c : Fin (k + 1) → ℝ, ∑ a, c a ^ 2 = 1 →
    S.IsState (∑ a, c a • ψ a) ∧ S.energy (∑ a, c a • ψ a) ≤ E}

noncomputable def mean {N : ℕ} (f ψ : (Fin N → Space) → ℝ) : ℝ :=
  ∫ x, f x * ψ x ^ 2

/-- The value of `A` in the ground state, or its least value if there are several: the lower limit of
`A ψ` as the energy of `ψ` tends to the lowest. -/
noncomputable def Particles.groundValue {N : ℕ} (S : Particles N) (A : ((Fin N → Space) → ℝ) → ℝ) : ℝ :=
  sSup {a | ∃ ε > 0, ∀ ψ, S.IsState ψ → S.energy ψ ≤ S.groundEnergy + ε → a ≤ A ψ}

noncomputable def nuclei : List (ℝ × Space) :=
  [(5, !₂[0, 0, -1.717]), (5, !₂[0, 0, 1.717]), (1, !₂[0, 0, 3.988]),
   (1, !₂[0, 0, -3.988])]

noncomputable def quantity : ℝ :=
  (molecule 10 6 nuclei).groundEnergy

def Claim (bound : ℝ) : Prop :=
  bound ≤ quantity
```

## Numerical facts

These assertions were checked in ball arithmetic. The proof assumes them, as the proposition `Facts` about exact real numbers, with their definitions in the namespace `Numerics`. A body of `...` stands for an array in the certificate.

```python
# Coefficient k of a polynomial of degree n that lies below a function on the cell from r to R.
# d is the function's kth derivative in x^2 at x = r, and low bounds that derivative for all x >= r.
def qm_cell(n: Nat, r: Real, R: Real, k: Nat, d: Real, low: Real) -> Real:
    return (d if k < n else low) * (R**2 - r**2)**k / factorial(k) if r < R else (low if k == 0 else 0)

def qm_below_gaussian(c: Real, a: Real, n: Nat, r: Real, R: Real, k: Nat) -> Real:
    d = c * (-a)**k * exp(-a * r**2)
    return qm_cell(n, r, R, k, d, min(0, d))

def qm_below_shell(c: Real, a: Real, n: Nat, r: Real, R: Real, k: Nat) -> Real:
    d = c / a * (-a)**k * exp(-a * r**2)
    return qm_cell(n, r, R, k, d * (a * r**2 - k), -abs(d) * (a * r**2 + k + 1))

def qm_below_soft(c: Real, mu: Real, n: Nat, r: Real, R: Real, k: Nat) -> Real:
    d = c * (2 * mu / sqrt(pi)) * (-mu**2)**k * boys(k, mu**2 * r**2)
    return qm_cell(n, r, R, k, d, min(0, d))

def qm_below_power(c: Real, p: Nat, n: Nat, r: Real, R: Real, k: Nat) -> Real:
    d = c * prod(-(p / 2) - i for i in range(k)) / r**(p + 2 * k)
    return qm_cell(n, r, R, k, d, min(0, d))

def qm_below_poles(y: Real, z: Real, n: Nat, r: Real, R: Real, k: Nat) -> Real:
    return (qm_below_power(y, 2, n, r, R, k) + qm_below_power(z, 1, n, r, R, k) if 0 < r
        else 0 if k != 0 else y / R**2 + z / R if 0 < R and 0 <= 2 * y + z * R else -z**2 / (4 * y))

def axl(b: Real, c: Real, B: Real, C: Real, t: Real, z: Real) -> Real:
    return sqrt(pi / (b + B + t)) * exp(-((b * B * (c - C) ** 2 + t * (b * (c - z) ** 2 + B * (C - z) ** 2)) / (b + B + t)))
def ovl(l: Nat, a: Real, b: Real, c: Real, A: Real, B: Real, C: Real, t: Real, z: Real) -> Real:
    return pi * factorial(l) / (a + A + t) ** (l + 1) * axl(b, c, B, C, t, z)
def ovr(l: Nat, a: Real, b: Real, c: Real, A: Real, B: Real, C: Real, t: Real, z: Real) -> Real:
    return ovl(l, a, b, c, A, B, C, t, z) * ((real(l) + 1) / (a + A + t) + (0.5 + (b * (c - z) + B * (C - z)) ** 2 / (b + B + t)) / (b + B + t))
def kinl(l: Nat, a: Real, b: Real, c: Real, A: Real, B: Real, C: Real) -> Real:
    u = b * B / (b + B)
    return ovl(l, a, b, c, A, B, C, 0, 0) * ((real(l) + 1) * (2 * a * A / (a + A)) + u * (1 - 2 * u * (c - C) ** 2))
def kin2(l: Nat, a: Real, b: Real, c: Real, A: Real, B: Real, C: Real) -> Real:
    u = b * B / (b + B)
    t = 2 * a * A / (a + A)
    d = u * (c - C) ** 2
    return ovl(l, a, b, c, A, B, C, 0, 0) * ((real(l) + 1) * t * ((real(l) + 2) * t + 2 * u * (1 - 2 * d)) + u ** 2 * (3 - 12 * d + 4 * d ** 2))
def dK(b: Real, c: Real, B: Real, C: Real) -> Real:
    return exp(-(b * B * (c - C) ** 2 / (b + B)))
def dC(b: Real, c: Real, B: Real, C: Real) -> Real:
    return (b * c + B * C) / (b + B)
@table(19, 10, 10, 10)
def ttc(m: Nat, i: Nat, j: Nat, k: Nat) -> Real:
    return choose(j, k) * choose(j + m, k) * factorial(k) * factorial(i + m + (j - k))
def ttf(m: Nat, i: Nat, j: Nat, D: Real, Q: Real, t: Real) -> Real:
    return (1 / D if m == 0 else factorial(m) * t ** m / D ** (m + 1)) if i + j == 0 else ttc(m, i, 0, 0) * t ** m * (Q + t) ** i / D ** (i + m + 1) if j == 0 else sum(ttc(m, i, j, k) * t ** (2 * (j - k) + m) * D ** k for k in range(j + 1)) * (Q + t) ** i / ((Q + t) ** j * D ** (i + j + m + 1))
def zzf(E: Real, x: Real) -> Real:
    return exp(x / E) / sqrt(E)
def tpair(m: Nat, n: Nat, k: Nat, P: Real, Q: Real, t: Real) -> Real:
    return ttf(m, (n - m) // 2, (k - m) // 2, P * Q + t * (P + Q), Q, t)
def zpair(b: Real, c: Real, B: Real, C: Real, t: Real) -> Real:
    return zzf(b * B + t * (b + B), t * -(b * B * (c - C) ** 2))

def sz(k: Nat) -> Nat: ...
def kn(u: Nat) -> Nat: ...
def kc(u: Nat, i: Nat) -> Real: ...
def kt(u: Nat, i: Nat) -> Real: ...
def ke(u: Nat) -> Real: ...
def gq(u: Nat) -> Real: ...
def gn(u: Nat) -> Nat: ...
def kg(u: Nat, i: Nat) -> Real:
    return 0 if i == 0 or gn(u) + 1 < i else exp(gq(u) * i - 26)
def kP(u: Nat, k: Nat, s: Real, r: Real, R: Real) -> Real:
    return sum(qm_below_gaussian(s * kc(u, i + 1), kt(u, i + 1), 2 if u == 0 else 4, r, R, k) for i in range(kn(u) - 1))
def kQ(u: Nat, k: Nat, s: Real, y: Real, r: Real, R: Real) -> Real:
    return qm_below_poles(y, -s, 4, r, R, k) + kP(u, k, s, r, R)
def kW(k: Nat, r: Real, R: Real) -> Real:
    return qm_below_poles(0, 1, 2, r, R, k) + qm_below_gaussian(-0.16, 0.0058, 2, r, R, k)
def kok(u: Nat, i: Nat, s: Real, y: Real) -> Real:
    return s * kc(u, 0) + kQ(u, 0, s, y, kg(u, i), kg(u, i + 1)) + sum(min(0, kQ(u, k + 1, s, y, kg(u, i), kg(u, i + 1))) for k in range(4))
def kcell(r: Real, R: Real) -> Nat:
    a = kc(0, 0) + kP(0, 0, 1, r, R)
    A = a + kP(0, 1, 1, r, R) + min(0, kP(0, 2, 1, r, R))
    b = 0.000001 + kW(0, r, R)
    return 1 if 0 < a and 0 < A and 1 <= a * b and 1 <= A * (b + kW(1, r, R) + min(0, kW(2, r, R))) else 0
assert all(0 <= ke(u) and 0 < kn(u) and kt(u, 0) == 0 and all(0 <= kt(u, i) for i in range(kn(u))) for u in range(4))
assert 0 < ke(1) and 0 < ke(2) and all(0 <= kok(1, i, 1, ke(1)) for i in range(gn(1) + 2)) and all(0 <= kok(2, i, 1, ke(2)) for i in range(gn(2) + 2)) and all(0 <= kok(3, i, -1, 0) for i in range(gn(3) + 2))
assert all(kcell(kg(0, i), kg(0, i + 1)) == 1 for i in range(gn(0) + 2))

def dla(i: Nat) -> Real: ...
def dlb(i: Nat) -> Real: ...
def dpc(i: Nat) -> Real: ...
def npr(h: Nat) -> Nat: ...
def nor(h: Nat) -> Nat: ...
def rpar(r: Nat) -> Nat: ...
def draw(h: Nat, k: Nat, i: Nat) -> Real: ...
@table(15360)
def pa(i: Nat) -> Real:
    return exp(dla(i // 2))
@table(15360)
def pb(i: Nat) -> Real:
    return exp(dlb(i // 2))
def sgn(i: Nat) -> Real:
    return 1 if i % 2 == 0 else -1
@table(15360)
def pc(i: Nat) -> Real:
    return sgn(i) * dpc(i // 2)
def flp(i: Nat) -> Nat:
    return i + 1 - 2 * (i % 2)
def dst(a: Nat, b: Nat) -> Nat:
    return (a - b) + (b - a)
def lm(m: Nat) -> Nat:
    return dst(m, 9)
def shl(i: Nat) -> Nat:
    return i // 1024 % 10
def pS(l: Nat, i: Nat, j: Nat) -> Real:
    return ovl(l, pa(i), pb(i), pc(i), pa(j), pb(j), pc(j), 0, 0)
def pT(l: Nat, i: Nat, j: Nat) -> Real:
    return kinl(l, pa(i), pb(i), pc(i), pa(j), pb(j), pc(j))
def oraw(h: Nat, k: Nat, i: Nat) -> Real:
    return sgn(rpar(1024 * h + k) * i) * draw(h, k, i // 2)
@table(15, 72, 100)
def osr(h: Nat, k: Nat, i: Nat) -> Real:
    return sum(oraw(h, k, j) * pS(h % 10, 1024 * h + i, 1024 * h + j) for j in range(2 * npr(h)))
@table(72, 15, 100)
def ogs(k: Nat, h: Nat, i: Nat) -> Real:
    return oraw(h, k, i) - sum((sum(ogs(j, h, x) * osr(h, k, x) for x in range(2 * npr(h))) / sum(ogs(j, h, x) * osr(h, j, x) for x in range(2 * npr(h))) * ogs(j, h, i) if rpar(1024 * h + j) % 2 == rpar(1024 * h + k) % 2 else 0) for j in range(k)) if k < nor(h) and i < 2 * npr(h) else 0
@table(15, 72)
def onr(h: Nat, k: Nat) -> Real:
    return sum(ogs(k, h, x) * osr(h, k, x) for x in range(2 * npr(h)))
@table(15, 72, 100)
def oc(h: Nat, k: Nat, i: Nat) -> Real:
    return ogs(k, h, i) / sqrt(onr(h, k)) if k < nor(h) and i < 2 * npr(h) else 0
def oce(h: Nat, k: Nat, i: Nat) -> Real:
    return oc(h, k, i) if i < 2 * npr(h) else 0
assert all(npr(h) <= 50 and nor(h) <= 72 and all(0 < onr(h, k) for k in range(nor(h))) for h in range(15))
def nz(A: Nat) -> Real:
    return -1.717 if A == 0 else 1.717 if A == 1 else 3.988 if A == 2 else -3.988
def nq(A: Nat) -> Real:
    return 5 if A < 2 else 1
def dq0(x: Nat) -> Nat: ...
def dq1(x: Nat) -> Nat: ...
def dq2(x: Nat) -> Nat: ...
def dq3(x: Nat) -> Nat: ...
def dq(x: Nat) -> Real:
    n = dq0(x) + 256 * (dq1(x) + 256 * (dq2(x) + 256 * dq3(x)))
    return real(n // 2) if n % 2 == 0 else -real(n // 2 + 1)

def slen(x: Nat) -> Nat: ...
def soff(x: Nat) -> Nat: ...
def sscl(x: Nat) -> Real: ...
def sG(p: Nat, q: Nat) -> Nat: ...
def sQ(p: Nat, q: Nat) -> Nat: ...
def sT(p: Nat, q: Nat, r: Nat) -> Nat: ...
def sS(k: Nat, p: Nat) -> Nat: ...
@table(sz(2))
def sF(x: Nat) -> Real:
    return dq(x)
def sdot(x: Nat, y: Nat) -> Real:
    return 0 if min(slen(x), slen(y)) == 0 else sscl(x) * sscl(y) * sum(sF(soff(x) + k) * sF(soff(y) + k) for k in range(min(slen(x), slen(y))))
@table(2 * sz(1), 2 * sz(1))
def sany1(a: Nat, b: Nat) -> Nat:
    return sum(slen(sT(a, b, r)) for r in range(2 * sz(1)))
@table(2 * sz(1), 2 * sz(1))
def sany2(a: Nat, d: Nat) -> Nat:
    return sum(slen(sT(u, a, d)) + slen(sT(a, u, d)) for u in range(2 * sz(1)))
def sZ1(a: Nat, b: Nat, c: Nat, d: Nat) -> Real:
    return 0 if sany1(a, b) == 0 or sany1(c, d) == 0 else sum(sdot(sT(a, b, r), sT(c, d, r)) for r in range(2 * sz(1)))
def sZ2(a: Nat, b: Nat, c: Nat, d: Nat) -> Real:
    return 0 if sany2(a, d) == 0 or sany2(c, b) == 0 else sum((0 if slen(sT(u, a, d)) + slen(sT(a, u, d)) == 0 else sdot(sT(u, a, d), sT(u, c, b)) - sdot(sT(u, a, d), sT(c, u, b)) - sdot(sT(a, u, d), sT(u, c, b)) + sdot(sT(a, u, d), sT(c, u, b))) for u in range(2 * sz(1)))
def sZ(a: Nat, b: Nat, c: Nat, d: Nat) -> Real:
    return sdot(sQ(a, b), sQ(c, d)) - sdot(sG(a, d), sG(c, b)) + sZ1(a, b, c, d) - sZ2(a, b, c, d) + 2 * (sdot(sT(a, b, d), sS(4, c)) - sdot(sT(a, b, d), sS(5, c))) + (sdot(sS(2 + b % 2, a), sS(2 + b % 2, c)) - sdot(sS(b % 2, a), sS(b % 2, c)) if b == d else 0)
def sN(x: Nat) -> Real:
    return 6 if x == 0 else 4
@table(2)
def strc(x: Nat) -> Real:
    return sum(sdot(sS(2 + x, p), sS(2 + x, p)) for p in range(2 * sz(1)))
def sH1(u: Nat, v: Nat, a: Nat, b: Nat) -> Real:
    return 0 if sany1(u, v) == 0 and a < 2 * sz(1) else sdot(sT(u, v, a), sT(u, v, b)) - sdot(sT(u, v, a), sT(v, u, b))
@table(2 * sz(1), 2 * sz(1))
def sH(a: Nat, b: Nat) -> Real:
    n = 2 * sz(1)
    g = sum(sdot(sG(a, u), sG(b, u)) for u in range(n)) + 2 * sdot(sG(a, b), sS(7, 0))
    q = sum(sdot(sQ(u, a), sQ(b, u)) + sdot(sQ(a, u), sQ(u, b)) - sdot(sQ(u, a), sQ(u, b)) - sdot(sQ(a, u), sQ(b, u)) for u in range(n))
    t = sum(sum(sH1(u, v, a, b) for v in range(n)) for u in range(n)) + 2 * sum(sdot(sT(u, a, b), sS(5, u)) - sdot(sT(a, u, b), sS(5, u)) for u in range(n)) + sdot(sS(4, a), sS(4, b)) - sdot(sS(5, a), sS(5, b))
    return g + q + t - sdot(sS(6, a), sS(6, b)) + sum((sN(x) - (1 if a % 2 == x else 0)) * (sdot(sS(x, a), sS(x, b)) - sdot(sS(2 + x, a), sS(2 + x, b))) for x in range(2)) - (strc(a % 2) if a == b else 0)
def sC(n: Nat) -> Real:
    return sdot(sS(7, 0), sS(7, 0)) + sum(sum(sdot(sQ(u, v), sQ(u, v)) - sdot(sQ(u, v), sQ(v, u)) for v in range(n)) + sdot(sS(5, u), sS(5, u)) + sdot(sS(6, u), sS(6, u)) for u in range(n)) + sum(sN(x) * strc(x) for x in range(2))

def erow(x: Nat) -> Nat: ...
def eoff(s: Nat) -> Nat: ...
def eu(r: Nat) -> Nat: ...
def emu(r: Nat) -> Nat: ...
def ea(r: Nat) -> Nat: ...
def eb(r: Nat) -> Nat: ...
def est(r: Nat) -> Nat: ...
def elen(r: Nat) -> Nat: ...
def ecb(r: Nat) -> Nat: ...
def ec(y: Nat) -> Nat: ...
def ed(y: Nat) -> Nat: ...
def ecx(s: Nat, a: Nat) -> Nat: ...
def erid(s: Nat, u: Nat, m: Nat, a: Nat, b: Nat) -> Nat: ...
def ecid(s: Nat, u: Nat, m: Nat, c: Nat, d: Nat) -> Nat: ...
def enc(s: Nat, u: Nat, m: Nat, a: Nat, b: Nat, c: Nat, d: Nat) -> Nat:
    return est(erid(s, u, m, ecx(s // 4, a), ecx((s + 1) // 4, b))) + ecid(s, u, m, ecx((s + 2) // 4, c), ecx((s + 3) // 4, d))
def eok(s: Nat, x: Nat, u: Nat, m: Nat, a: Nat, b: Nat, c: Nat, d: Nat) -> Nat:
    r = erow(eoff(s) + x // 64)
    y = x - est(r)
    return 1 if y < elen(r) and eu(r) == u and emu(r) == m and ea(r) == a and eb(r) == b and ec(ecb(r) + y) == c and ed(ecb(r) + y) == d else 0
def ef0(u: Nat, m: Nat, a: Nat, b: Nat, c: Nat, d: Nat) -> Real:
    P = pa(a) + pa(b)
    Q = pa(c) + pa(d)
    B = pb(a) + pb(b)
    D = pb(c) + pb(d)
    x1 = P * Q
    x2 = P + Q
    x3 = B * D
    x4 = B + D
    x5 = -(x3 * (dC(pb(a), pc(a), pb(b), pc(b)) - dC(pb(c), pc(c), pb(d), pc(d))) ** 2)
    i = (shl(a) + shl(b) - m) // 2
    j = (shl(c) + shl(d) - m) // 2
    return pi ** 3 * dK(pb(a), pc(a), pb(b), pc(b)) * dK(pb(c), pc(c), pb(d), pc(d)) * sum(kc(u, t) * ttf(m, i, j, x1 + kt(u, t) * x2, Q, kt(u, t)) * zzf(x3 + kt(u, t) * x4, kt(u, t) * x5) for t in range(kn(u)))
@table(64 * (eoff(1) - eoff(0)))
def et0(x: Nat) -> Real:
    r = erow(eoff(0) + x // 64)
    y = x - est(r)
    return ef0(eu(r), emu(r), ea(r), eb(r), ec(ecb(r) + y), ed(ecb(r) + y)) if y < elen(r) else 0
def eg0(u: Nat, m: Nat, a: Nat, b: Nat, c: Nat, d: Nat) -> Real:
    x = enc(0, u, m, a, b, c, d)
    return et0(x) if eok(0, x, u, m, a, b, c, d) == 1 else ef0(u, m, a, b, c, d)
def es0(u: Nat, m: Nat, a: Nat, b: Nat, c: Nat, d: Nat) -> Real:
    return eg0(u, m, a, b, c, d) if a % 2 == 0 else eg0(u, m, flp(a), flp(b), flp(c), flp(d))
def es1(u: Nat, m: Nat, a: Nat, b: Nat, c: Nat, d: Nat) -> Real:
    return es0(u, m, c, d, a, b) if a // 2 * 16384 + b // 2 < c // 2 * 16384 + d // 2 else es0(u, m, a, b, c, d)
def es2(u: Nat, m: Nat, a: Nat, b: Nat, c: Nat, d: Nat) -> Real:
    return es1(u, m, a, b, d, c) if c // 2 < d // 2 else es1(u, m, a, b, c, d)
def ef1(u: Nat, m: Nat, a: Nat, b: Nat, c: Nat, d: Nat) -> Real:
    return sum(oc(d // 1024, d % 1024, i) * es2(u, m, a, b, c, 1024 * (d // 1024) + i) for i in range(2 * npr(d // 1024)))
@table(64 * (eoff(2) - eoff(1)))
def et1(x: Nat) -> Real:
    r = erow(eoff(1) + x // 64)
    y = x - est(r)
    return ef1(eu(r), emu(r), ea(r), eb(r), ec(ecb(r) + y), ed(ecb(r) + y)) if y < elen(r) else 0
def eg1(u: Nat, m: Nat, a: Nat, b: Nat, c: Nat, d: Nat) -> Real:
    x = enc(1, u, m, a, b, c, d)
    return et1(x) if eok(1, x, u, m, a, b, c, d) == 1 else ef1(u, m, a, b, c, d)
def ef2(u: Nat, m: Nat, a: Nat, b: Nat, c: Nat, d: Nat) -> Real:
    return sum(oc(c // 1024, c % 1024, i) * eg1(u, m, a, b, 1024 * (c // 1024) + i, d) for i in range(2 * npr(c // 1024)))
@table(64 * (eoff(3) - eoff(2)))
def et2(x: Nat) -> Real:
    r = erow(eoff(2) + x // 64)
    y = x - est(r)
    return ef2(eu(r), emu(r), ea(r), eb(r), ec(ecb(r) + y), ed(ecb(r) + y)) if y < elen(r) else 0
def eg2(u: Nat, m: Nat, a: Nat, b: Nat, c: Nat, d: Nat) -> Real:
    x = enc(2, u, m, a, b, c, d)
    return et2(x) if eok(2, x, u, m, a, b, c, d) == 1 else ef2(u, m, a, b, c, d)
def es3(u: Nat, m: Nat, a: Nat, b: Nat, c: Nat, d: Nat) -> Real:
    return eg2(u, m, a, b, c, d) if b // 2 <= a // 2 else eg2(u, m, b, a, c, d) if b % 2 == 0 else sgn(rpar(c) + rpar(d)) * eg2(u, m, flp(b), flp(a), c, d)
def ef3(u: Nat, m: Nat, a: Nat, b: Nat, c: Nat, d: Nat) -> Real:
    return sum(oc(b // 1024, b % 1024, i) * es3(u, m, a, 1024 * (b // 1024) + i, c, d) for i in range(2 * npr(b // 1024)))
@table(64 * (eoff(4) - eoff(3)))
def et3(x: Nat) -> Real:
    r = erow(eoff(3) + x // 64)
    y = x - est(r)
    return ef3(eu(r), emu(r), ea(r), eb(r), ec(ecb(r) + y), ed(ecb(r) + y)) if y < elen(r) else 0
def eg3(u: Nat, m: Nat, a: Nat, b: Nat, c: Nat, d: Nat) -> Real:
    x = enc(3, u, m, a, b, c, d)
    return et3(x) if eok(3, x, u, m, a, b, c, d) == 1 else ef3(u, m, a, b, c, d)
def ef4(u: Nat, m: Nat, a: Nat, b: Nat, c: Nat, d: Nat) -> Real:
    return 2 * sum(oc(a // 1024, a % 1024, 2 * i) * eg3(u, m, 1024 * (a // 1024) + 2 * i, b, c, d) for i in range(npr(a // 1024))) if (rpar(a) + rpar(b) + rpar(c) + rpar(d)) % 2 == 0 else 0
@table(64 * (eoff(5) - eoff(4)))
def et4(x: Nat) -> Real:
    r = erow(eoff(4) + x // 64)
    y = x - est(r)
    return ef4(eu(r), emu(r), ea(r), eb(r), ec(ecb(r) + y), ed(ecb(r) + y)) if y < elen(r) else 0
def eg4(u: Nat, m: Nat, a: Nat, b: Nat, c: Nat, d: Nat) -> Real:
    x = enc(4, u, m, a, b, c, d)
    return et4(x) if eok(4, x, u, m, a, b, c, d) == 1 else ef4(u, m, a, b, c, d)
def ekey(a: Nat, b: Nat) -> Nat:
    return ((a // 1024 * 16 + b // 1024) * 16384 + a) * 16384 + b
def es4(u: Nat, m: Nat, a: Nat, b: Nat, c: Nat, d: Nat) -> Real:
    return eg4(u, m, c, d, a, b) if ekey(a, b) < ekey(c, d) else eg4(u, m, a, b, c, d)
def erad(u: Nat, m: Nat, a: Nat, b: Nat, c: Nat, d: Nat) -> Real:
    return es4(u, m, max(a, b), min(a, b), max(c, d), min(c, d))
def rix(u: Nat, m: Nat, k: Nat) -> Nat:
    return 1024 * (10 * u + lm(m)) + k
def eri(u: Nat, m1: Nat, k1: Nat, m2: Nat, k2: Nat, m3: Nat, k3: Nat, m4: Nat, k4: Nat) -> Real:
    return erad(u, dst(m1, m3), rix(u, m1, k1), rix(u, m3, k3), rix(u, m2, k2), rix(u, m4, k4)) if m1 + m2 == m3 + m4 else 0

def gnT(l: Nat) -> Nat: ...
def grk(j: Nat) -> Nat: ...
def gla(j: Nat, l: Nat, a: Nat) -> Real: ...
def glb(j: Nat, c: Nat) -> Real: ...
def gzc(j: Nat, c: Nat) -> Real: ...
def gT(j: Nat, s: Nat, l: Nat, a: Nat, b: Nat) -> Real: ...
def gZ(j: Nat, s: Nat, c: Nat, d: Nat) -> Real: ...
def gix(j: Nat, l: Nat, a: Nat, c: Nat) -> Nat: ...
def gnu(l: Nat) -> Nat: ...
def gnU(l: Nat) -> Nat: ...
def gdu(j: Nat, l: Nat, k: Nat, a: Nat) -> Real: ...
def gdv(j: Nat, l: Nat, k: Nat, a: Nat) -> Real: ...
def gpos(j: Nat, l: Nat, i: Nat) -> Nat: ...
@table(2, 10, 6)
def gta(j: Nat, l: Nat, a: Nat) -> Real:
    return exp(gla(j, l, a))
@table(2, 13)
def gzb(j: Nat, c: Nat) -> Real:
    return exp(glb(j, c))
@table(2, 10, 78, sz(0))
def gU(j: Nat, l: Nat, k: Nat, i: Nat) -> Real:
    return (sum(gdu(j, l, k, p) * oc(l, p, i) for p in range(nor(l))) if i < 2 * npr(l) else gdu(j, l, k, gpos(j, l, i))) if k < gnu(l) and i < 2 * gnU(l) else 0
@table(2, 10, 78, sz(0))
def gV(j: Nat, l: Nat, k: Nat, i: Nat) -> Real:
    return (sum(gdv(j, l, k, p) * oc(l, p, i) for p in range(nor(l))) if i < 2 * npr(l) else gdv(j, l, k, gpos(j, l, i))) if k < gnu(l) and i < 2 * gnU(l) else 0
@table(2, 10, 72, 72)
def gc(j: Nat, l: Nat, p: Nat, q: Nat) -> Real:
    return -sum(gdu(j, l, k, p) * gdv(j, l, k, q) + gdv(j, l, k, p) * gdu(j, l, k, q) for k in range(gnu(l)))
def gpt(j: Nat, l: Nat, x: Nat, y: Nat, t: Real) -> Real:
    @table(19, 6, 6)
    def TT(m: Nat, a: Nat, b: Nat) -> Real:
        return tpair(dst(m, 9 + l), lm(m) + l, lm(m) + l, gta(j, lm(m), a) + pa(x), gta(j, lm(m), b) + pa(y), t) if a < gnT(lm(m)) and b < gnT(lm(m)) else 0
    @table(13)
    def K1(c: Nat) -> Real:
        return dK(gzb(j, c), gzc(j, c), pb(x), pc(x))
    @table(13)
    def K2(c: Nat) -> Real:
        return dK(gzb(j, c), gzc(j, c), pb(y), pc(y))
    @table(13, 13)
    def ZZ(c: Nat, d: Nat) -> Real:
        return K1(c) * K2(d) * zpair(gzb(j, c) + pb(x), dC(gzb(j, c), gzc(j, c), pb(x), pc(x)), gzb(j, d) + pb(y), dC(gzb(j, d), gzc(j, d), pb(y), pc(y)), t)
    return sum(sum(sum(sum(gT(j, s, lm(m), a, b) * TT(m, a, b) for b in range(gnT(lm(m)))) for a in range(gnT(lm(m)))) for m in range(19)) * sum(sum(gZ(j, s, c, d) * ZZ(c, d) for d in range(13)) for c in range(13)) for s in range(grk(j)))
def gpE(x: Nat, y: Nat, j: Nat, t: Nat, m: Nat, a: Nat, b: Nat, l: Nat) -> Real:
    return tpair(dst(m, 9 + l), lm(m) + l, lm(m) + l, gta(j, lm(m), a) + pa(1024 * l + 2 * x), gta(j, lm(m), b) + pa(1024 * l + 2 * y), kt(0, t)) if a < gnT(lm(m)) and b < gnT(lm(m)) else 0
@table(npr(0), npr(0), 2, kn(0), 19, 6, 6)
def gpE0(x: Nat, y: Nat, j: Nat, t: Nat, m: Nat, a: Nat, b: Nat) -> Real:
    return gpE(x, y, j, t, m, a, b, 0)
@table(npr(0), npr(0), 2, kn(0), 20)
def gpT0(x: Nat, y: Nat, j: Nat, t: Nat, s: Nat) -> Real:
    return sum(sum(sum(gT(j, s, lm(m), a, b) * gpE0(x, y, j, t, m, a, b) for b in range(gnT(lm(m)))) for a in range(gnT(lm(m)))) for m in range(19))
@table(npr(1), npr(1), 2, kn(0), 19, 6, 6)
def gpE1(x: Nat, y: Nat, j: Nat, t: Nat, m: Nat, a: Nat, b: Nat) -> Real:
    return gpE(x, y, j, t, m, a, b, 1)
@table(npr(1), npr(1), 2, kn(0), 20)
def gpT1(x: Nat, y: Nat, j: Nat, t: Nat, s: Nat) -> Real:
    return sum(sum(sum(gT(j, s, lm(m), a, b) * gpE1(x, y, j, t, m, a, b) for b in range(gnT(lm(m)))) for a in range(gnT(lm(m)))) for m in range(19))
@table(npr(2), npr(2), 2, kn(0), 19, 6, 6)
def gpE2(x: Nat, y: Nat, j: Nat, t: Nat, m: Nat, a: Nat, b: Nat) -> Real:
    return gpE(x, y, j, t, m, a, b, 2)
@table(npr(2), npr(2), 2, kn(0), 20)
def gpT2(x: Nat, y: Nat, j: Nat, t: Nat, s: Nat) -> Real:
    return sum(sum(sum(gT(j, s, lm(m), a, b) * gpE2(x, y, j, t, m, a, b) for b in range(gnT(lm(m)))) for a in range(gnT(lm(m)))) for m in range(19))
@table(npr(3), npr(3), 2, kn(0), 19, 6, 6)
def gpE3(x: Nat, y: Nat, j: Nat, t: Nat, m: Nat, a: Nat, b: Nat) -> Real:
    return gpE(x, y, j, t, m, a, b, 3)
@table(npr(3), npr(3), 2, kn(0), 20)
def gpT3(x: Nat, y: Nat, j: Nat, t: Nat, s: Nat) -> Real:
    return sum(sum(sum(gT(j, s, lm(m), a, b) * gpE3(x, y, j, t, m, a, b) for b in range(gnT(lm(m)))) for a in range(gnT(lm(m)))) for m in range(19))
def gpT(x: Nat, y: Nat, j: Nat, t: Nat, s: Nat, l: Nat) -> Real:
    return gpT0(x, y, j, t, s) if l == 0 else gpT1(x, y, j, t, s) if l == 1 else gpT2(x, y, j, t, s) if l == 2 else gpT3(x, y, j, t, s) if l == 3 else sum(sum(sum(gT(j, s, lm(m), a, b) * gpE(x, y, j, t, m, a, b, l) for b in range(gnT(lm(m)))) for a in range(gnT(lm(m)))) for m in range(19))
def gpq(j: Nat, l: Nat, x: Nat, y: Nat, X: Nat, Y: Nat, T: Nat, t: Real) -> Real:
    @table(13)
    def K1(c: Nat) -> Real:
        return dK(gzb(j, c), gzc(j, c), pb(x), pc(x))
    @table(13)
    def K2(c: Nat) -> Real:
        return dK(gzb(j, c), gzc(j, c), pb(y), pc(y))
    @table(13)
    def C1(c: Nat) -> Real:
        return dC(gzb(j, c), gzc(j, c), pb(x), pc(x))
    @table(13)
    def C2(c: Nat) -> Real:
        return dC(gzb(j, c), gzc(j, c), pb(y), pc(y))
    @table(13, 13)
    def ZZ(c: Nat, d: Nat) -> Real:
        return K1(c) * K2(d) * zpair(gzb(j, c) + pb(x), C1(c), gzb(j, d) + pb(y), C2(d), t)
    return sum(gpT(X, Y, j, T, s, l) * sum(sum(gZ(j, s, c, d) * ZZ(c, d) for d in range(13)) for c in range(13)) for s in range(grk(j)))
@table(100, 100, 2, 10)
def gpp(x: Nat, y: Nat, j: Nat, l: Nat) -> Real:
    return pi ** 3 * sum(kc(0, t) * gpq(j, l, 1024 * l + x, 1024 * l + y, x // 2, y // 2, t, kt(0, t)) for t in range(kn(0))) if x < 2 * npr(l) and y < 2 * npr(l) else 0
@table(72, 72, 2, 10)
def goo(p: Nat, q: Nat, j: Nat, l: Nat) -> Real:
    return sum(oc(l, p, x) * sum(oc(l, q, y) * gpp(x, y, j, l) for y in range(2 * npr(l))) for x in range(2 * npr(l))) if p < nor(l) and q < nor(l) else 0
@table(72, 72, 2, 10)
def gop(P: Nat, Q: Nat, j: Nat, l: Nat) -> Real:
    return goo(P, Q, j, l) - sum(sum(sum(gc(j, lm(m), p, q) * eri(0, m, p, 18 - m, q, 9 + l, P, 9 - l, Q) for q in range(nor(lm(m)))) for p in range(nor(lm(m)))) for m in range(19)) if P < nor(l) and Q < nor(l) else 0
@table(kn(0), 2, 2, 2)
def ggt(t: Nat, j: Nat, J: Nat, e: Nat) -> Real:
    @table(19, 6, 6, 19, 6, 6)
    def TT(m: Nat, a: Nat, b: Nat, M: Nat, A: Nat, B: Nat) -> Real:
        return tpair(dst(m, M), lm(m) + lm(M), lm(m) + lm(M), gta(j, lm(m), a) + gta(J, lm(M), A), gta(j, lm(m), b) + gta(J, lm(M), B), kt(0, t)) if a < gnT(lm(m)) and b < gnT(lm(m)) and A < gnT(lm(M)) and B < gnT(lm(M)) else 0
    @table(13, 13)
    def K1(c: Nat, C: Nat) -> Real:
        return dK(gzb(j, c), gzc(j, c), gzb(J, C), sgn(e) * gzc(J, C))
    @table(13, 13)
    def C1(c: Nat, C: Nat) -> Real:
        return dC(gzb(j, c), gzc(j, c), gzb(J, C), sgn(e) * gzc(J, C))
    @table(13, 13, 13, 13)
    def ZZ(c: Nat, d: Nat, C: Nat, D: Nat) -> Real:
        return K1(c, C) * K1(d, D) * zpair(gzb(j, c) + gzb(J, C), C1(c, C), gzb(j, d) + gzb(J, D), C1(d, D), kt(0, t))
    def T2(s: Nat) -> Real:
        @table(19, 6, 6)
        def T1(M: Nat, A: Nat, B: Nat) -> Real:
            return sum(sum(sum(gT(j, s, lm(m), a, b) * TT(m, a, b, M, A, B) for b in range(gnT(lm(m)))) for a in range(gnT(lm(m)))) for m in range(19))
        @table(13, 13)
        def Z1(C: Nat, D: Nat) -> Real:
            return sum(sum(gZ(j, s, c, d) * ZZ(c, d, C, D) for d in range(13)) for c in range(13))
        return sum(sum(sum(sum(gT(J, S, lm(m), a, b) * T1(m, a, b) for b in range(gnT(lm(m)))) for a in range(gnT(lm(m)))) for m in range(19)) * sum(sum(gZ(J, S, c, d) * Z1(c, d) for d in range(13)) for c in range(13)) for S in range(grk(J)))
    return sum(T2(s) for s in range(grk(j)))
@table(2, 2, 2)
def ggp(j: Nat, J: Nat, e: Nat) -> Real:
    return pi ** 3 * sum(kc(0, t) * ggt(t, j, J, e) for t in range(kn(0))) - sum(sum(sum(sgn(e * (rpar(rix(0, m, p)) + rpar(rix(0, m, q)))) * (gc(J, lm(m), p, q) * goo(p, q, j, lm(m)) + gc(j, lm(m), p, q) * gop(p, q, J, lm(m))) for q in range(nor(lm(m)))) for p in range(nor(lm(m)))) for m in range(19))
@table(10, 2)
def gres(l: Nat, j: Nat) -> Real:
    @table(nor(l), 2 * gnU(l))
    def CC(p: Nat, y: Nat) -> Real:
        return sum(gc(j, l, p, q) * oce(l, q, y) for q in range(nor(l)))
    def GG(x: Nat, y: Nat) -> Real:
        return sum(sum((sum(sum((sum(gT(j, s, l, a, b) * gZ(j, s, c, d) for s in range(grk(j))) if gix(j, l, b, d) == y else 0) for d in range(13)) for b in range(gnT(l))) if gix(j, l, a, c) == x else 0) for c in range(13)) for a in range(gnT(l)))
    @table(2 * gnU(l))
    def NN(x: Nat) -> Real:
        return sqrt(pS(l, 1024 * l + x, 1024 * l + x))
    return sum(sum(abs(GG(x, y) - sum(oce(l, p, x) * CC(p, y) for p in range(nor(l))) - sum(gU(j, l, k, x) * gV(j, l, k, y) + gV(j, l, k, x) * gU(j, l, k, y) for k in range(gnu(l)))) * (NN(x) * NN(y)) for y in range(2 * gnU(l))) for x in range(2 * gnU(l)))
@table(10, 2)
def gvv(l: Nat, j: Nat) -> Real:
    @table(2 * gnU(l), 2 * gnU(l))
    def SS(x: Nat, y: Nat) -> Real:
        return pS(l, 1024 * l + x, 1024 * l + y)
    return sum(sum(gV(j, l, k, x) * sum(gV(j, l, k, y) * SS(x, y) for y in range(2 * gnU(l))) for x in range(2 * gnU(l))) for k in range(gnu(l)))
@table(2)
def gN(j: Nat) -> Real:
    return 2 * sum(gvv(lm(m), j) for m in range(19)) + (1000 * sum(gres(lm(m), j) for m in range(19))) ** 2
assert all(npr(l) <= gnU(l) and all(all(all(gix(j, l, a, c) < 2 * gnU(l) and dla((1024 * l + gix(j, l, a, c)) // 2) == gla(j, l, a) and dlb((1024 * l + gix(j, l, a, c)) // 2) == glb(j, c) and pc(1024 * l + gix(j, l, a, c)) == gzc(j, c) for c in range(13)) for a in range(gnT(l))) for j in range(2)) for l in range(10))
assert all(0 < gN(j) for j in range(2))

def onB(l: Nat) -> Nat: ...
def ovec(l: Nat, j: Nat, c: Nat) -> Nat: ...
def omap(l: Nat, c: Nat) -> Nat: ...
def opos(l: Nat, t: Nat, i: Nat) -> Nat: ...
def ovo(v: Nat) -> Nat: ...
def ovs(v: Nat) -> Real: ...
def ostep(l: Nat, j: Nat, t: Nat, i: Nat) -> Real: ...
def osg(l: Nat, j: Nat, c: Nat) -> Nat: ...
def oFd(l: Nat, a: Nat, c: Nat) -> Real: ...
def oHd(l: Nat, a: Nat, b: Nat) -> Real: ...
def osc(l: Nat, q: Nat, i: Nat) -> Real: ...
def orr(l: Nat, c: Nat) -> Real: ...
def osig(l: Nat, c: Nat) -> Nat: ...
def onx(l: Nat) -> Nat:
    return 2 * (10 - l) * (11 - l)
def onb(l: Nat) -> Nat:
    return nor(l) + 4 * gnu(l)
def oc0(l: Nat, j: Nat, c: Nat, i: Nat) -> Real:
    t = omap(l, c)
    x = opos(l, t, flp(i) if osg(l, j, c) // 2 == 1 else i)
    v = ovec(l, j, c)
    return 0 if x == 0 else sgn(osg(l, j, c)) * dq(ovo(v) + x - 1) * ovs(v) * ostep(l, v % 9, t, x - 1)
def nrd(x: Real) -> Nat:
    y = x + 2251799813685248.4999
    n52 = 0
    n51 = n52 + 2251799813685248 if real(n52 + 2251799813685248) < y else n52
    n50 = n51 + 1125899906842624 if real(n51 + 1125899906842624) < y else n51
    n49 = n50 + 562949953421312 if real(n50 + 562949953421312) < y else n50
    n48 = n49 + 281474976710656 if real(n49 + 281474976710656) < y else n49
    n47 = n48 + 140737488355328 if real(n48 + 140737488355328) < y else n48
    n46 = n47 + 70368744177664 if real(n47 + 70368744177664) < y else n47
    … (45 more lines like those above)
    n0 = n1 + 1 if real(n1 + 1) < y else n1
    return n0
def nv(n: Nat) -> Real:
    return real(n) - 2251799813685248
def oN(l: Nat) -> Nat:
    return 2 * onB(l)
def oon(l: Nat) -> Nat:
    return onx(l) + onb(l)
def ync(l: Nat) -> Nat:
    return oon(l) + nor(l)
def ys(l: Nat, j: Nat, i: Nat) -> Real:
    return osc(l, 0, i // 2) / 12 if j == 9 else osc(l, j // 4, i // 2)
def yex(l: Nat, j: Nat, c: Nat, i: Nat) -> Real:
    return oc0(l, j, c, i) / orr(l, c) if c < oon(l) else oc0(l, j + 1, osig(l, c), flp(i)) / orr(l, osig(l, c)) if j < 8 else 0
@table(ync(0), 10, 5, oN(0))
def yVr(c: Nat, l: Nat, j: Nat, i: Nat) -> Nat:
    return nrd(yex(l, 2 * j, c, i) / ys(l, 2 * j, i)) if c < ync(l) and i < oN(l) else 0
def yVn(l: Nat, j: Nat, c: Nat, i: Nat) -> Nat:
    return yVr(c, l, j // 2, i) if j % 2 == 0 else yVr(osig(l, c), l, j // 2, flp(i))
def ocf(l: Nat, j: Nat, c: Nat, i: Nat) -> Real:
    return orr(l, c) * ys(l, j, i) * nv(yVn(l, j, c, i))
def oF(l: Nat, a: Nat, c: Nat) -> Real:
    return oFd(l, a, c) if a < nor(l) else 1 if c == onx(l) + a else 0
def oH(l: Nat, a: Nat, b: Nat) -> Real:
    return oHd(l, a, b) if a < nor(l) and b < nor(l) else 1 if a == b else 0
def ogU(l: Nat, z: Nat, k: Nat, i: Nat) -> Real:
    return gU(z // 2, l, k, i if z % 2 == 0 else flp(i)) if i < 2 * gnU(l) else 0
def opr(l: Nat, a: Nat, i: Nat) -> Real:
    return oce(l, a, i) if a < nor(l) else ogU(l, (a - nor(l)) % 4, (a - nor(l)) // 4, i)
def wz(e: Nat) -> Real:
    return sgn(e) * 2.3
def oSW(l: Nat, a: Real, b: Real, c: Real, A: Real, B: Real, C: Real) -> Real:
    return sum(0.8 * dK(B, C, 0.0058, wz(e)) * ovl(l, a, b, c, A + 0.0058, B + 0.0058, dC(B, C, 0.0058, wz(e)), 0, 0) for e in range(2))
def oTW(l: Nat, a: Real, b: Real, c: Real, A: Real, B: Real, C: Real) -> Real:
    return sum(0.8 * dK(B, C, 0.0058, wz(e)) * kinl(l, a, b, c, A + 0.0058, B + 0.0058, dC(B, C, 0.0058, wz(e))) for e in range(2))
def oWW(l: Nat, a: Real, b: Real, c: Real, A: Real, B: Real, C: Real) -> Real:
    return sum(0.8 * dK(b, c, 0.0058, wz(e)) * oSW(l, a + 0.0058, b + 0.0058, dC(b, c, 0.0058, wz(e)), A, B, C) for e in range(2))
def oMf(k: Nat, l: Nat, a: Real, b: Real, c: Real, A: Real, B: Real, C: Real) -> Real:
    S = ovl(l, a, b, c, A, B, C, 0, 0)
    T = kinl(l, a, b, c, A, B, C)
    return nq(k) / 12 * ((1 + 1056 * ke(2)) * T + 0.72 * S + 132 * sum(kc(2, t) * ovl(l, a, b, c, A, B, C, kt(2, t), nz(k)) for t in range(kn(2)))) if k < 4 else 12.1 * nq(k - 4) * (ke(2) * S + sum(kc(2, t) * ovr(l, a, b, c, A, B, C, kt(2, t), nz(k - 4)) for t in range(kn(2)))) if k < 8 else oSW(l, a, b, c, A, B, C) + oWW(l, a, b, c, A, B, C) / 0.07 if k == 8 else (kin2(l, a, b, c, A, B, C) + 1.44 * T + 0.5184 * S) / 0.07 if k == 9 else S / 0.07 if k == 10 else -24.2 * nq(k - 11) * S if k < 15 else -2 * (T + 0.72 * S) / 0.07 if k == 15 else 2 * (oTW(l, a, b, c, A, B, C) + 0.72 * oSW(l, a, b, c, A, B, C)) / 0.07 if k == 16 else -2 * oSW(l, a, b, c, A, B, C) / 0.07
def oM(k: Nat, l: Nat, i: Nat, j: Nat) -> Real:
    return oMf(k, l, pa(1024 * l + i), pb(1024 * l + i), pc(1024 * l + i), pa(1024 * l + j), pb(1024 * l + j), pc(1024 * l + j))
def oleft(k: Nat) -> Nat:
    return k if k < 11 else k - 11 if k < 15 else 9 if k < 17 else 10
def oright(k: Nat) -> Nat:
    return k if k < 11 else k - 7 if k < 15 else 10 if k == 15 else 8
def ovc(l: Nat, j: Nat, c: Nat, i: Nat) -> Real:
    return ocf(l, j, c, i) if j < 9 else sum(nq(A) / 12 * ocf(l, A, c, i) for A in range(4)) if j == 9 else sum(oF(l, a, c) * opr(l, a, i) for a in range(onb(l))) + sum(1.1 * nq(A) * ocf(l, A + 4, c, i) for A in range(4))
def oL(l: Nat, c: Nat, d: Nat) -> Real:
    return (-0.000000000000001 if c == d else 0) if c < onx(l) else 2 * oF(l, c - onx(l), d) - (0 if d < onx(l) else oH(l, c - onx(l), d - onx(l)))
def yV9(l: Nat, c: Nat, i: Nat) -> Nat:
    return 5 * yVn(l, 0, c, i) + 5 * yVn(l, 1, c, i) + yVn(l, 2, c, i) + yVn(l, 3, c, i)
def yVz(l: Nat, j: Nat, c: Nat, i: Nat) -> Nat:
    return 2251799813685248 if c == 0 else yV9(l, c - 1, i) - 24769797950537728 if j == 9 else yVn(l, j, c - 1, i)
def yk(q: Nat) -> Nat:
    return 2 * q if q < 5 else 9 if q == 5 else 11 if q == 6 else 13 if q == 7 else 16
def yl(q: Nat) -> Nat:
    return q if q < 6 else q - 6 if q < 8 else 5
def yr(q: Nat) -> Nat:
    return q if q < 6 else q - 4
def yu(u: Nat) -> Nat:
    return 9 if u == 0 else 7 if u == 1 else 2
def yMg(k: Nat, l: Nat, S: Real, T: Real, W: Real, a: Real, b: Real, c: Real, A: Real, B: Real, C: Real) -> Real:
    return W + oWW(l, a, b, c, A, B, C) / 0.07 if k == 8 else (kin2(l, a, b, c, A, B, C) + 1.44 * T + 0.5184 * S) / 0.07 if k == 9 else S / 0.07 if k == 10 else -24.2 * nq(k - 11) * S if k < 15 else -2 * (T + 0.72 * S) / 0.07 if k == 15 else 2 * (oTW(l, a, b, c, A, B, C) + 0.72 * W) / 0.07 if k == 16 else -2 * W / 0.07
def ylim(n: Nat, a: Nat) -> Nat:
    return n % 67108864 if a % 2 == 0 else n // 67108864
def yci(q: Nat, i: Nat, j: Nat) -> Nat:
    return (j if i < j else i) if q < 4 else i - i % 2
def ycj(q: Nat, i: Nat, j: Nat) -> Nat:
    return (i if i < j else j) if q < 4 else j if i % 2 == 0 else flp(j)
def yVl(l: Nat, c: Nat, u: Nat, a: Nat, i: Nat) -> Nat:
    return ylim(yVz(l, yk(u), c, i), a)
def yVf(l: Nat, x: Nat) -> Nat:
    return yVl(l, x // oN(l) // 2 // 6, x // oN(l) // 2 % 6, x // oN(l) % 2, x % oN(l))
def ySv(l: Nat, c: Nat, u: Nat) -> Real:
    return sum(nv(yVz(l, yk(u), c + 1, i)) for i in range(oN(l)))
def yS(l: Nat, I: Nat, j: Nat) -> Real:
    return ovl(l, pa(1024 * l + 2 * I), pb(1024 * l + 2 * I), pc(1024 * l + 2 * I), pa(1024 * l + j), pb(1024 * l + j), pc(1024 * l + j), 0, 0)
def yT(l: Nat, I: Nat, j: Nat) -> Real:
    return kinl(l, pa(1024 * l + 2 * I), pb(1024 * l + 2 * I), pc(1024 * l + 2 * I), pa(1024 * l + j), pb(1024 * l + j), pc(1024 * l + j))
def yW(l: Nat, I: Nat, j: Nat) -> Real:
    return oSW(l, pa(1024 * l + 2 * I), pb(1024 * l + 2 * I), pc(1024 * l + 2 * I), pa(1024 * l + j), pb(1024 * l + j), pc(1024 * l + j))
def yMp(l: Nat, I: Nat, k: Nat, j: Nat) -> Real:
    return yMg(k + 8, l, yS(l, I, j), yT(l, I, j), yW(l, I, j), pa(1024 * l + 2 * I), pb(1024 * l + 2 * I), pc(1024 * l + 2 * I), pa(1024 * l + j), pb(1024 * l + j), pc(1024 * l + j))
def yip(l: Nat, I: Nat, J: Nat, t: Nat) -> Real:
    return 0 if I < J else 1 / (pb(1024 * l + 2 * I) + pb(1024 * l + 2 * J) + kt(2, t))
def ytr(l: Nat, I: Nat, J: Nat, t: Nat) -> Real:
    return 0 if I < J else kc(2, t) * (pi * factorial(l) / (pa(1024 * l + 2 * I) + pa(1024 * l + 2 * J) + kt(2, t)) ** (l + 1)) * sqrt(pi * yip(l, I, J, t))
def yMf(l: Nat, q: Nat, I: Nat, J: Nat, S: Real, T: Real, a: Real, x: Real, d: Real, w: Real) -> Real:
    return nq(2 * q) / 12 * ((1 + 1056 * ke(2)) * T + 0.72 * S + 132 * sum(ytr(l, I, J, t) * exp((x + kt(2, t) * d) * yip(l, I, J, t)) for t in range(kn(2)))) if q < 2 else 12.1 * nq(2 * q - 4) * (ke(2) * S + sum(ytr(l, I, J, t) * exp((x + kt(2, t) * d) * yip(l, I, J, t)) * (real(l + 1) / (a + kt(2, t)) + (0.5 + w * yip(l, I, J, t)) * yip(l, I, J, t)) for t in range(kn(2))))
def yMe(l: Nat, q: Nat, I: Nat, J: Nat, S: Real, T: Real, a: Real, b: Real, c: Real, B: Real, C: Real, z: Real) -> Real:
    return yMf(l, q, I, J, S, T, a, -(b * B * (c - C) ** 2), -(b * (c - z) ** 2 + B * (C - z) ** 2), (b * (c - z) + B * (C - z)) ** 2)
def yMa(l: Nat, i: Nat, j: Nat, q: Nat) -> Real:
    return 0 if i < j else yMe(l, q, i // 2, j // 2, yS(l, i // 2, ycj(4, i, j)), yT(l, i // 2, ycj(4, i, j)), pa(1024 * l + i) + pa(1024 * l + j), pb(1024 * l + i), pc(1024 * l + i), pb(1024 * l + j), pc(1024 * l + j), nz(2 * (q % 2)))
def yMq(l: Nat, q: Nat, i: Nat, j: Nat) -> Real:
    return yMa(l, yci(q, i, j), ycj(q, i, j), q) if q < 4 else yMp(l, i // 2, yk(q) - 8, ycj(4, i, j))
def yMs(l: Nat, q: Nat, i: Nat, j: Nat) -> Real:
    return 274877906944 * ys(l, yk(yl(q)), i) * yMq(l, q, i, j) * ys(l, yk(yr(q)), j)
def yMh(l: Nat, i: Nat, q: Nat, j: Nat) -> Nat:
    return nrd(yMs(l, q, i, j) + 0.0001) if yci(q, i, j) == i else 0
def yMo(l: Nat, i: Nat, q: Nat, j: Nat) -> Nat:
    return nrd((yMs(l, q, i, j) - nv(yMh(l, i, q, j))) * 4503599627370496) if yci(q, i, j) == i else 0
def yMl(l: Nat, i: Nat, q: Nat, a: Nat, j: Nat) -> Nat:
    return ylim(yMo(l, yci(q, i, j), q, ycj(q, i, j)) if a < 2 else yMh(l, yci(q, i, j), q, ycj(q, i, j)), a)
def yMF(l: Nat, x: Nat) -> Nat:
    return yMl(l, x // oN(l) // 4 // 9, x // oN(l) // 4 % 9, x // oN(l) % 4, x % oN(l))
def ydM(l: Nat, r: Nat, s: Nat) -> Nat:
    a = r * oN(l)
    b = s * oN(l)
    return sum(yMF(l, a + j) * yVf(l, b + j) for j in range(oN(l)))
def yMv(l: Nat, i: Nat, q: Nat, j: Nat) -> Real:
    return real(yMl(l, i, q, 0, j) + 67108864 * yMl(l, i, q, 1, j)) + 4503599627370496 * real(yMl(l, i, q, 2, j) + 67108864 * yMl(l, i, q, 3, j))
def yw(l: Nat, i: Nat, q: Nat, d: Nat, e: Nat) -> Nat:
    u = (d * 6 + yr(q)) * 2
    f = (i * 9 + q) * 4
    return ydM(l, f + 0, u + 0) if e == 0 else ydM(l, f + 3, u + 1) if e == 4 else ydM(l, f + e, u + 0) + ydM(l, f + (e - 1), u + 1)
def yWl(l: Nat, d: Nat, q: Nat, e: Nat, i: Nat) -> Nat:
    return (yw(l, i, q, d, e) % 67108864 if e < 5 else 0) + (yw(l, i, q, d, e - 1) // 67108864 % 67108864 if 0 < e and e < 6 else 0) + (yw(l, i, q, d, e - 2) // 67108864 // 67108864 if 1 < e else 0)
def yWf(l: Nat, x: Nat) -> Nat:
    return yWl(l, x // oN(l) // 7 // 9, x // oN(l) // 7 % 9, x // oN(l) % 7, x % oN(l))
def ydW(l: Nat, r: Nat, s: Nat) -> Nat:
    a = r * oN(l)
    b = s * oN(l)
    return sum(yWf(l, a + j) * yVf(l, b + j) for j in range(oN(l)))
def yp(l: Nat, d: Nat, q: Nat, c: Nat, e: Nat) -> Real:
    u = (c * 6 + yl(q)) * 2
    f = (d * 9 + q) * 7
    return real(ydW(l, f + 0, u + 0) if e == 0 else ydW(l, f + 6, u + 1) if e == 7 else ydW(l, f + e, u + 0) + ydW(l, f + (e - 1), u + 1))
def yP(l: Nat, d: Nat, q: Nat, c: Nat) -> Real:
    return yp(l, d, q, c, 0) + 67108864 * (yp(l, d, q, c, 1) + 67108864 * (yp(l, d, q, c, 2) + 67108864 * (yp(l, d, q, c, 3) + 67108864 * (yp(l, d, q, c, 4) + 67108864 * (yp(l, d, q, c, 5) + 67108864 * (yp(l, d, q, c, 6) + 67108864 * yp(l, d, q, c, 7)))))))
def yQ(l: Nat, q: Nat, c: Nat, d: Nat) -> Real:
    return yP(l, d + 1, q, c + 1) - yP(l, d + 1, q, 0) - yP(l, 0, q, c + 1) + yP(l, 0, q, 0) - 2251799813685248 * real(4503599627370497) * ySv(l, c, yl(q)) * ySv(l, d, yr(q))
def ypr(l: Nat, a: Nat, i: Nat) -> Real:
    return opr(l, a, i)
def yVV(l: Nat, c: Nat, u: Nat, i: Nat) -> Real:
    return ovc(l, u + 8, c, i) if u < 2 else sum(oF(l, a, c) * ypr(l, a, i) if a < nor(l) or c == onx(l) + a else 0 for a in range(onb(l))) + sum(1.1 * nq(A) * ocf(l, A + 4, c, i) for A in range(4))
def yVp(l: Nat, c: Nat, u: Nat, p: Nat, I: Nat) -> Real:
    return yVV(l, c, u, 2 * I) + sgn(p) * yVV(l, c, u, 2 * I + 1)
def yMr(l: Nat, I: Nat, p: Nat, u: Nat, J: Nat) -> Real:
    return yMp(l, I, yu(u), 2 * J) + sgn(p) * yMp(l, I, yu(u), 2 * J + 1)
def yZ(l: Nat, d: Nat, p: Nat, I: Nat) -> Real:
    return sum(sum(yMr(l, I, p, u, J) * yVp(l, d, u, p, J) for J in range(onB(l))) for u in range(3))
def yR(l: Nat, c: Nat, d: Nat) -> Real:
    return sum(sum(yVp(l, c, 2, p, I) * yZ(l, d, p, I) for I in range(onB(l))) for p in range(2)) / 2
def yG(l: Nat, c: Nat, d: Nat) -> Real:
    return oL(l, c, d) - yR(l, c, d) - orr(l, c) * orr(l, d) / 274877906944 / 4503599627370496 * sum(yQ(l, q, c, d) + (yQ(l, q, osig(l, c), osig(l, d)) if yr(q) < 4 else 0) for q in range(9))

assert all(gnU(l) <= onB(l) for l in range(10))
def yVl_0(c: Nat, u: Nat, a: Nat, i: Nat) -> Nat:
    return ylim(yVz(0, yk(u), c, i), a)
@table((ync(0) + 1) * 12 * oN(0))
def yVf_0(x: Nat) -> Nat:
    return yVl_0(x // oN(0) // 2 // 6, x // oN(0) // 2 % 6, x // oN(0) % 2, x % oN(0))
@table(ync(0), 6)
def ySv_0(c: Nat, u: Nat) -> Real:
    return sum(nv(yVz(0, yk(u), c + 1, i)) for i in range(oN(0)))
@table(onB(0), oN(0))
def yS_0(I: Nat, j: Nat) -> Real:
    return ovl(0, pa(1024 * 0 + 2 * I), pb(1024 * 0 + 2 * I), pc(1024 * 0 + 2 * I), pa(1024 * 0 + j), pb(1024 * 0 + j), pc(1024 * 0 + j), 0, 0)
@table(onB(0), oN(0))
def yT_0(I: Nat, j: Nat) -> Real:
    return kinl(0, pa(1024 * 0 + 2 * I), pb(1024 * 0 + 2 * I), pc(1024 * 0 + 2 * I), pa(1024 * 0 + j), pb(1024 * 0 + j), pc(1024 * 0 + j))
@table(onB(0), oN(0))
def yW_0(I: Nat, j: Nat) -> Real:
    return oSW(0, pa(1024 * 0 + 2 * I), pb(1024 * 0 + 2 * I), pc(1024 * 0 + 2 * I), pa(1024 * 0 + j), pb(1024 * 0 + j), pc(1024 * 0 + j))
@table(onB(0), 10, oN(0))
def yMp_0(I: Nat, k: Nat, j: Nat) -> Real:
    return yMg(k + 8, 0, yS_0(I, j), yT_0(I, j), yW_0(I, j), pa(1024 * 0 + 2 * I), pb(1024 * 0 + 2 * I), pc(1024 * 0 + 2 * I), pa(1024 * 0 + j), pb(1024 * 0 + j), pc(1024 * 0 + j))
@table(onB(0), onB(0), kn(2))
def yip_0(I: Nat, J: Nat, t: Nat) -> Real:
    return 0 if I < J else 1 / (pb(1024 * 0 + 2 * I) + pb(1024 * 0 + 2 * J) + kt(2, t))
@table(onB(0), onB(0), kn(2))
def ytr_0(I: Nat, J: Nat, t: Nat) -> Real:
    return 0 if I < J else kc(2, t) * (pi * factorial(0) / (pa(1024 * 0 + 2 * I) + pa(1024 * 0 + 2 * J) + kt(2, t)) ** (0 + 1)) * sqrt(pi * yip_0(I, J, t))
def yMf_0(q: Nat, I: Nat, J: Nat, S: Real, T: Real, a: Real, x: Real, d: Real, w: Real) -> Real:
    return nq(2 * q) / 12 * ((1 + 1056 * ke(2)) * T + 0.72 * S + 132 * sum(ytr_0(I, J, t) * exp((x + kt(2, t) * d) * yip_0(I, J, t)) for t in range(kn(2)))) if q < 2 else 12.1 * nq(2 * q - 4) * (ke(2) * S + sum(ytr_0(I, J, t) * exp((x + kt(2, t) * d) * yip_0(I, J, t)) * (real(0 + 1) / (a + kt(2, t)) + (0.5 + w * yip_0(I, J, t)) * yip_0(I, J, t)) for t in range(kn(2))))
def yMe_0(q: Nat, I: Nat, J: Nat, S: Real, T: Real, a: Real, b: Real, c: Real, B: Real, C: Real, z: Real) -> Real:
    return yMf_0(q, I, J, S, T, a, -(b * B * (c - C) ** 2), -(b * (c - z) ** 2 + B * (C - z) ** 2), (b * (c - z) + B * (C - z)) ** 2)
@table(oN(0), oN(0), 4)
def yMa_0(i: Nat, j: Nat, q: Nat) -> Real:
    return 0 if i < j else yMe_0(q, i // 2, j // 2, yS_0(i // 2, ycj(4, i, j)), yT_0(i // 2, ycj(4, i, j)), pa(1024 * 0 + i) + pa(1024 * 0 + j), pb(1024 * 0 + i), pc(1024 * 0 + i), pb(1024 * 0 + j), pc(1024 * 0 + j), nz(2 * (q % 2)))
def yMq_0(q: Nat, i: Nat, j: Nat) -> Real:
    return yMa_0(yci(q, i, j), ycj(q, i, j), q) if q < 4 else yMp_0(i // 2, yk(q) - 8, ycj(4, i, j))
def yMs_0(q: Nat, i: Nat, j: Nat) -> Real:
    return 274877906944 * ys(0, yk(yl(q)), i) * yMq_0(q, i, j) * ys(0, yk(yr(q)), j)
@table(oN(0), 9, oN(0))
def yMh_0(i: Nat, q: Nat, j: Nat) -> Nat:
    return nrd(yMs_0(q, i, j) + 0.0001) if yci(q, i, j) == i else 0
@table(oN(0), 9, oN(0))
def yMo_0(i: Nat, q: Nat, j: Nat) -> Nat:
    return nrd((yMs_0(q, i, j) - nv(yMh_0(i, q, j))) * 4503599627370496) if yci(q, i, j) == i else 0
def yMl_0(i: Nat, q: Nat, a: Nat, j: Nat) -> Nat:
    return ylim(yMo_0(yci(q, i, j), q, ycj(q, i, j)) if a < 2 else yMh_0(yci(q, i, j), q, ycj(q, i, j)), a)
@table((oN(0)) * 36 * oN(0))
def yMF_0(x: Nat) -> Nat:
    return yMl_0(x // oN(0) // 4 // 9, x // oN(0) // 4 % 9, x // oN(0) % 4, x % oN(0))
def ydM_0(r: Nat, s: Nat) -> Nat:
    a = r * oN(0)
    b = s * oN(0)
    return sum(yMF_0(a + j) * yVf_0(b + j) for j in range(oN(0)))
def yMv_0(i: Nat, q: Nat, j: Nat) -> Real:
    return real(yMl_0(i, q, 0, j) + 67108864 * yMl_0(i, q, 1, j)) + 4503599627370496 * real(yMl_0(i, q, 2, j) + 67108864 * yMl_0(i, q, 3, j))
@table(oN(0), 9, ync(0) + 1, 5)
def yw_0(i: Nat, q: Nat, d: Nat, e: Nat) -> Nat:
    u = (d * 6 + yr(q)) * 2
    f = (i * 9 + q) * 4
    return ydM_0(f + 0, u + 0) if e == 0 else ydM_0(f + 3, u + 1) if e == 4 else ydM_0(f + e, u + 0) + ydM_0(f + (e - 1), u + 1)
def yWl_0(d: Nat, q: Nat, e: Nat, i: Nat) -> Nat:
    return (yw_0(i, q, d, e) % 67108864 if e < 5 else 0) + (yw_0(i, q, d, e - 1) // 67108864 % 67108864 if 0 < e and e < 6 else 0) + (yw_0(i, q, d, e - 2) // 67108864 // 67108864 if 1 < e else 0)
@table((ync(0) + 1) * 63 * oN(0))
def yWf_0(x: Nat) -> Nat:
    return yWl_0(x // oN(0) // 7 // 9, x // oN(0) // 7 % 9, x // oN(0) % 7, x % oN(0))
def ydW_0(r: Nat, s: Nat) -> Nat:
    a = r * oN(0)
    b = s * oN(0)
    return sum(yWf_0(a + j) * yVf_0(b + j) for j in range(oN(0)))
def yp_0(d: Nat, q: Nat, c: Nat, e: Nat) -> Real:
    u = (c * 6 + yl(q)) * 2
    f = (d * 9 + q) * 7
    return real(ydW_0(f + 0, u + 0) if e == 0 else ydW_0(f + 6, u + 1) if e == 7 else ydW_0(f + e, u + 0) + ydW_0(f + (e - 1), u + 1))
@table(ync(0) + 1, 9, ync(0) + 1)
def yP_0(d: Nat, q: Nat, c: Nat) -> Real:
    return yp_0(d, q, c, 0) + 67108864 * (yp_0(d, q, c, 1) + 67108864 * (yp_0(d, q, c, 2) + 67108864 * (yp_0(d, q, c, 3) + 67108864 * (yp_0(d, q, c, 4) + 67108864 * (yp_0(d, q, c, 5) + 67108864 * (yp_0(d, q, c, 6) + 67108864 * yp_0(d, q, c, 7)))))))
def yQ_0(q: Nat, c: Nat, d: Nat) -> Real:
    return yP_0(d + 1, q, c + 1) - yP_0(d + 1, q, 0) - yP_0(0, q, c + 1) + yP_0(0, q, 0) - 2251799813685248 * real(4503599627370497) * ySv_0(c, yl(q)) * ySv_0(d, yr(q))
@table(onb(0), oN(0))
def ypr_0(a: Nat, i: Nat) -> Real:
    return opr(0, a, i)
@table(oon(0), 3, oN(0))
def yVV_0(c: Nat, u: Nat, i: Nat) -> Real:
    return ovc(0, u + 8, c, i) if u < 2 else sum(oF(0, a, c) * ypr_0(a, i) if a < nor(0) or c == onx(0) + a else 0 for a in range(onb(0))) + sum(1.1 * nq(A) * ocf(0, A + 4, c, i) for A in range(4))
@table(oon(0), 3, 2, onB(0))
def yVp_0(c: Nat, u: Nat, p: Nat, I: Nat) -> Real:
    return yVV_0(c, u, 2 * I) + sgn(p) * yVV_0(c, u, 2 * I + 1)
@table(onB(0), 2, 3, onB(0))
def yMr_0(I: Nat, p: Nat, u: Nat, J: Nat) -> Real:
    return yMp_0(I, yu(u), 2 * J) + sgn(p) * yMp_0(I, yu(u), 2 * J + 1)
@table(oon(0), 2, onB(0))
def yZ_0(d: Nat, p: Nat, I: Nat) -> Real:
    return sum(sum(yMr_0(I, p, u, J) * yVp_0(d, u, p, J) for J in range(onB(0))) for u in range(3))
def yR_0(c: Nat, d: Nat) -> Real:
    return sum(sum(yVp_0(c, 2, p, I) * yZ_0(d, p, I) for I in range(onB(0))) for p in range(2)) / 2
@table(oon(0), oon(0))
def yG_0(c: Nat, d: Nat) -> Real:
    return oL(0, c, d) - yR_0(c, d) - orr(0, c) * orr(0, d) / 274877906944 / 4503599627370496 * sum(yQ_0(q, c, d) + (yQ_0(q, osig(0, c), osig(0, d)) if yr(q) < 4 else 0) for q in range(9))
assert all(osig(0, c) < ync(0) and all(24769797950537728 <= yV9(0, c, i) for i in range(oN(0))) and all(sum(abs(nv(yVz(0, yk(u), c + 1, i))) for i in range(oN(0))) <= 18014398509481984 for u in range(6)) for c in range(ync(0)))
assert all(all(all(abs(yMs_0(q, i, j) * 4503599627370496 - (yMv_0(i, q, j) - 2251799813685248 * real(4503599627370497))) <= 1 for j in range(oN(0))) for q in range(9)) for i in range(oN(0)))
assert psd(oon(0), lambda c, d: yG_0(c, d) - (real(oon(0)) * 3932160 * orr(0, c) ** 2 if c == d else 0))
# Left out here: 901 repetitive lines, which define yVl_1, yVf_1, ySv_1, yS_1, yT_1, yW_1, yMp_1, yip_1, ytr_1, yMf_1, yMe_1, yMa_1 and more.

def lom(p: Nat) -> Nat: ...
def lok(p: Nat) -> Nat: ...
def lbar(p: Nat) -> Nat: ...
def bn(s: Nat, M: Nat, e: Nat) -> Nat: ...
def bp(s: Nat, M: Nat, e: Nat, i: Nat) -> Nat: ...
def bq(s: Nat, M: Nat, e: Nat, i: Nat) -> Nat: ...
def bpos(a: Nat, b: Nat) -> Nat: ...
def lpar(p: Nat) -> Nat:
    return rpar(rix(0, lom(p), lok(p)))
def lch(a: Nat) -> Nat:
    return lom(a // 2) + 128 * (a % 2) + 1024 * lpar(a // 2)
def sbar(a: Nat) -> Nat:
    return 2 * lbar(a // 2) + a % 2
def lZ(a: Nat, b: Nat, c: Nat, d: Nat) -> Real:
    return sZ(a, b, c, d) + sZ(sbar(a), sbar(b), sbar(c), sbar(d))
def lZA(a: Nat, b: Nat, c: Nat, d: Nat) -> Real:
    return lZ(a, b, c, d) - lZ(b, a, c, d) - lZ(a, b, d, c) + lZ(b, a, d, c)
def leri(p: Nat, q: Nat, r: Nat, t: Nat) -> Real:
    return eri(0, lom(p), lok(p), lom(q), lok(q), lom(r), lok(r), lom(t), lok(t))
def ba(s: Nat, M: Nat, e: Nat, i: Nat) -> Nat:
    return 2 * bp(s, M, e, i) + s // 2
def bb(s: Nat, M: Nat, e: Nat, i: Nat) -> Nat:
    return 2 * bq(s, M, e, i) + (s + 1) // 2
def bx(s: Nat, M: Nat) -> Nat:
    return 2 if s == 1 and M == 18 else 0
def lRR(s: Nat, p: Nat, q: Nat, r: Nat, t: Nat) -> Real:
    return leri(p, q, r, t) if s == 1 else leri(p, q, r, t) - leri(p, q, t, r) - leri(q, p, r, t) + leri(q, p, t, r)
def lgo(j: Nat, p: Nat, q: Nat) -> Real:
    return 2 * gop(lok(p), lok(q), j, lm(lom(p)))
def bR(s: Nat, M: Nat, e: Nat, i: Nat, j: Nat) -> Real:
    n = bn(s, M, e)
    return (lRR(s, bp(s, M, e, i), bq(s, M, e, i), bp(s, M, e, j), bq(s, M, e, j)) if j < n else lgo(j - n, bp(s, M, e, i), bq(s, M, e, i))) if i < n else lgo(i - n, bp(s, M, e, j), bq(s, M, e, j)) if j < n else 2 * (ggp(i - n, j - n, 0) + sgn(e) * ggp(i - n, j - n, 1))
def bZ(s: Nat, M: Nat, e: Nat, i: Nat, j: Nat) -> Real:
    n = bn(s, M, e)
    return (1 if s == 1 else 0.5) * lZA(ba(s, M, e, i), bb(s, M, e, i), ba(s, M, e, j), bb(s, M, e, j)) if i < n and j < n else -0.5 / gN(i - n) if i == j else 0
def bN(s: Nat, M: Nat, e: Nat) -> Nat:
    return bn(s, M, e) + bx(s, M)
def bD(s: Nat, M: Nat) -> Nat:
    return max(bN(s, M, 0), bN(s, M, 1))
def ets(k: Nat) -> Real: ...
def nhi(a: Nat, b: Nat) -> Nat:
    return (a // 67108864) * (b // 67108864)
def nmid(a: Nat, b: Nat) -> Nat:
    return (a // 67108864) * (b % 67108864) + (a % 67108864) * (b // 67108864)
def nlo(a: Nat, b: Nat) -> Nat:
    return (a % 67108864) * (b % 67108864)
def ncb(n: Nat, a: Nat, b: Nat, c: Nat, d: Nat) -> Real:
    return 4503599627370496 * real(a) + 67108864 * real(b) + real(c) + 2251799813685248 * (2251799813685248 * real(n) - real(d))
@table(bD(0, 18), 2, bD(0, 18))
def bRR_0_18(i: Nat, e: Nat, j: Nat) -> Real:
    return bR(0, 18, e, i, j) if i < bN(0, 18, e) and j < bN(0, 18, e) else 0
@table(bD(0, 18), 2, bD(0, 18))
def bZZ_0_18(i: Nat, e: Nat, j: Nat) -> Real:
    return bZ(0, 18, e, i, j) if i < bN(0, 18, e) and j < bN(0, 18, e) else 0
@table(bD(0, 18), 2, bD(0, 18))
def bRL_0_18(i: Nat, e: Nat, j: Nat) -> Nat:
    return nrd((bRR_0_18(i, e, j) + (real(bN(0, 18, e)) * ets(0) if i == j else 0)) / ets(0)) if j <= i else 0
@table(bD(0, 18), 2, bD(0, 18))
def bZL_0_18(i: Nat, e: Nat, j: Nat) -> Nat:
    return nrd(((bZZ_0_18(i, e, j) + bZZ_0_18(j, e, i)) / 2 + (real(bN(0, 18, e)) * ets(1) if i == j else 0)) / ets(1)) if j <= i else 0
@table(bD(0, 18), 2, bD(0, 18))
def bRI_0_18(i: Nat, e: Nat, j: Nat) -> Nat:
    return bRL_0_18(max(i, j), e, min(i, j))
@table(bD(0, 18), 2, bD(0, 18))
def bZI_0_18(i: Nat, e: Nat, j: Nat) -> Nat:
    return bZL_0_18(max(i, j), e, min(i, j))
@table(bD(0, 18), 2, bD(0, 18))
def bRZ_0_18(i: Nat, e: Nat, j: Nat) -> Real:
    return ets(0) * ets(1) * ncb(bN(0, 18, e), sum(nhi(bRI_0_18(i, e, k), bZI_0_18(j, e, k)) for k in range(bN(0, 18, e))), sum(nmid(bRI_0_18(i, e, k), bZI_0_18(j, e, k)) for k in range(bN(0, 18, e))), sum(nlo(bRI_0_18(i, e, k), bZI_0_18(j, e, k)) for k in range(bN(0, 18, e))), sum(bRI_0_18(i, e, k) + bZI_0_18(j, e, k) for k in range(bN(0, 18, e))))
@table(bD(0, 18), 2, bD(0, 18))
def bPI_0_18(i: Nat, e: Nat, j: Nat) -> Nat:
    return nrd(bRZ_0_18(i, e, j) / ets(2))
def bWW_0_18(i: Nat, e: Nat, j: Nat) -> Real:
    return ets(2) * ets(0) * ncb(bN(0, 18, e), sum(nhi(bPI_0_18(i, e, k), bRI_0_18(j, e, k)) for k in range(bN(0, 18, e))), sum(nmid(bPI_0_18(i, e, k), bRI_0_18(j, e, k)) for k in range(bN(0, 18, e))), sum(nlo(bPI_0_18(i, e, k), bRI_0_18(j, e, k)) for k in range(bN(0, 18, e))), sum(bPI_0_18(i, e, k) + bRI_0_18(j, e, k) for k in range(bN(0, 18, e))))
assert all(all(all(abs(bRR_0_18(i, e, j) + (real(bN(0, 18, e)) * ets(0) if i == j else 0) - ets(0) * nv(bRI_0_18(i, e, j))) <= ets(0) and abs((bZZ_0_18(i, e, j) + bZZ_0_18(j, e, i)) / 2 + (real(bN(0, 18, e)) * ets(1) if i == j else 0) - ets(1) * nv(bZI_0_18(i, e, j))) <= ets(1) and bZI_0_18(i, e, j) == bZI_0_18(j, e, i) and abs(bRZ_0_18(i, e, j) - ets(2) * nv(bPI_0_18(i, e, j))) <= ets(2) for j in range(bN(0, 18, e))) and sum(abs(ets(0) * nv(bRI_0_18(i, e, k))) for k in range(bN(0, 18, e))) <= ets(3) for i in range(bN(0, 18, e))) and psd(bN(0, 18, e), lambda i, j: ets(0) * nv(bRI_0_18(i, e, j)) - (2 * bWW_0_18(i, e, j) if j < i else bWW_0_18(i, e, j) if j == i else 0) - (0.000000000001 + real(bN(0, 18, e)) * (2 * (ets(2) * ets(3))) if i == j else 0)) for e in range(2))
# Left out here: 540 repetitive lines, which define bRR_0_19, bZZ_0_19, bRL_0_19, bZL_0_19, bRI_0_19, bZI_0_19, bRZ_0_19, bPI_0_19, bWW_0_19, bRR_0_20, bZZ_0_20, bRL_0_20 and more.

def bfind(a: Nat, b: Nat) -> Nat:
    s = a % 2 + b % 2
    M = lom(a // 2) + lom(b // 2)
    e = (lpar(a // 2) + lpar(b // 2)) % 2
    i = bpos(a, b)
    return 1 if i < bn(s, M, e) and ((ba(s, M, e, i) == a and bb(s, M, e, i) == b) or (ba(s, M, e, i) == b and bb(s, M, e, i) == a)) else 0
def bgood(s: Nat, M: Nat, e: Nat, i: Nat) -> Nat:
    p = bp(s, M, e, i)
    q = bq(s, M, e, i)
    a = ba(s, M, e, i)
    b = bb(s, M, e, i)
    return 1 if p < sz(1) and q < sz(1) and lom(p) + lom(q) == M and (lpar(p) + lpar(q)) % 2 == e and a != b and bpos(a, b) == i and bpos(b, a) == i and (M == 18 or (bp(s, 36 - M, e, i) == lbar(p) and bq(s, 36 - M, e, i) == lbar(q))) else 0
def lH(a: Nat, b: Nat) -> Real:
    return (oHd(lm(lom(a // 2)), lok(a // 2), lok(b // 2)) if a % 2 == b % 2 and lom(a // 2) == lom(b // 2) else 0) - (sH(a, b) + sH(sbar(a), sbar(b)) if lch(a) % 2048 == lch(b) % 2048 else 0)
assert all(lom(p) < 19 and lok(p) < nor(lm(lom(p))) and lbar(p) < sz(1) and lom(lbar(p)) == 18 - lom(p) and lok(lbar(p)) == lok(p) and all(p == q or lom(p) != lom(q) or lok(p) != lok(q) for q in range(sz(1))) for p in range(sz(1)))
assert all(all(0 < sum((1 if lom(p) == m and lok(p) == k else 0) for p in range(sz(1))) for k in range(nor(lm(m)))) for m in range(19))
assert all(all(a == b or bfind(a, b) == 1 for b in range(2 * sz(1))) for a in range(2 * sz(1)))
assert all(all(all(bn(s, 36 - M, e) == bn(s, M, e) and all(bgood(s, M, e, i) == 1 for i in range(bn(s, M, e))) for e in range(2)) for M in range(37)) for s in range(3))
assert psd(2 * sz(1), lambda a, b: lH(a, b))
assert all(all(all(bn(s, M + 25, e) == 0 for e in range(2)) for M in range(12)) for s in range(3))

def um(p: Nat) -> Nat: ...
def uk(p: Nat) -> Nat: ...
def ud(I: Nat, i: Nat) -> Nat: ...
def uc(I: Nat) -> Real: ...
def ums(p: Nat, s: Nat) -> Nat:
    return um(p) if s == 0 else 18 - um(p)
def uts(p: Nat, s: Nat) -> Nat:
    return 0 if 9 <= um(p) else 1 + 2 * s
@table(sz(3))
def uw(p: Nat) -> Real:
    return 1 / 2 if um(p) == 9 else sqrt(2) / 2
def usg(p: Nat, s: Nat) -> Real:
    return -1 if um(p) < 9 and s == 0 else 1
def ure(t: Nat) -> Real:
    return 1 if t % 4 == 0 else -1 if t % 4 == 2 else 0
@table(100, 5, 100)
def uhp(i: Nat, l: Nat, j: Nat) -> Real:
    a = 1024 * (10 + l) + i
    b = 1024 * (10 + l) + j
    return (1 + 72 * ke(1)) * pT(l, a, b) - sum(nq(A) * sum(kc(3, t) * ovl(l, pa(a), pb(a), pc(a), pa(b), pb(b), pc(b), kt(3, t), nz(A)) for t in range(kn(3))) for A in range(4)) if i < 2 * npr(10 + l) and j < 2 * npr(10 + l) else 0
def uhr(l: Nat, k: Nat, n: Nat) -> Real:
    return sum(oc(10 + l, k, i) * sum(oc(10 + l, n, j) * uhp(i, l, j) for j in range(2 * npr(10 + l))) for i in range(2 * npr(10 + l)))
@table(sz(3), sz(3))
def uh(p: Nat, q: Nat) -> Real:
    return uw(p) * uw(q) * sum((usg(p, a) * usg(q, b) * uhr(lm(um(p)), uk(p), uk(q)) if ums(p, a) == ums(q, b) else 0) for a in range(2) for b in range(2))
def ug(p: Nat, q: Nat, r: Nat, s: Nat) -> Real:
    return uw(p) * uw(q) * uw(r) * uw(s) * sum((ure(3 * uts(p, a) + uts(q, b) + 3 * uts(r, c) + uts(s, d)) * eri(1, ums(p, a), uk(p), ums(r, c), uk(r), ums(q, b), uk(q), ums(s, d), uk(s)) if ums(p, a) + ums(r, c) == ums(q, b) + ums(s, d) else 0) for a in range(2) for b in range(2) for c in range(2) for d in range(2))
assert all(5 <= um(p) and um(p) <= 13 and uk(p) < nor(10 + lm(um(p))) for p in range(sz(3)))
assert all(sum((usg(p, a) * usg(q, b) if ums(p, a) == ums(q, b) and uk(p) == uk(q) else 0) for a in range(2) for b in range(2)) == (0 if p != q else 4 if um(p) == 9 else 2) for p in range(sz(3)) for q in range(sz(3)))
def ug0(p: Nat, q: Nat, r: Nat, s: Nat) -> Real:
    return eri(1, 9, uk(p), 9, uk(r), 9, uk(q), 9, uk(s)) if um(p) == 9 and um(q) == 9 and um(r) == 9 and um(s) == 9 else ug(p, q, r, s)
@table(sz(4), 2 * sz(3))
def unb(I: Nat, p: Nat) -> Nat:
    return 1 - sum((1 if ud(I, i) == p else 0) for i in range(10))
def uph(I: Nat, p: Nat, r: Nat) -> Nat:
    return sum((1 if ud(I, i) != p and ud(I, i) < r else 0) for i in range(10))
def uin(I: Nat, J: Nat, p: Nat, r: Nat, q: Nat) -> Real:
    return sum((ug0(p // 2, q // 2, r // 2, ud(J, j) // 2) * sgn(uph(I, p, p) + uph(I, p, r) + uph(J, q, q) + uph(J, q, ud(J, j))) if ud(J, j) != q and (ud(J, j) == p or ud(J, j) == r or unb(I, ud(J, j)) == 1) and r % 2 == ud(J, j) % 2 else 0) for j in range(10))
def utw(I: Nat, J: Nat, p: Nat, r: Nat) -> Real:
    return sum((uin(I, J, p, r, ud(J, j)) if (ud(J, j) == p or ud(J, j) == r or unb(I, ud(J, j)) == 1) and p % 2 == ud(J, j) % 2 else 0) for j in range(10))
def uon(I: Nat, J: Nat, p: Nat) -> Real:
    return sum((uh(p // 2, ud(J, j) // 2) * sgn(uph(I, p, p) + uph(J, ud(J, j), ud(J, j))) if (ud(J, j) == p or unb(I, ud(J, j)) == 1) and p % 2 == ud(J, j) % 2 else 0) for j in range(10))
def uat(I: Nat, J: Nat, d: Nat, p: Nat) -> Real:
    return (uon(I, J, p) if d == unb(J, p) else 0) + sum((utw(I, J, p, ud(I, i)) if ud(I, i) < p and d == unb(J, p) + unb(J, ud(I, i)) else 0) for i in range(10)) if d <= 1 + unb(J, p) else 0
def uel(I: Nat, J: Nat, c: Real) -> Real:
    d = sum(unb(J, ud(I, i)) for i in range(10))
    return (c if d == 0 else 0) + sum(uat(I, J, d, ud(I, i)) for i in range(10))
def unear(I: Nat, J: Nat) -> Nat:
    return 1 if sum(unb(J, ud(I, i)) for i in range(4)) <= 2 and sum(unb(J, ud(I, i)) for i in range(10)) <= 2 else 0
def unr(I: Nat, J: Nat) -> Nat:
    return unear(I, J) if I < J else 0
def uro(J: Nat, c: Real) -> Real:
    return sum((0 if sum(unr(32 * k + i, J) for i in range(32)) == 0 else sum((0 if unr(32 * k + i, J) == 0 else uc(32 * k + i) * uel(32 * k + i, J, c)) for i in range(32))) for k in range(J // 32 + 1))
def uE(c: Real) -> Real:
    return sum(uc(J) * (uc(J) * uel(J, J, c) + 2 * uro(J, c)) for J in range(sz(4)))
assert all(sum(ud(I, i) % 2 for i in range(10)) == 4 and all(ud(I, i) < 2 * sz(3) and all(ud(I, j) != ud(I, i) for j in range(i)) for i in range(10)) for I in range(sz(4)))

assert -49.86424 <= 25 / 3.434 + 10 / 5.705 + 10 / 2.271 + 1 / 7.976 - 4 * (1 + exp(-0.0058 * 21.16)) - 8.700049 - 2 * sC(2 * sz(1))
assert uE(25 / 3.434 + 10 / 5.705 + 10 / 2.271 + 1 / 7.976 - (-49.605)) < 0
```

## Proof

Comments that start with `-->` or `/->` are Lean's own output: what is new in the first goal and its hypotheses before the next tactic, apart from very long entries. In them, … is a subterm that hasn't changed since that goal or hypothesis was last shown.

```lean
-- Left out here: 1283 repetitive declarations (Config, unit, unitOf, …, cw).
section
noncomputable section
open Numerics Finset Real QM ComplexConjugate
def trv (p q : ℕ) (P : ℝ) (w : ℂ) : ℂ := w ^ p * conj w ^ q * (exp (-P * Complex.normSq w) : ℝ)
def gden (p q : ℕ) (P b c : ℝ) (x : Space) : ℂ := trv p q P (cw x) * (exp (-b * (x 2 - c) ^ 2) : ℝ)

theorem int_cyl (F : ℂ → ℂ) (G : ℝ → ℝ) : ∫ x : Space, F (cw x) * G (x 2) = (∫ w, F w) * (∫ z, G z : ℝ) := …  -- left out, as it's proved elsewhere

theorem int_rad (n : ℕ) {P : ℝ} (h : 0 < P) : ∫ w : ℂ, ‖w‖ ^ n * exp (-P * Complex.normSq w) =
    π * P ^ (-((n:ℝ) + 2) / 2) * Gamma ((n + 2) / 2) := …  -- left out, as it's much like another proof

theorem trv_integrable (p q : ℕ) {P : ℝ} (h : 0 < P) : Integrable (trv p q P) := by
  have : Integrable fun w : ℂ => ‖w‖ ^ (p + q) * exp (-P * Complex.normSq w) :=
    .of_integral_ne_zero (by rw [int_rad _ h]; positivity)
  refine this.mono' (Continuous.aestronglyMeasurable (by unfold trv; fun_prop)) (.of_forall fun w => le_of_eq ?_)
  simp only [trv, norm_mul, norm_pow, Complex.norm_conj, Complex.norm_real, norm_eq_abs, abs_exp, pow_add]

theorem trv_int (p q : ℕ) {P : ℝ} (h : 0 < P) :
    ∫ w, trv p q P w = ((if p = q then π * p.factorial / P ^ (p + 1) else 0 : ℝ) : ℂ) := by
  split_ifs with e
  --> e : p = q  ⊢ ∫ (w : ℂ), trv p q P w = ↑(π * ↑p.factorial / P ^ (p + 1))
  · subst e
    --> ⊢ ∫ (w : ℂ), trv p p P w = ↑(π * ↑p.factorial / P ^ (p + 1))
    have : ∀ w, trv p p P w = ((‖w‖ ^ (2 * p) * exp (-P * Complex.normSq w) : ℝ) : ℂ) := fun w => by
      --> w : ℂ  ⊢ trv p p P w = ↑(‖w‖ ^ (2 * p) * rexp (-P * Complex.normSq w))
      rw [trv, ← mul_pow, Complex.mul_conj', pow_mul]; push_cast; /-> ⊢ (↑‖w‖ ^ 2) ^ p * Complex.exp (-↑P * ↑(Complex.normSq w)) = (↑‖w‖ ^ 2) ^ p * Complex.exp (-↑P * ↑(Complex.normSq w)) -/ rfl
    simp only [this]
    --> ⊢ ∫ (w : ℂ), ↑(‖w‖ ^ (2 * p) * rexp (-P * Complex.normSq w)) = ↑(π * ↑p.factorial / P ^ (p + 1))
    rw [integral_complex_ofReal, int_rad _ h, show -(((2 * p : ℕ) : ℝ) + 2) / 2 = -((p + 1 : ℕ) : ℝ) by push_cast; /-> ⊢ -(2 * ↑p + 2) / 2 = -(↑p + 1) -/ ring,
      show (((2 * p : ℕ) : ℝ) + 2) / 2 = p + 1 by push_cast; ring, Gamma_nat_eq_factorial, rpow_neg h.le, rpow_natCast]
    --> ⊢ ↑(π * (P ^ (p + 1))⁻¹ * ↑p.factorial) = ↑(π * ↑p.factorial / P ^ (p + 1))
    congr 1; /-> ⊢ π * (P ^ (p + 1))⁻¹ * ↑p.factorial = π * ↑p.factorial / P ^ (p + 1) -/ ring
  --> e : ¬p = q  ⊢ ∫ (w : ℂ), trv p q P w = ↑0
  · have d : (p : ℂ) - q ≠ 0 := sub_ne_zero.2 (by exact_mod_cast e)
    obtain ⟨u, hu⟩ : ∃ u : Circle, (u : ℂ) ^ p * conj (u : ℂ) ^ q = -1 := by
      refine ⟨Circle.exp (π / (p - q)), ?_⟩
      --> ⊢ ↑(Circle.exp (π / (↑p - ↑q))) ^ p * (starRingEnd ℂ) ↑(Circle.exp (π / (↑p - ↑q))) ^ q = -1
      rw [Circle.coe_exp, ← Complex.exp_conj, ← Complex.exp_nat_mul, ← Complex.exp_nat_mul, ← Complex.exp_add,
        ← Complex.exp_pi_mul_I, map_mul, Complex.conj_ofReal, Complex.conj_I]
      --> ⊢ Complex.exp (↑p * (↑(π / (↑p - ↑q)) * Complex.I) + ↑q * (↑(π / (↑p - ↑q)) * -Complex.I)) = Complex.exp (↑π * Complex.I)
      congr 1; push_cast; field_simp; /-> ⊢ ↑p + -↑q = ↑p - ↑q -/ ring
    have h1 := (rotation u).measurePreserving.integral_comp (rotation u).toHomeomorph.measurableEmbedding (trv p q P)
    --> h1 : ∫ (x : ℂ), trv p q P ((rotation u) x) ∂volume = ∫ (y : ℂ), trv p q P y ∂volume
    have : ∀ w, trv p q P (rotation u w) = -trv p q P w := fun w => by
      --> w : ℂ  ⊢ trv p q P ((rotation u) w) = -trv p q P w
      simp only [trv, rotation_apply, map_mul, Circle.normSq_coe, one_mul, mul_pow]
      --> ⊢ ↑u ^ p * w ^ p * ((starRingEnd ℂ) ↑u ^ q * (starRingEnd ℂ) w ^ q) * ↑(rexp (-P * Complex.normSq w)) = -(w ^ p * (starRingEnd ℂ) w ^ q * ↑(rexp (-P * Complex.normSq w)))
      linear_combination (w ^ p * conj w ^ q * (exp (-P * Complex.normSq w) : ℝ)) * hu
    simp only [this, integral_neg] at h1
    --> h1 : -∫ (a : ℂ), trv p q P a ∂volume = ∫ (a : ℂ), trv p q P a ∂volume
    push_cast; /-> ⊢ ∫ (w : ℂ), trv p q P w = 0 -/ linear_combination -h1 / 2

theorem trv_conv (r s : ℕ) {Q t : ℝ} (h : 0 < Q + t) (w : ℂ) :
    ∫ v, trv r s Q v * (exp (-t * Complex.normSq (w - v)) : ℝ) = ∑ k ∈ range (min r s + 1),
      ((r.choose k * s.choose k * (t / (Q + t)) ^ (r - k + (s - k)) * (π * k.factorial / (Q + t) ^ (k + 1)) : ℝ) : ℂ) *
        trv (r - k) (s - k) (Q * t / (Q + t)) w := by
  rw [← integral_add_right_eq_self _ (((t / (Q + t) : ℝ) : ℂ) * w)]
  --> ⊢ ∫ (x : ℂ), trv r s Q (x + ↑(t / (Q + t)) * w) * ↑(rexp (-t * Complex.normSq (w - (x + ↑(t / (Q + t)) * w)))) ∂volume = …
  have : ∀ v : ℂ, trv r s Q (v + (t / (Q + t) : ℝ) * w) * (exp (-t * Complex.normSq (w - (v + (t / (Q + t) : ℝ) * w))) : ℝ) =
      ∑ k ∈ range (r + 1), ∑ j ∈ range (s + 1), (((r.choose k * s.choose j * (t / (Q + t)) ^ (r - k + (s - j)) : ℝ) : ℂ) *
        trv (r - k) (s - j) (Q * t / (Q + t)) w) * trv k j (Q + t) v := fun v => by
    --> v : ℂ
    --> ⊢ trv r s Q (v + ↑(t / (Q + t)) * w) * ↑(rexp (-t * Complex.normSq (w - (v + ↑(t / (Q + t)) * w)))) = ∑ k ∈ range (r + 1), ∑ j ∈ range (s + 1), ↑(↑(r.choose k) * ↑(s.choose j) * (t / (Q + t)) ^ (r - k + (s - j))) * trv (r - k) (s - j) (Q * t / (Q + t)) w * trv k j (Q + t) v
    have e : exp (-Q * Complex.normSq (v + (t / (Q + t) : ℝ) * w)) * exp (-t * Complex.normSq (w - (v + (t / (Q + t) : ℝ) * w))) =
        exp (-(Q * t / (Q + t)) * Complex.normSq w) * exp (-(Q + t) * Complex.normSq v) := by
      rw [← exp_add, ← exp_add]; congr 1
      --> ⊢ -Q * … + -t * … = -(Q * t / (Q + t)) * Complex.normSq w + -(Q + t) * Complex.normSq v
      simp only [Complex.normSq_apply, Complex.add_re, Complex.add_im, Complex.sub_re, Complex.sub_im, Complex.re_ofReal_mul, Complex.im_ofReal_mul]
      --> ⊢ -Q * ((v.re + t / (Q + t) * w.re) * (v.re + t / (Q + t) * w.re) + (v.im + t / (Q + t) * w.im) * (v.im + t / (Q + t) * w.im)) + -t * ((w.re - (v.re + t / (Q + t) * w.re)) * (w.re - (v.re + t / (Q + t) * w.re)) + (w.im - (v.im + t / (Q + t) * w.im)) * (w.im - (v.im + t / (Q + t) * w.im))) = -(Q * t / (Q + t)) * (w.re * w.re + w.im * w.im) + -(Q + t) * (v.re * v.re + v.im * v.im)
      field_simp; /-> ⊢ -(Q * ((v.re * (Q + t) + t * w.re) ^ 2 + ((Q + t) * v.im + t * w.im) ^ 2)) + -(t * (((Q + t) * w.re - (v.re * (Q + t) + t * w.re)) ^ 2 + ((Q + t) * w.im - ((Q + t) * v.im + t * w.im)) ^ 2)) = (Q + t) * (-(Q * t * (w.re ^ 2 + w.im ^ 2)) + -((Q + t) ^ 2 * (v.re ^ 2 + v.im ^ 2))) -/ ring
    generalize t / (Q + t) = l at *
    --> l : ℝ
    --> e : rexp (-Q * Complex.normSq (v + ↑l * w)) * rexp (-t * Complex.normSq (w - (v + ↑l * w))) = …
    --> ⊢ trv r s Q (v + ↑l * w) * ↑(rexp (-t * Complex.normSq (w - (v + ↑l * w)))) = ∑ k ∈ range (r + 1), ∑ j ∈ range (s + 1), ↑(↑(r.choose k) * ↑(s.choose j) * l ^ (r - k + (s - j))) * … * trv k j (Q + t) v
    rw [trv, mul_assoc, ← Complex.ofReal_mul, e, map_add, add_pow, add_pow, sum_mul_sum, sum_mul]
    --> ⊢ ∑ i ∈ range (r + 1), (∑ j ∈ range (s + 1), v ^ i * (↑l * w) ^ (r - i) * ↑(r.choose i) * ((starRingEnd ℂ) v ^ j * (starRingEnd ℂ) (↑l * w) ^ (s - j) * ↑(s.choose j))) * ↑(rexp (-(Q * t / (Q + t)) * Complex.normSq w) * rexp (-(Q + t) * Complex.normSq v)) = …
    refine sum_congr rfl fun k _ => ?_
    --> k : ℕ;  x✝ : k ∈ range (r + 1)
    --> ⊢ (∑ j ∈ range (s + 1), v ^ k * (↑l * w) ^ (r - k) * ↑(r.choose k) * …) * … = …
    rw [sum_mul]
    --> ⊢ ∑ i ∈ range (s + 1), … * ((starRingEnd ℂ) v ^ i * (starRingEnd ℂ) (↑l * w) ^ (s - i) * ↑(s.choose i)) * … = …
    refine sum_congr rfl fun j _ => ?_
    --> j : ℕ;  x✝ : j ∈ range (s + 1)
    --> ⊢ … * ((starRingEnd ℂ) v ^ j * (starRingEnd ℂ) (↑l * w) ^ (s - j) * ↑(s.choose j)) * … = …
    simp only [trv, map_mul, Complex.conj_ofReal, Complex.ofReal_mul, Complex.ofReal_pow, Complex.ofReal_natCast]; /-> ⊢ … * ((starRingEnd ℂ) v ^ j * (↑l * (starRingEnd ℂ) w) ^ (s - j) * ↑(s.choose j)) * (↑(rexp …) * ↑(rexp (-(Q + t) * Complex.normSq v))) = ↑(r.choose k) * ↑(s.choose j) * ↑l ^ (r - k + (s - j)) * (w ^ (r - k) * (starRingEnd ℂ) w ^ (s - j) * ↑(rexp (-(Q * t / (Q + t)) * Complex.normSq w))) * (v ^ k * (starRingEnd ℂ) v ^ j * ↑(rexp (-(Q + t) * Complex.normSq v))) -/ ring
  simp only [this]
  --> ⊢ ∫ (x : ℂ), ∑ k ∈ range (r + 1), ∑ j ∈ range (s + 1), ↑(↑(r.choose k) * ↑(s.choose j) * (t / (Q + t)) ^ (r - k + (s - j))) * trv (r - k) (s - j) (Q * t / (Q + t)) w * trv k j (Q + t) x ∂volume = …
  rw [integral_finsetSum _ fun k _ => integrable_finsetSum _ fun j _ => (trv_integrable k j h).const_mul _,
    show range (min r s + 1) = (range (r + 1)).filter (· ∈ range (s + 1)) by ext; simp <;> omega, sum_filter]
  --> ⊢ ∑ i ∈ range (r + 1), ∫ (a : ℂ), ∑ i_1 ∈ range (s + 1), ↑(↑(r.choose i) * ↑(s.choose i_1) * (t / (Q + t)) ^ (r - i + (s - i_1))) * trv (r - i) (s - i_1) (Q * t / (Q + t)) w * trv i i_1 (Q + t) a = ∑ a ∈ range (r + 1), if a ∈ range (s + 1) then ↑(↑(r.choose a) * ↑(s.choose a) * (t / (Q + t)) ^ (r - a + (s - a)) * (π * ↑a.factorial / (Q + t) ^ (a + 1))) * trv (r - a) (s - a) (Q * t / (Q + t)) w else 0
  refine sum_congr rfl fun k _ => ?_
  --> k : ℕ;  x✝ : k ∈ range (r + 1)
  --> ⊢ ∫ (a : ℂ), ∑ i ∈ range (s + 1), ↑(↑(r.choose k) * ↑(s.choose i) * (t / (Q + t)) ^ (r - k + (s - i))) * trv (r - k) (s - i) (Q * t / (Q + t)) w * trv k i (Q + t) a = if k ∈ range (s + 1) then ↑(↑(r.choose k) * ↑(s.choose k) * (t / (Q + t)) ^ (r - k + (s - k)) * (π * ↑k.factorial / (Q + t) ^ (k + 1))) * trv (r - k) (s - k) (Q * t / (Q + t)) w else 0
  rw [integral_finsetSum _ fun j _ => (trv_integrable k j h).const_mul _]
  --> ⊢ ∑ i ∈ range (s + 1), ∫ (a : ℂ), … = …
  simp only [integral_const_mul, trv_int _ _ h, apply_ite Complex.ofReal, Complex.ofReal_zero, mul_ite, mul_zero, sum_ite_eq]
  --> ⊢ (if k ∈ range (s + 1) then ↑(↑(r.choose k) * ↑(s.choose k) * (t / (Q + t)) ^ (r - k + (s - k))) * … * ↑(π * ↑k.factorial / (Q + t) ^ (k + 1)) else 0) = if k ∈ range (s + 1) then ↑(↑(r.choose k) * ↑(s.choose k) * (t / (Q + t)) ^ (r - k + (s - k)) * (π * ↑k.factorial / (Q + t) ^ (k + 1))) * trv (r - k) (s - k) (Q * t / (Q + t)) w else 0
  split_ifs
  --> h✝ : k ∈ range (s + 1)
  --> ⊢ ↑(↑(r.choose k) * ↑(s.choose k) * (t / (Q + t)) ^ (r - k + (s - k))) * trv (r - k) (s - k) (Q * t / (Q + t)) w * ↑(π * ↑k.factorial / (Q + t) ^ (k + 1)) = ↑(↑(r.choose k) * ↑(s.choose k) * (t / (Q + t)) ^ (r - k + (s - k)) * (π * ↑k.factorial / (Q + t) ^ (k + 1))) * trv (r - k) (s - k) (Q * t / (Q + t)) w
  · simp only [Complex.ofReal_mul]; /-> ⊢ ↑↑(r.choose k) * ↑↑(s.choose k) * ↑((t / (Q + t)) ^ (r - k + (s - k))) * … * … = ↑↑(r.choose k) * ↑↑(s.choose k) * ↑((t / (Q + t)) ^ (r - k + (s - k))) * ↑… * … -/ ring
  --> h✝ : k ∉ range (s + 1)  ⊢ 0 = 0
  · rfl

theorem ttf_eq (m i j : ℕ) (D Q t : ℝ) : ttf m i j D Q t =
    (∑ k ∈ range (j + 1), ttc m i j k * t ^ (2 * (j - k) + m) * D ^ k) * (Q + t) ^ i / ((Q + t) ^ j * D ^ (i + j + m + 1)) := by
  unfold ttf
  --> ⊢ (if i + j = 0 then if m = 0 then 1 / D else ↑m.factorial * t ^ m / D ^ (m + 1) else if j = 0 then ttc m i 0 0 * t ^ m * (Q + t) ^ i / D ^ (i + m + 1) else …) = (∑ k ∈ range (j + 1), ttc m i j k * t ^ (2 * (j - k) + m) * D ^ k) * (Q + t) ^ i / ((Q + t) ^ j * D ^ (i + j + m + 1))
  split_ifs with a b c
  --> a : i + j = 0;  b : m = 0
  --> ⊢ 1 / D = (∑ k ∈ range (j + 1), ttc m i j k * t ^ (2 * (j - k) + m) * D ^ k) * (Q + t) ^ i / ((Q + t) ^ j * D ^ (i + j + m + 1))
  · obtain ⟨rfl, rfl⟩ := Nat.add_eq_zero_iff.1 a; /-> a : 0 + 0 = 0  ⊢ 1 / D = (∑ k ∈ range (0 + 1), ttc m 0 0 k * t ^ (2 * (0 - k) + m) * D ^ k) * (Q + t) ^ 0 / ((Q + t) ^ 0 * D ^ (0 + 0 + m + 1)) -/ simp [b, ttc]
  --> a : i + j = 0;  b : ¬m = 0  ⊢ ↑m.factorial * t ^ m / D ^ (m + 1) = …
  · obtain ⟨rfl, rfl⟩ := Nat.add_eq_zero_iff.1 a; /-> a : 0 + 0 = 0  ⊢ ↑m.factorial * t ^ m / D ^ (m + 1) = (∑ k ∈ range (0 + 1), ttc m 0 0 k * t ^ (2 * (0 - k) + m) * D ^ k) * (Q + t) ^ 0 / ((Q + t) ^ 0 * D ^ (0 + 0 + m + 1)) -/ simp [ttc]
  --> a : ¬i + j = 0;  c : j = 0
  --> ⊢ ttc m i 0 0 * t ^ m * (Q + t) ^ i / D ^ (i + m + 1) = (∑ k ∈ range (j + 1), ttc m i j k * t ^ (2 * (j - k) + m) * D ^ k) * (Q + t) ^ i / ((Q + t) ^ j * D ^ (i + j + m + 1))
  · simp [c]
  --> a : ¬i + j = 0;  c : ¬j = 0
  --> ⊢ (∑ k ∈ range (j + 1), ttc m i j k * t ^ (2 * (j - k) + m) * D ^ k) * (Q + t) ^ i / ((Q + t) ^ j * D ^ (i + j + m + 1)) = (∑ k ∈ range (j + 1), ttc m i j k * t ^ (2 * (j - k) + m) * D ^ k) * (Q + t) ^ i / ((Q + t) ^ j * D ^ (i + j + m + 1))
  · rfl

theorem trv_mul (p q r s : ℕ) (P Q : ℝ) (w : ℂ) : trv p q P w * trv r s Q w = trv (p + r) (q + s) (P + Q) w := by
  simp only [trv, neg_add, add_mul, exp_add, Complex.ofReal_mul]; ring

theorem trv_two (p q r s : ℕ) {P Q t : ℝ} (hP : 0 < P) (hQ : 0 < Q) (ht : 0 ≤ t) :
    ∫ w, trv p q P w * ∫ v, trv r s Q v * (exp (-t * Complex.normSq (w - v)) : ℝ) =
      ((if p + r = q + s then π ^ 2 * tpair (p - q + (q - p)) (p + q) (r + s) P Q t else 0 : ℝ) : ℂ) := by
  have h : 0 < Q + t := by positivity
  have h2 : 0 < P + Q * t / (Q + t) := by positivity
  simp only [trv_conv r s h, mul_sum, mul_left_comm (trv p q P _), trv_mul]
  --> ⊢ ∫ (w : ℂ), ∑ x ∈ range (min r s + 1), ↑(↑(r.choose x) * ↑(s.choose x) * (t / (Q + t)) ^ (r - x + (s - x)) * (π * ↑x.factorial / (Q + t) ^ (x + 1))) * trv (p + (r - x)) (q + (s - x)) (P + Q * t / (Q + t)) w = …
  rw [integral_finsetSum _ fun j _ => (trv_integrable _ _ h2).const_mul _]
  --> ⊢ ∑ i ∈ range (min r s + 1), ∫ (a : ℂ), ↑(↑(r.choose i) * ↑(s.choose i) * (t / (Q + t)) ^ (r - i + (s - i)) * (π * ↑i.factorial / (Q + t) ^ (i + 1))) * trv (p + (r - i)) (q + (s - i)) (P + Q * t / (Q + t)) a = …
  simp only [integral_const_mul, trv_int _ _ h2, ← Complex.ofReal_mul, ← Complex.ofReal_sum]
  --> ⊢ ↑(∑ i ∈ range (min r s + 1), … * … * if p + (r - i) = q + (s - i) then π * ↑(p + (r - i)).factorial / (P + Q * t / (Q + t)) ^ (p + (r - i) + 1) else 0) = …
  congr 1
  --> ⊢ … = if p + r = q + s then … else 0
  split_ifs with e
  --> e : p + r = q + s
  --> ⊢ (∑ i ∈ range (min r s + 1), ↑(r.choose i) * ↑(s.choose i) * (t / (Q + t)) ^ (r - i + (s - i)) * (π * ↑i.factorial / (Q + t) ^ (i + 1)) * if p + (r - i) = q + (s - i) then π * ↑(p + (r - i)).factorial / (P + Q * t / (Q + t)) ^ (p + (r - i) + 1) else 0) = π ^ 2 * tpair (p - q + (q - p)) (p + q) (r + s) P Q t
  · simp only [tpair, ttf_eq]
    rw [show (r + s - (p - q + (q - p))) / 2 = min r s by omega, show (p + q - (p - q + (q - p))) / 2 = min p q by omega,
      sum_mul, sum_div, mul_sum]
    --> ⊢ … = ∑ i ∈ range (min r s + 1), π ^ 2 * (ttc (p - q + (q - p)) (min p q) (min r s) i * t ^ (2 * (min r s - i) + (p - q + (q - p))) * (P * Q + t * (P + Q)) ^ i * (Q + t) ^ min p q / ((Q + t) ^ min r s * (P * Q + t * (P + Q)) ^ (min p q + min r s + (p - q + (q - p)) + 1)))
    refine sum_congr rfl fun k hk => ?_
    --> k : ℕ;  hk : k ∈ range (min r s + 1)
    --> ⊢ (↑(r.choose k) * ↑(s.choose k) * (t / (Q + t)) ^ (r - k + (s - k)) * (π * ↑k.factorial / (Q + t) ^ (k + 1)) * if p + (r - k) = q + (s - k) then π * ↑(p + (r - k)).factorial / (P + Q * t / (Q + t)) ^ (p + (r - k) + 1) else 0) = π ^ 2 * (ttc (p - q + (q - p)) (min p q) (min r s) k * t ^ (2 * (min r s - k) + (p - q + (q - p))) * (P * Q + t * (P + Q)) ^ k * (Q + t) ^ min p q / …)
    rw [mem_range] at hk
    --> hk : k < min r s + 1
    have hD : 0 < P * Q + t * (P + Q) := by positivity
    rw [if_pos (by omega), show P + Q * t / (Q + t) = (P * Q + t * (P + Q)) / (Q + t) by field_simp; /-> ⊢ P * (Q + t) + Q * t = P * Q + t * (P + Q) -/ ring]
    --> ⊢ … * (π * ↑(p + (r - k)).factorial / ((P * Q + t * (P + Q)) / (Q + t)) ^ (p + (r - k) + 1)) = …
    have c : (r.choose k * s.choose k : ℝ) = (min r s).choose k * (min r s + (p - q + (q - p))).choose k := by
      rcases le_total r s with l | l
      --> l : r ≤ s
      · rw [min_eq_left l]; congr 3; /-> ⊢ s = r + (p - q + (q - p)) -/ omega
      --> l : s ≤ r
      · rw [min_eq_right l, mul_comm]; congr 3; /-> ⊢ r = s + (p - q + (q - p)) -/ omega
    rw [c, show r - k + (s - k) = 2 * (min r s - k) + (p - q + (q - p)) by omega,
      show p + (r - k) = min p q + (p - q + (q - p)) + (min r s - k) by omega]
    obtain ⟨d, hd⟩ := Nat.exists_eq_add_of_le (Nat.le_of_lt_succ hk)
    --> d : ℕ;  hd : min r s = k + d  ⊢ (long)
    simp only [hd, ttc, Nat.add_sub_cancel_left, div_pow]
    generalize p - q + (q - p) = m; generalize P * Q + t * (P + Q) = D at *; generalize Q + t = T at h ⊢
    --> m : ℕ;  D : ℝ;  hD : 0 < D;  T : ℝ;  h : 0 < T
    --> ⊢ ↑((k + d).choose k) * ↑((k + d + m).choose k) * (t ^ (2 * d + m) / T ^ (2 * d + m)) * (π * ↑k.factorial / T ^ (k + 1)) * (π * ↑(min p q + m + d).factorial / (D ^ (min p q + m + d + 1) / T ^ (min p q + m + d + 1))) = π ^ 2 * (↑((k + d).choose k) * ↑((k + d + m).choose k) * ↑k.factorial * ↑(min p q + m + d).factorial * t ^ (2 * d + m) * D ^ k * T ^ min p q / (T ^ (k + d) * D ^ (min p q + (k + d) + m + 1)))
    push_cast; field_simp; /-> ⊢ … * t ^ (2 * d + m) * T ^ (min p q + m + d + 1) * T ^ (k + d) * D ^ (min p q + (k + d) + m + 1) = … * t ^ (2 * d + m) * T ^ (2 * d + m) * T ^ (k + 1) * D ^ (min p q + m + d + 1) * D ^ k * T ^ min p q -/ ring
  --> e : ¬p + r = q + s
  --> ⊢ (∑ i ∈ range (min r s + 1), ↑(r.choose i) * ↑(s.choose i) * (t / (Q + t)) ^ (r - i + (s - i)) * (π * ↑i.factorial / (Q + t) ^ (i + 1)) * if p + (r - i) = q + (s - i) then π * ↑(p + (r - i)).factorial / (P + Q * t / (Q + t)) ^ (p + (r - i) + 1) else 0) = 0
  · exact sum_eq_zero fun k hk => by rw [mem_range] at hk; /-> k : ℕ;  hk : k < min r s + 1  ⊢ (↑(r.choose k) * ↑(s.choose k) * (t / (Q + t)) ^ (r - k + (s - k)) * (π * ↑k.factorial / (Q + t) ^ (k + 1)) * if p + (r - k) = q + (s - k) then π * ↑(p + (r - k)).factorial / (P + Q * t / (Q + t)) ^ (p + (r - k) + 1) else 0) = 0 -/ rw [if_neg (by omega), mul_zero]

theorem gauss_mul {b B : ℝ} (h : 0 < b + B) (c C z : ℝ) :
    exp (-b * (z - c) ^ 2) * exp (-B * (z - C) ^ 2) = dK b c B C * exp (-(b + B) * (z - dC b c B C) ^ 2) := by
  simp only [dK, dC, ← exp_add]; congr 1; field_simp; /-> ⊢ (-(b * (z - c) ^ 2) + -(B * (z - C) ^ 2)) * (b + B) = -(b * B * (c - C) ^ 2) + -(z * (b + B) - (b * c + B * C)) ^ 2 -/ ring

theorem gauss_two {b B : ℝ} (h : 0 < b + B) (c C : ℝ) :
    ∫ z, exp (-b * (z - c) ^ 2) * exp (-B * (z - C) ^ 2) = dK b c B C * √(π / (b + B)) := by
  simp only [gauss_mul h, integral_const_mul]
  --> ⊢ dK b c B C * ∫ (a : ℝ), rexp (-(b + B) * (a - dC b c B C) ^ 2) = dK b c B C * √(π / (b + B))
  rw [integral_sub_right_eq_self (fun z => exp (-(b + B) * z ^ 2)), integral_gaussian]

theorem ax_two {b B t : ℝ} (hb : 0 < b) (hB : 0 < B) (ht : 0 ≤ t) (c C : ℝ) :
    ∫ z, exp (-b * (z - c) ^ 2) * ∫ y, exp (-B * (y - C) ^ 2) * exp (-t * (y - z) ^ 2) = π * zpair b c B C t := by
  have h : 0 < B + t := by positivity
  have : ∀ z, dK B C t z = exp (-(B * t / (B + t)) * (z - C) ^ 2) := fun z => by unfold dK; congr 1; /-> z : ℝ  ⊢ -(B * t * (C - z) ^ 2 / (B + t)) = -(B * t / (B + t)) * (z - C) ^ 2 -/ ring
  simp only [gauss_two h, this, ← mul_assoc, integral_mul_const]
  --> ⊢ (∫ (a : ℝ), rexp (-b * (a - c) ^ 2) * rexp (-(B * t / (B + t)) * (a - C) ^ 2)) * √(π / (B + t)) = π * zpair b c B C t
  rw [gauss_two (by positivity), mul_assoc, ← sqrt_mul (by positivity),
    show π / (b + B * t / (B + t)) * (π / (B + t)) = π ^ 2 / (b * B + t * (b + B)) by field_simp; /-> ⊢ b * B + t * (b + B) = b * (B + t) + B * t -/ ring,
    sqrt_div (sq_nonneg _), sqrt_sq pi_pos.le, zpair, zzf, mul_div_left_comm, dK]
  --> ⊢ π * (rexp (-(b * (B * t / (B + t)) * (c - C) ^ 2 / (b + B * t / (B + t)))) / √(b * B + t * (b + B))) = π * (rexp (t * -(b * B * (c - C) ^ 2) / (b * B + t * (b + B))) / √(b * B + t * (b + B)))
  congr 3; field_simp; /-> ⊢ -(t * (c - C) ^ 2 * (b * B + t * (b + B))) = -(t * (c - C) ^ 2 * (b * (B + t) + B * t)) -/ ring

theorem nsq3 (x : Space) : ‖x‖ ^ 2 = x 0 ^ 2 + x 1 ^ 2 + x 2 ^ 2 := by
  simp [EuclideanSpace.norm_sq_eq, Fin.sum_univ_three]

theorem dens_two (p q r s : ℕ) {P Q b B t : ℝ} (hP : 0 < P) (hQ : 0 < Q) (hb : 0 < b) (hB : 0 < B) (ht : 0 ≤ t) (c C : ℝ) :
    ∫ x, gden p q P b c x * ∫ y, gden r s Q B C y * (exp (-t * ‖x - y‖ ^ 2) : ℝ) =
      ((if p + r = q + s then π ^ 3 * (tpair (p - q + (q - p)) (p + q) (r + s) P Q t * zpair b c B C t) else 0 : ℝ) : ℂ) := by
  have h1 (x : Space) : ∫ y, gden r s Q B C y * (exp (-t * ‖x - y‖ ^ 2) : ℝ) =
      (∫ v, trv r s Q v * (exp (-t * Complex.normSq (cw x - v)) : ℝ)) * (∫ y, exp (-B * (y - C) ^ 2) * exp (-t * (y - x 2) ^ 2) : ℝ) := by
    rw [← int_cyl]; congr 1; ext y
    --> y : Space
    --> ⊢ … = trv r s Q (cw y) * ↑(rexp (-t * Complex.normSq (cw x - cw y))) * ↑(rexp (-B * (y.ofLp 2 - C) ^ 2) * rexp (-t * (y.ofLp 2 - x.ofLp 2) ^ 2))
    rw [show -t * ‖x - y‖ ^ 2 = -t * Complex.normSq (cw x - cw y) + -t * (y 2 - x 2) ^ 2 by
      simp [nsq3, Complex.normSq_apply, cw]; /-> ⊢ -(t * ((x.ofLp 0 - y.ofLp 0) ^ 2 + (x.ofLp 1 - y.ofLp 1) ^ 2 + (x.ofLp 2 - y.ofLp 2) ^ 2)) = -(t * ((x.ofLp 0 - y.ofLp 0) * (x.ofLp 0 - y.ofLp 0) + (x.ofLp 1 - y.ofLp 1) * (x.ofLp 1 - y.ofLp 1))) + -(t * (y.ofLp 2 - x.ofLp 2) ^ 2) -/ ring]
    --> ⊢ gden r s Q B C y * ↑(rexp (-t * Complex.normSq (cw x - cw y) + -t * (y.ofLp 2 - x.ofLp 2) ^ 2)) = …
    simp only [gden, exp_add, Complex.ofReal_mul]; /-> ⊢ trv r s Q (cw y) * ↑(rexp (-B * (y.ofLp 2 - C) ^ 2)) * (… * ↑(rexp (-t * (y.ofLp 2 - x.ofLp 2) ^ 2))) = trv r s Q (cw y) * ↑(rexp (-t * Complex.normSq (cw x - cw y))) * (↑(rexp (-B * (y.ofLp 2 - C) ^ 2)) * ↑(rexp (-t * (y.ofLp 2 - x.ofLp 2) ^ 2))) -/ ring
  have h2 := int_cyl (fun w => trv p q P w * ∫ v, trv r s Q v * (exp (-t * Complex.normSq (w - v)) : ℝ))
    fun z => exp (-b * (z - c) ^ 2) * ∫ y, exp (-B * (y - C) ^ 2) * exp (-t * (y - z) ^ 2)
  --> h2 : ∫ (x : Space), (trv p q P (cw x) * ∫ (v : ℂ), trv r s Q v * ↑(rexp (-t * Complex.normSq (cw x - v)))) * ↑(rexp (-b * (x.ofLp 2 - c) ^ 2) * ∫ (y : ℝ), rexp (-B * (y - C) ^ 2) * rexp (-t * (y - x.ofLp 2) ^ 2)) = (∫ (w : ℂ), trv p q P w * ∫ (v : ℂ), trv r s Q v * ↑(rexp (-t * Complex.normSq (w - v)))) * ↑(∫ (z : ℝ), rexp (-b * (z - c) ^ 2) * ∫ (y : ℝ), rexp (-B * (y - C) ^ 2) * rexp (-t * (y - z) ^ 2))
  rw [trv_two p q r s hP hQ ht, ax_two hb hB ht, ← Complex.ofReal_mul] at h2
  --> h2 : … = ↑((if p + r = q + s then π ^ 2 * tpair (p - q + (q - p)) (p + q) (r + s) P Q t else 0) * (π * zpair b c B C t))
  refine Eq.trans ?_ (h2.trans ?_)
  --> ⊢ … = ∫ (x : Space), (trv p q P (cw x) * ∫ (v : ℂ), trv r s Q v * ↑(rexp (-t * Complex.normSq (cw x - v)))) * ↑(rexp (-b * (x.ofLp 2 - c) ^ 2) * ∫ (y : ℝ), rexp (-B * (y - C) ^ 2) * rexp (-t * (y - x.ofLp 2) ^ 2))
  · congr 1; ext x; rw [h1]; simp only [gden, Complex.ofReal_mul]; /-> x : Space  ⊢ trv p q P (cw x) * ↑(rexp (-b * (x.ofLp 2 - c) ^ 2)) * ((∫ (v : ℂ), …) * ↑(∫ (y : ℝ), …)) = (trv p q P (cw x) * ∫ (v : ℂ), trv r s Q v * ↑(rexp (-t * Complex.normSq (cw x - v)))) * (↑(rexp (-b * (x.ofLp 2 - c) ^ 2)) * ↑(∫ (y : ℝ), rexp (-B * (y - C) ^ 2) * rexp (-t * (y - x.ofLp 2) ^ 2))) -/ ring
  --> ⊢ ↑((if p + r = q + s then π ^ 2 * … else 0) * (π * zpair b c B C t)) = ↑(if p + r = q + s then π ^ 3 * (tpair (p - q + (q - p)) (p + q) (r + s) P Q t * zpair b c B C t) else 0)
  · congr 1; /-> ⊢ … * (π * zpair b c B C t) = if p + r = q + s then … else 0 -/ split_ifs <;> ring

def zmom (v : ℝ) : ℕ → ℝ | 0 => 1 | 1 => 0 | n + 2 => (n + 1) * v * zmom v n

theorem ax_mom {b : ℝ} (h : 0 < b) (n : ℕ) : ∫ z : ℝ, z ^ n * exp (-b * z ^ 2) = √(π / b) * zmom (1 / (2 * b)) n := …  -- left out, as it's proved elsewhere

theorem dens_trial (p q : ℕ) {P b : ℝ} (hP : 0 < P) (hb : 0 < b) (c : ℝ) :
    Trial (fun x => (gden p q P b c x).re) ∧ Trial fun x => (gden p q P b c x).im := by
  have st (f g : Space → ℂ) (s : ℝ) (e : ∀ x, g x = ⟨x 0, s * x 1⟩ * f x) (h : Trial (fun x => (f x).re) ∧ Trial fun x => (f x).im) :
      Trial (fun x => (g x).re) ∧ Trial fun x => (g x).im := by
    have k (u v : Space → ℝ) (hu : Trial u) (hv : Trial v) : Trial (fun x => x 0 * u x - s * x 1 * v x) ∧ Trial (fun x => x 0 * v x + s * x 1 * u x) :=
      ⟨by fun_prop, by fun_prop⟩
    simpa only [e, Complex.mul_re, Complex.mul_im] using k _ _ h.1 h.2
  induction p with
  --> ih : (Trial fun x => (gden p q P b c x).re) ∧ Trial fun x => (gden p q P b c x).im
  --> ⊢ (Trial fun x => (gden (p + 1) q P b c x).re) ∧ Trial fun x => (gden (p + 1) q P b c x).im
  | succ p ih => exact st _ _ 1 (fun x => by simp only [gden, trv, cw, one_mul]; ring) ih
  --> ⊢ (Trial fun x => (gden 0 q P b c x).re) ∧ Trial fun x => (gden 0 q P b c x).im
  | zero => induction q with
    --> ih : (Trial fun x => (gden 0 q P b c x).re) ∧ Trial fun x => (gden 0 q P b c x).im
    --> ⊢ (Trial fun x => (gden 0 (q + 1) P b c x).re) ∧ Trial fun x => (gden 0 (q + 1) P b c x).im
    | succ q ih => exact st _ _ (-1) (fun x => by
        --> x : Space  ⊢ gden 0 (q + 1) P b c x = { re := x.ofLp 0, im := -1 * x.ofLp 1 } * gden 0 q P b c x
        rw [show (⟨x 0, -1 * x 1⟩ : ℂ) = conj (cw x) by apply Complex.ext <;> simp [cw]]; simp only [gden, trv]; ring) ih
    | zero =>
      --> ⊢ (Trial fun x => (gden 0 0 P b c x).re) ∧ Trial fun x => (gden 0 0 P b c x).im
      simp only [gden, trv, pow_zero, one_mul, ← Complex.ofReal_mul, Complex.ofReal_re, Complex.ofReal_im, ← exp_add, cw, Complex.normSq_mk]
      --> ⊢ (Trial fun x => rexp (-P * (x.ofLp 0 * x.ofLp 0 + x.ofLp 1 * x.ofLp 1) + -b * (x.ofLp 2 - c) ^ 2)) ∧ Trial fun x => 0
      refine ⟨Trial.exp_of_sq (a := min P (b / 2)) (by fun_prop) (by positivity) (b * c ^ 2) fun x => ?_, by fun_prop⟩
      --> x : Space  ⊢ … + -b * (x.ofLp 2 - c) ^ 2 ≤ b * c ^ 2 - min P (b / 2) * ‖x‖ ^ 2
      rw [nsq3]
      --> ⊢ … ≤ b * c ^ 2 - min P (b / 2) * (x.ofLp 0 ^ 2 + x.ofLp 1 ^ 2 + x.ofLp 2 ^ 2)
      have h1 := sub_nonneg.2 (min_le_left P (b / 2))
      --> h1 : 0 ≤ P - min P (b / 2)
      linarith [mul_nonneg h1 (sq_nonneg (x 0)), mul_nonneg h1 (sq_nonneg (x 1)),
        mul_nonneg (sub_nonneg.2 (min_le_right P (b / 2))) (sq_nonneg (x 2)), mul_nonneg hb.le (sq_nonneg (x 2 - 2 * c))]

def hpol (κ σ : ℂ) (n : ℕ) (x : Space) : ℝ := (κ * ((x 0 : ℝ) + σ * (x 1 : ℝ)) ^ n).re

@[fun_prop] theorem hpol_smooth (κ σ : ℂ) (n : ℕ) : ContDiff ℝ 2 (hpol κ σ n) := by
  have c (k : Fin 3) : ContDiff ℝ 2 fun x : Space => ((x k : ℝ) : ℂ) := Complex.ofRealCLM.contDiff.comp (by fun_prop)
  exact Complex.reCLM.contDiff.comp (contDiff_const.mul (((c 0).add (contDiff_const.mul (c 1))).pow n))

@[fun_prop] theorem hpol_diff (κ σ : ℂ) (n : ℕ) : Differentiable ℝ (hpol κ σ n) := (hpol_smooth κ σ n).differentiable (by simp)

theorem hpol_pd (κ σ : ℂ) (n : ℕ) (v x : Space) : pd v (hpol κ σ n) x = hpol (κ * n * ((v 0 : ℝ) + σ * (v 1 : ℝ))) σ (n - 1) x := by
  refine pd_of_line (hpol_diff κ σ n x) ?_
  --> ⊢ HasDerivAt (fun t => hpol κ σ n (x + t • v)) (hpol (κ * ↑n * (↑(v.ofLp 0) + σ * ↑(v.ofLp 1))) σ (n - 1) x) 0
  have := (((((hasDerivAt_id' ((0 : ℝ) : ℂ)).mul_const (((v 0 : ℝ) : ℂ) + σ * (v 1 : ℝ))).const_add (((x 0 : ℝ) : ℂ) + σ * (x 1 : ℝ))).fun_pow n).const_mul κ).real_of_complex
  --> this : HasDerivAt (fun x_1 => (κ * (↑(x.ofLp 0) + σ * ↑(x.ofLp 1) + ↑x_1 * (↑(v.ofLp 0) + σ * ↑(v.ofLp 1))) ^ n).re) (κ * (↑n * (↑(x.ofLp 0) + σ * ↑(x.ofLp 1) + ↑0 * (↑(v.ofLp 0) + σ * ↑(v.ofLp 1))) ^ (n - 1) * (1 * (↑(v.ofLp 0) + σ * ↑(v.ofLp 1))))).re 0
  refine (this.congr_deriv ?_).congr_of_eventuallyEq (.of_forall fun t => ?_)
  --> ⊢ (κ * (↑n * (↑(x.ofLp 0) + σ * ↑(x.ofLp 1) + ↑0 * (↑(v.ofLp 0) + σ * ↑(v.ofLp 1))) ^ (n - 1) * (1 * (↑(v.ofLp 0) + σ * ↑(v.ofLp 1))))).re = hpol … σ (n - 1) x
  · unfold hpol; congr 1; simp; /-> ⊢ κ * (↑n * (↑(x.ofLp 0) + σ * ↑(x.ofLp 1)) ^ (n - 1) * (↑(v.ofLp 0) + σ * ↑(v.ofLp 1))) = κ * ↑n * (↑(v.ofLp 0) + σ * ↑(v.ofLp 1)) * (↑(x.ofLp 0) + σ * ↑(x.ofLp 1)) ^ (n - 1) -/ ring
  --> t : ℝ
  --> ⊢ (fun t => hpol κ σ n (x + t • v)) t = (fun x_1 => (κ * (↑(x.ofLp 0) + σ * ↑(x.ofLp 1) + ↑x_1 * (↑(v.ofLp 0) + σ * ↑(v.ofLp 1))) ^ n).re) t
  · simp only [hpol]; congr 3; simp; /-> ⊢ ↑(x.ofLp 0) + ↑t * ↑(v.ofLp 0) + σ * (↑(x.ofLp 1) + ↑t * ↑(v.ofLp 1)) = ↑(x.ofLp 0) + σ * ↑(x.ofLp 1) + ↑t * (↑(v.ofLp 0) + σ * ↑(v.ofLp 1)) -/ ring

def gss (a b c : ℝ) (x : Space) : ℝ := exp (-a * (x 0 ^ 2 + x 1 ^ 2) + -b * (x 2 - c) ^ 2)

@[fun_prop] theorem gss_diff (a b c : ℝ) : Differentiable ℝ (gss a b c) := by unfold gss; /-> ⊢ Differentiable ℝ fun x => rexp (-a * (x.ofLp 0 ^ 2 + x.ofLp 1 ^ 2) + -b * (x.ofLp 2 - c) ^ 2) -/ fun_prop

theorem lap_hpol (κ σ : ℂ) (hσ : σ ^ 2 = -1) (n : ℕ) (a b c : ℝ) (x : Space) :
    lap (fun x => hpol κ σ n x * gss a b c x) x = hpol κ σ n x * gss a b c x *
      (4 * a ^ 2 * (x 0 ^ 2 + x 1 ^ 2) - 4 * a * (n + 1) + 4 * b ^ 2 * (x 2 - c) ^ 2 - 2 * b) := by
  have g (k : Fin 3) (x : Space) : pd (unit k) (gss a b c) x = (-2 * ![a, a, b] k) * (x k - ![0, 0, c] k) * gss a b c x := by
    unfold gss
    --> ⊢ pd (unit k) (fun x => rexp (-a * (x.ofLp 0 ^ 2 + x.ofLp 1 ^ 2) + -b * (x.ofLp 2 - c) ^ 2)) x = … * rexp (-a * (x.ofLp 0 ^ 2 + x.ofLp 1 ^ 2) + -b * (x.ofLp 2 - c) ^ 2)
    simp (disch := fun_prop) only [pd_exp, pd_add, pd_const_mul, pd_pow, pd_sub, pd_const, pd_coord]
    --> ⊢ … * (-a * ((↑2 * x.ofLp 0 ^ (2 - 1) * if 0 = k then 1 else 0) + ↑2 * x.ofLp 1 ^ (2 - 1) * if 1 = k then 1 else 0) + -b * (↑2 * (x.ofLp 2 - c) ^ (2 - 1) * ((if 2 = k then 1 else 0) - 0))) = …
    fin_cases k <;> simp <;> ring
  have d (k : Fin 3) (A C : ℝ) (g : ∀ x, pd (unit k) (gss a b c) x = A * (x k - C) * gss a b c x) (e : ℂ)
      (he : ((unit k 0 : ℝ) + σ * (unit k 1 : ℝ)) = e) :
      pd (unit k) (pd (unit k) fun x => hpol κ σ n x * gss a b c x) x = (hpol (κ * n * e * (n - 1 : ℕ) * e) σ (n - 1 - 1) x +
        2 * A * (x k - C) * hpol (κ * n * e) σ (n - 1) x + (A + (A * (x k - C)) ^ 2) * hpol κ σ n x) * gss a b c x := by
    have : (pd (unit k) fun x => hpol κ σ n x * gss a b c x) = fun x => hpol (κ * n * e) σ (n - 1) x * gss a b c x + hpol κ σ n x * (A * (x k - C) * gss a b c x) := by
      ext x; /-> ⊢ pd (unit k) (fun x => hpol κ σ n x * gss a b c x) x = … -/ rw [pd_mul (by fun_prop) (by fun_prop), g, hpol_pd, he]
    rw [this]
    --> ⊢ pd (unit k) (fun x => hpol (κ * ↑n * e) σ (n - 1) x * gss a b c x + hpol κ σ n x * (A * (x.ofLp k - C) * gss a b c x)) x = …
    simp (disch := fun_prop) only [pd_add, pd_mul, pd_sub, pd_const, pd_coord, g, hpol_pd, he, if_true]; /-> ⊢ … * gss a b c x + hpol (κ * ↑n * e) σ (n - 1) x * (A * (x.ofLp k - C) * gss a b c x) + (hpol (κ * ↑n * e) σ (n - 1) x * (A * (x.ofLp k - C) * gss a b c x) + hpol κ σ n x * ((0 * (x.ofLp k - C) + A * (1 - 0)) * gss a b c x + A * (x.ofLp k - C) * (A * (x.ofLp k - C) * gss a b c x))) = (hpol (κ * ↑n * e * ↑(n - 1) * e) σ (n - 1 - 1) x + … + …) * gss a b c x -/ ring
  rw [lap, Fin.sum_univ_three, d 0 _ _ (g 0) 1 (by simp [unit]), d 1 _ _ (g 1) σ (by simp [unit]), d 2 _ _ (g 2) 0 (by simp [unit])]
  have e0 (n) : hpol 0 σ n x = 0 := by simp [hpol]
  have e1 : hpol (κ * n * σ * (n - 1 : ℕ) * σ) σ (n - 1 - 1) x = -hpol (κ * n * 1 * (n - 1 : ℕ) * 1) σ (n - 1 - 1) x := by
    simp only [hpol, ← Complex.neg_re, ← neg_mul]; congr 2; /-> ⊢ κ * ↑n * σ * ↑(n - 1) * σ = -κ * ↑n * 1 * ↑(n - 1) * 1 -/ linear_combination κ * n * (n - 1 : ℕ) * hσ
  have e2 : x 0 * hpol (κ * n) σ (n - 1) x + x 1 * hpol (κ * n * σ) σ (n - 1) x = n * hpol κ σ n x := by
    simp only [hpol, ← Complex.re_ofReal_mul, ← Complex.add_re]; congr 1
    --> ⊢ ↑(x.ofLp 0) * (κ * ↑n * (↑(x.ofLp 0) + σ * ↑(x.ofLp 1)) ^ (n - 1)) + ↑(x.ofLp 1) * (κ * ↑n * σ * (↑(x.ofLp 0) + σ * ↑(x.ofLp 1)) ^ (n - 1)) = ↑↑n * (κ * (↑(x.ofLp 0) + σ * ↑(x.ofLp 1)) ^ n)
    cases n
    --> d : ∀ (k : Fin 3) (A C : ℝ), … → ∀ (e : ℂ), … → pd (unit k) (pd (unit k) fun x => hpol κ σ 0 x * gss a b c x) x = (hpol (κ * ↑0 * e * ↑(0 - 1) * e) σ (0 - 1 - 1) x + 2 * A * (x.ofLp k - C) * hpol (κ * ↑0 * e) σ (0 - 1) x + (A + (A * (x.ofLp k - C)) ^ 2) * hpol κ σ 0 x) * gss a b c x
    --> e1 : hpol (κ * ↑0 * σ * ↑(0 - 1) * σ) σ (0 - 1 - 1) x = -hpol (κ * ↑0 * 1 * ↑(0 - 1) * 1) σ (0 - 1 - 1) x
    --> ⊢ ↑(x.ofLp 0) * (κ * ↑0 * (↑(x.ofLp 0) + σ * ↑(x.ofLp 1)) ^ (0 - 1)) + ↑(x.ofLp 1) * (κ * ↑0 * σ * (↑(x.ofLp 0) + σ * ↑(x.ofLp 1)) ^ (0 - 1)) = ↑↑0 * (κ * (↑(x.ofLp 0) + σ * ↑(x.ofLp 1)) ^ 0)
    · simp
    --> d : ∀ (k : Fin 3) (A C : ℝ), … → ∀ (e : ℂ), … → pd (unit k) (pd (unit k) fun x => hpol κ σ (n✝ + 1) x * gss a b c x) x = (hpol (κ * ↑(n✝ + 1) * e * ↑(n✝ + 1 - 1) * e) σ (n✝ + 1 - 1 - 1) x + 2 * A * (x.ofLp k - C) * hpol (κ * ↑(n✝ + 1) * e) σ (n✝ + 1 - 1) x + (A + (A * (x.ofLp k - C)) ^ 2) * hpol κ σ (n✝ + 1) x) * gss a b c x
    --> e1 : hpol (κ * ↑(n✝ + 1) * σ * ↑(n✝ + 1 - 1) * σ) σ (n✝ + 1 - 1 - 1) x = -hpol (κ * ↑(n✝ + 1) * 1 * ↑(n✝ + 1 - 1) * 1) σ (n✝ + 1 - 1 - 1) x
    --> ⊢ ↑(x.ofLp 0) * (κ * ↑(n✝ + 1) * (↑(x.ofLp 0) + σ * ↑(x.ofLp 1)) ^ (n✝ + 1 - 1)) + ↑(x.ofLp 1) * (κ * ↑(n✝ + 1) * σ * (↑(x.ofLp 0) + σ * ↑(x.ofLp 1)) ^ (n✝ + 1 - 1)) = ↑↑(n✝ + 1) * (κ * (↑(x.ofLp 0) + σ * ↑(x.ofLp 1)) ^ (n✝ + 1))
    · simp; /-> ⊢ ↑(x.ofLp 0) * (κ * (↑n✝ + 1) * (↑(x.ofLp 0) + σ * ↑(x.ofLp 1)) ^ n✝) + ↑(x.ofLp 1) * (κ * (↑n✝ + 1) * σ * (↑(x.ofLp 0) + σ * ↑(x.ofLp 1)) ^ n✝) = (↑n✝ + 1) * … -/ ring
  rw [e1]; simp [e0]
  --> ⊢ (hpol (κ * ↑n * ↑(n - 1)) σ (n - 1 - 1) x + -(2 * (2 * a) * x.ofLp 0 * hpol (κ * ↑n) σ (n - 1) x) + (-(2 * a) + (2 * a * x.ofLp 0) ^ 2) * hpol κ σ n x) * gss a b c x + (-hpol (κ * ↑n * ↑(n - 1)) σ (n - 1 - 1) x + -(2 * (2 * a) * x.ofLp 1 * hpol (κ * ↑n * σ) σ (n - 1) x) + (-(2 * a) + (2 * a * x.ofLp 1) ^ 2) * hpol κ σ n x) * gss a b c x + (-(2 * b) + (2 * b * (x.ofLp 2 - c)) ^ 2) * hpol κ σ n x * gss a b c x = …
  linear_combination (-4 * a * gss a b c x) * e2
end
end

-- Module Ker
def Ker.Facts : Prop :=
  (∀ «u» : ℕ, «u» < (4 : ℕ) → (((0 : ℝ) ≤ (Numerics.«ke» «u»)) ∧ (((0 : ℕ) < (Numerics.«kn» «u»)) ∧ (((Numerics.«kt» «u» (0 : ℕ)) = (0 : ℝ)) ∧ (∀ «i» : ℕ, «i» < (Numerics.«kn» «u») → ((0 : ℝ) ≤ (Numerics.«kt» «u» «i»))))))) ∧
  (((0 : ℝ) < (Numerics.«ke» (1 : ℕ))) ∧ (((0 : ℝ) < (Numerics.«ke» (2 : ℕ))) ∧ ((∀ «i» : ℕ, «i» < ((Numerics.«gn» (1 : ℕ)) + (2 : ℕ)) → ((0 : ℝ) ≤ (Numerics.«kok» (1 : ℕ) «i» (1 : ℝ) (Numerics.«ke» (1 : ℕ))))) ∧ ((∀ «i» : ℕ, «i» < ((Numerics.«gn» (2 : ℕ)) + (2 : ℕ)) → ((0 : ℝ) ≤ (Numerics.«kok» (2 : ℕ) «i» (1 : ℝ) (Numerics.«ke» (2 : ℕ))))) ∧ (∀ «i» : ℕ, «i» < ((Numerics.«gn» (3 : ℕ)) + (2 : ℕ)) → ((0 : ℝ) ≤ (Numerics.«kok» (3 : ℕ) «i» (-(1 : ℝ)) (0 : ℝ)))))))) ∧
  (∀ «i» : ℕ, «i» < ((Numerics.«gn» (0 : ℕ)) + (2 : ℕ)) → ((Numerics.«kcell» (Numerics.«kg» (0 : ℕ) «i») (Numerics.«kg» (0 : ℕ) («i» + (1 : ℕ)))) = (1 : ℕ))) ∧
  True
section
section
open Numerics Finset Real QM
noncomputable def ks (u : ℕ) (x : ℝ) : ℝ := ∑ i ∈ range (kn u), kc u i * exp (-kt u i * x ^ 2)
structure KerOK : Prop where
  ke0 : ∀ u < 4, 0 ≤ ke u
  kt0 : ∀ u < 4, ∀ i < kn u, 0 ≤ kt u i
  up1 : ∀ x, 0 < x → 1 / x ≤ ks 1 x + ke 1 / x ^ 2
  up2 : ∀ x, 0 < x → 1 / x ≤ ks 2 x + ke 2 / x ^ 2
  lo : ∀ x, 0 < x → ks 3 x ≤ 1 / x
  R : ∀ x, 0 < x → 0 < ks 0 x ∧ 1 ≤ ks 0 x * (0.000001 + 1 / x - 0.16 * exp (-0.0058 * x ^ 2))

theorem ks_split {u : ℕ} (h : 0 < kn u) (h0 : kt u 0 = 0) (s x : ℝ) :
    s * ks u x = s * kc u 0 + ∑ i ∈ range (kn u - 1), s * kc u (i+1) * exp (-kt u (i+1) * x ^ 2) := by
  obtain ⟨n, hn⟩ : ∃ n, kn u = n + 1 := ⟨kn u - 1, by omega⟩
  simp [ks, hn, sum_range_succ', h0, mul_add, mul_sum, mul_assoc, add_comm]

theorem ks_min {u : ℕ} (h : ∀ i < kn u, 0 ≤ kt u i) (s r₀ : ℝ) :
    Minorant r₀ (if u = 0 then 2 else 4) (fun x => ∑ i ∈ range (kn u - 1), s * kc u (i+1) * exp (-kt u (i+1) * x ^ 2))
      fun r R k => kP u k s r R :=
  Minorant.sum fun j hj => minorant_gaussian _ (h _ (by omega))

theorem ks_le {u : ℕ} (hu : u ≠ 0) (h : 0 < kn u) (h0 : kt u 0 = 0) (h1 : ∀ i < kn u, 0 ≤ kt u i) {s y : ℝ}
    (hy : 0 < y ∨ y = 0 ∧ 0 ≤ -s) (hk : ∀ i < gn u + 2, 0 ≤ kok u i s y) {x : ℝ} (hx : 0 < x) :
    0 ≤ y / x ^ 2 + -s / x + s * ks u x := by
  have m := ks_min h1 s (kg u 0)
  --> m : Minorant (kg u 0) (if u = 0 then 2 else 4) (fun x => ∑ i ∈ range (kn u - 1), s * kc u (i + 1) * rexp (-kt u (i + 1) * x ^ 2)) fun r R k => kP u k s r R
  rw [if_neg hu] at m
  --> m : Minorant (kg u 0) 4 … fun r R k => kP u k s r R
  have := ((minorant_poles y (-s) hy).add m).le (g := kg u) (m := gn u + 2) (B := -(s * kc u 0))
    (fun i hi => by have := hk i hi; simp only [kok, kQ] at this; linarith) (by omega) (by simp [kg]) hx
    (by simp [kg, hx.le]) (by simp [kg])
  --> this : -(s * kc u 0) ≤ y / x ^ 2 + -s / x + ∑ i ∈ range (kn u - 1), s * kc u (i + 1) * rexp (-kt u (i + 1) * x ^ 2)
  rw [ks_split h h0]; /-> ⊢ 0 ≤ y / x ^ 2 + -s / x + (s * kc u 0 + ∑ i ∈ range (kn u - 1), s * kc u (i + 1) * rexp (-kt u (i + 1) * x ^ 2)) -/ linarith

theorem ks_cell {r R x : ℝ} (h : 0 < kn 0) (h0 : kt 0 0 = 0) (h1 : ∀ i < kn 0, 0 ≤ kt 0 i) (hc : kcell r R = 1)
    (hr : 0 ≤ r) (hx : 0 < x) (hl : r ≤ x) (hu : r < R → x ≤ R) :
    0 < ks 0 x ∧ 1 ≤ ks 0 x * (0.000001 + 1 / x - 0.16 * exp (-0.0058 * x ^ 2)) := by
  have m := ks_min h1 1 0 r R x le_rfl hr hx hl hu
  --> m : ∑ k ∈ range ((if 0 = 0 then 2 else 4) + 1), (fun r R k => kP 0 k 1 r R) r R k * (if r < R then (x ^ 2 - r ^ 2) / (R ^ 2 - r ^ 2) else 0) ^ k ≤ (fun x => ∑ i ∈ range (kn 0 - 1), 1 * kc 0 (i + 1) * rexp (-kt 0 (i + 1) * x ^ 2)) x
  have m2 : Minorant 0 2 (fun x => 0 / x ^ 2 + 1 / x + -0.16 * exp (-0.0058 * x ^ 2)) fun r R k => kW k r R := by
    convert (minorant_poles (r₀ := 0) (n := 2) 0 1 (by simp)).add (minorant_gaussian (-0.16) (a := 0.0058) (by norm_num)) using 4
    --> x✝ : ℕ
    --> ⊢ kW x✝ x✝² x✝¹ = qm_below_poles 0 1 2 x✝² x✝¹ x✝ + qm_below_gaussian (-0.16) 58e-4 2 x✝² x✝¹ x✝
    simp only [kW] <;> norm_num
  replace m2 := m2 r R x le_rfl hr hx hl hu
  --> m2 : ∑ k ∈ range (2 + 1), (fun r R k => kW k r R) r R k * (if r < R then (x ^ 2 - r ^ 2) / (R ^ 2 - r ^ 2) else 0) ^ k ≤ … x
  have ht : (if r < R then (x ^ 2 - r ^ 2) / (R ^ 2 - r ^ 2) else 0) ∈ Set.Icc (0:ℝ) 1 := by
    split_ifs with hh
    --> hh : r < R  ⊢ (x ^ 2 - r ^ 2) / (R ^ 2 - r ^ 2) ∈ Set.Icc 0 1
    · have := hu hh
      --> this : x ≤ R
      exact ⟨div_nonneg (by nlinarith) (by nlinarith), (div_le_one (by nlinarith)).2 (by nlinarith)⟩
    --> hh : ¬r < R  ⊢ 0 ∈ Set.Icc 0 1
    · simp
  generalize (if r < R then (x ^ 2 - r ^ 2) / (R ^ 2 - r ^ 2) else 0) = t at *
  --> t : ℝ;  m : ∑ k ∈ …, (fun r R k => kP 0 k 1 r R) r R k * t ^ k ≤ …
  --> m2 : ∑ k ∈ range (2 + 1), (fun r R k => kW k r R) r R k * t ^ k ≤ …;  ht : t ∈ Set.Icc 0 1
  obtain ⟨t0, t1⟩ := ht
  --> t0 : 0 ≤ t;  t1 : t ≤ 1
  have sp := ks_split h h0 1 x
  --> sp : 1 * ks 0 x = 1 * kc 0 0 + ∑ i ∈ range (kn 0 - 1), 1 * kc 0 (i + 1) * rexp (-kt 0 (i + 1) * x ^ 2)
  simp only [kcell, ite_eq_left_iff, zero_ne_one, imp_false, not_not] at hc
  --> hc : 0 < kc 0 0 + kP 0 0 1 r R ∧ 0 < kc 0 0 + kP 0 0 1 r R + kP 0 1 1 r R + min 0 (kP 0 2 1 r R) ∧ 1 ≤ (kc 0 0 + kP 0 0 1 r R) * (1e-6 + kW 0 r R) ∧ 1 ≤ (kc 0 0 + kP 0 0 1 r R + kP 0 1 1 r R + min 0 (kP 0 2 1 r R)) * (1e-6 + kW 0 r R + kW 1 r R + min 0 (kW 2 r R))
  simp only [if_true, sum_range_succ, sum_range_zero] at m m2
  --> m : 0 + kP 0 0 1 r R * t ^ 0 + kP 0 1 1 r R * t ^ 1 + kP 0 2 1 r R * t ^ 2 ≤ …
  --> m2 : 0 + kW 0 r R * t ^ 0 + kW 1 r R * t ^ 1 + kW 2 r R * t ^ 2 ≤ 0 / x ^ 2 + 1 / x + -0.16 * rexp (-58e-4 * x ^ 2)
  have q (c : ℝ) : min 0 c * t ≤ c * t ^ 2 := by
    nlinarith [mul_nonneg (sub_nonneg.2 (min_le_right 0 c)) (sq_nonneg t), mul_nonneg (sub_nonneg.2 (min_le_left 0 c)) (mul_nonneg t0 (sub_nonneg.2 t1))]
  have key {a A b B f g : ℝ} (h : 0 < a ∧ 0 < A ∧ 1 ≤ a * b ∧ 1 ≤ A * B) (hf : (1 - t) * a + t * A ≤ f) (hg : (1 - t) * b + t * B ≤ g) :
      0 < f ∧ 1 ≤ f * g := by
    obtain ⟨ha, hA, h1, h2⟩ := h
    --> h : 0 < kn 0;  ha : 0 < a;  hA : 0 < A;  h1 : 1 ≤ a * b;  h2 : 1 ≤ A * B
    have t2 := sub_nonneg.2 t1
    --> t2 : 0 ≤ 1 - t
    have f0 : 0 < f := by rcases le_total a A with h | h <;> nlinarith
    have l {a b : ℝ} (ha : 0 < a) (h : 1 ≤ a * b) : 0 ≤ f ^ 2 * b - 2 * f + a :=
      nonneg_of_mul_nonneg_right (by nlinarith [sq_nonneg (f - a), mul_nonneg (sq_nonneg f) (sub_nonneg.2 h)]) ha
    refine ⟨f0, le_of_mul_le_mul_left ?_ f0⟩
    --> ⊢ f * 1 ≤ f * (f * g)
    linarith [mul_nonneg t2 (l ha h1), mul_nonneg t0 (l hA h2), mul_le_mul_of_nonneg_left hg (sq_nonneg f)]
  refine key hc ?_ ?_
  --> ⊢ (1 - t) * (kc 0 0 + kP 0 0 1 r R) + t * (kc 0 0 + kP 0 0 1 r R + kP 0 1 1 r R + min 0 (kP 0 2 1 r R)) ≤ ks 0 x
  · linarith [q (kP 0 2 1 r R)]
  --> ⊢ (1 - t) * (1e-6 + kW 0 r R) + t * (1e-6 + kW 0 r R + kW 1 r R + min 0 (kW 2 r R)) ≤ 1e-6 + 1 / x - 0.16 * rexp (-58e-4 * x ^ 2)
  · have := q (kW 2 r R)
    --> this : min 0 (kW 2 r R) * t ≤ kW 2 r R * t ^ 2
    rw [zero_div] at m2
    --> m2 : 0 + kW 0 r R * t ^ 0 + kW 1 r R * t ^ 1 + kW 2 r R * t ^ 2 ≤ 0 + 1 / x + -0.16 * rexp (-58e-4 * x ^ 2)
    first | linarith | (norm_num at m2 ⊢; linarith)

theorem kerOK (h : Ker.Facts) : KerOK := by
  obtain ⟨a, b, c, -⟩ := h
  --> a : ∀ u < 4, 0 ≤ ke u ∧ 0 < kn u ∧ kt u 0 = 0 ∧ ∀ i < kn u, 0 ≤ kt u i
  --> b : 0 < ke 1 ∧ 0 < ke 2 ∧ (∀ i < gn 1 + 2, 0 ≤ kok 1 i 1 (ke 1)) ∧ (∀ i < gn 2 + 2, 0 ≤ kok 2 i 1 (ke 2)) ∧ ∀ i < gn 3 + 2, 0 ≤ kok 3 i (-1) 0
  --> c : ∀ i < gn 0 + 2, kcell (kg 0 i) (kg 0 (i + 1)) = 1
  have L {u} (hu : u ≠ 0) (h4 : u < 4) := @ks_le u hu (a u h4).2.1 (a u h4).2.2.1 (a u h4).2.2.2
  --> L : ∀ {u : ℕ}, u ≠ 0 → u < 4 → ∀ {s y : ℝ}, 0 < y ∨ y = 0 ∧ 0 ≤ -s → (∀ i < gn u + 2, 0 ≤ kok u i s y) → ∀ {x : ℝ}, 0 < x → 0 ≤ y / x ^ 2 + -s / x + s * ks u x
  obtain ⟨b1, b2, k1, k2, k3⟩ := b
  --> b1 : 0 < ke 1;  b2 : 0 < ke 2;  k1 : ∀ i < gn 1 + 2, 0 ≤ kok 1 i 1 (ke 1)
  --> k2 : ∀ i < gn 2 + 2, 0 ≤ kok 2 i 1 (ke 2);  k3 : ∀ i < gn 3 + 2, 0 ≤ kok 3 i (-1) 0
  refine ⟨fun u hu => (a u hu).1, fun u hu => (a u hu).2.2.2, fun x hx => ?_, fun x hx => ?_, fun x hx => ?_, fun x hx => ?_⟩
  --> x : ℝ;  hx : 0 < x  ⊢ 1 / x ≤ ks 1 x + ke 1 / x ^ 2
  · have := L (by simp) (by simp) (.inl b1) k1 hx; rw [neg_div] at this; /-> this : 0 ≤ ke 1 / x ^ 2 + -(1 / x) + 1 * ks 1 x -/ linarith
  --> x : ℝ;  hx : 0 < x  ⊢ 1 / x ≤ ks 2 x + ke 2 / x ^ 2
  · have := L (by simp) (by simp) (.inl b2) k2 hx; rw [neg_div] at this; /-> this : 0 ≤ ke 2 / x ^ 2 + -(1 / x) + 1 * ks 2 x -/ linarith
  --> x : ℝ;  hx : 0 < x  ⊢ ks 3 x ≤ 1 / x
  · have := L (by simp) (by simp) (by simp) k3 hx; simp only [neg_neg, zero_div] at this; /-> this : 0 ≤ 0 + 1 / x + -1 * ks 3 x -/ linarith
  --> x : ℝ;  hx : 0 < x  ⊢ 0 < ks 0 x ∧ 1 ≤ ks 0 x * (1e-6 + 1 / x - 0.16 * rexp (-58e-4 * x ^ 2))
  have g0 (i) : 0 ≤ kg 0 i := by unfold kg; /-> ⊢ 0 ≤ if i = 0 ∨ gn 0 + 1 < i then 0 else rexp (gq 0 * ↑i - 26) -/ split_ifs <;> positivity
  obtain ⟨-, a1, a2, a3⟩ := a 0 (by simp)
  --> a1 : 0 < kn 0;  a2 : kt 0 0 = 0;  a3 : ∀ i < kn 0, 0 ≤ kt 0 i
  by_contra H
  --> H : ¬(0 < ks 0 x ∧ 1 ≤ ks 0 x * (1e-6 + 1 / x - 0.16 * rexp (-58e-4 * x ^ 2)))  ⊢ False
  have st (i) (hi : i < gn 0 + 2) (hl : kg 0 i ≤ x) : kg 0 i < kg 0 (i+1) ∧ kg 0 (i+1) < x := by
    by_contra! K
    --> K : kg 0 i < kg 0 (i + 1) → x ≤ kg 0 (i + 1)  ⊢ False
    exact H (ks_cell a1 a2 a3 (c i hi) (g0 i) hx hl K)
  have al (i) (hi : i < gn 0 + 2) : kg 0 i ≤ x := by
    induction i with
    --> hi : 0 < gn 0 + 2  ⊢ kg 0 0 ≤ x
    | zero => simp [kg, hx.le]
    --> ih : i < gn 0 + 2 → kg 0 i ≤ x;  hi : i + 1 < gn 0 + 2  ⊢ kg 0 (i + 1) ≤ x
    | succ i ih => exact (st i (by omega) (ih (by omega))).2.le
  have := (st (gn 0 + 1) (by omega) (al _ (by omega))).1
  --> this : kg 0 (gn 0 + 1) < kg 0 (gn 0 + 1 + 1)
  rw [show kg 0 (gn 0 + 1 + 1) = 0 by simp [kg]] at this
  --> this : kg 0 (gn 0 + 1) < 0
  linarith [g0 (gn 0 + 1)]
end
end

-- Module Lin
section
noncomputable section
open Numerics Finset Real QM ComplexConjugate

section
variable {X α β 𝕜 : Type*} [MeasureSpace X] [RCLike 𝕜] {f g : X → 𝕜} {c d : 𝕜}
def HasInt (f : X → 𝕜) (c : 𝕜) : Prop := Integrable f ∧ ∫ x, f x = c
theorem HasInt.add (h : HasInt f c) (k : HasInt g d) : HasInt (fun x => f x + g x) (c + d) :=
  ⟨h.1.add k.1, by rw [integral_add h.1 k.1, h.2, k.2]⟩
theorem HasInt.mul (h : HasInt f c) (d : 𝕜) : HasInt (fun x => d * f x) (d * c) :=
  ⟨h.1.const_mul d, by rw [integral_const_mul, h.2]⟩
theorem HasInt.cg (h : HasInt f c) (e : ∀ x, g x = f x) (k : d = c) : HasInt g d := by rwa [funext e, k]
theorem HasInt.sum {s : Finset α} {f : α → X → 𝕜} {c : α → 𝕜} (h : ∀ i ∈ s, HasInt (f i) (c i)) :
    HasInt (fun x => ∑ i ∈ s, f i x) (∑ i ∈ s, c i) :=
  ⟨integrable_finsetSum _ fun i hi => (h i hi).1, by
    --> ⊢ ∫ (x : X), (fun x => ∑ i ∈ s, f i x) x = ∑ i ∈ s, c i
    rw [integral_finsetSum _ fun i hi => (h i hi).1]; /-> ⊢ ∑ i ∈ s, ∫ (a : X), f i a = ∑ i ∈ s, c i -/ exact sum_congr rfl fun i hi => (h i hi).2⟩
theorem HasInt.re {f : X → ℂ} {c : ℂ} (h : HasInt f c) : HasInt (fun x => (f x).re) c.re :=
  ⟨h.1.re, by rw [← h.2]; exact integral_re h.1⟩
theorem HasInt.im {f : X → ℂ} {c : ℂ} (h : HasInt f c) : HasInt (fun x => (f x).im) c.im :=
  ⟨h.1.im, by rw [← h.2]; exact integral_im h.1⟩

def sg (p : α) : α →₀ ℝ := Finsupp.single p 1
def lc {M : Type*} [AddCommMonoid M] [Module ℝ M] (F : α → M) : (α →₀ ℝ) →ₗ[ℝ] M := Finsupp.linearCombination ℝ F
@[simp] theorem lc_sg {M : Type*} [AddCommMonoid M] [Module ℝ M] (F : α → M) (p : α) : lc F (sg p) = F p := by simp [lc, sg]
def bil {M : Type*} [AddCommMonoid M] [Module ℝ M] (K : α → β → M) : (α →₀ ℝ) →ₗ[ℝ] (β →₀ ℝ) →ₗ[ℝ] M := lc fun p => lc (K p)
@[simp] theorem bil_sg {M : Type*} [AddCommMonoid M] [Module ℝ M] (K : α → β → M) (p q) : bil K (sg p) (sg q) = K p q := by simp [bil]

@[elab_as_elim] theorem lin_ind [Nonempty α] {P : (α →₀ ℝ) → Prop} (h : ∀ p, P (sg p)) (l : ∀ (c : ℝ) u v, P u → P v → P (c • u + v)) (u) : P u := by
  have z : P 0 := by simpa using l (-1) _ _ (h (Classical.arbitrary α)) (h (Classical.arbitrary α))
  induction u using Finsupp.induction with
  --> ⊢ P 0
  | zero => exact z
  --> a : α;  b : ℝ;  f : α →₀ ℝ;  a✝¹ : a ∉ f.support;  a✝ : b ≠ 0;  i : P f  ⊢ P ((fun₀ | a => b) + f)
  | single_add a b f _ _ i => simpa [sg] using l b _ _ (h a) i

@[elab_as_elim] theorem bi_ind [Nonempty α] [Nonempty β] {P : (α →₀ ℝ) → (β →₀ ℝ) → Prop} (h : ∀ p q, P (sg p) (sg q))
    (l : ∀ (c : ℝ) u v w, P u w → P v w → P (c • u + v) w) (r : ∀ (c : ℝ) u v w, P w u → P w v → P w (c • u + v)) (u v) : P u v :=
  lin_ind (P := fun u => P u v) (fun p => lin_ind (P := P (sg p)) (h p) (fun c u v => r c u v _) v) (fun c u w => l c u w v) u

theorem HasInt.bil [Nonempty α] [Nonempty β] {F : α → X → ℝ} {G : β → X → ℝ} {w : X → ℝ} {K : α → β → ℝ}
    (h : ∀ p q, HasInt (fun x => F p x * G q x * w x) (K p q)) (u v) : HasInt (fun x => lc F u x * lc G v x * w x) (_root_.bil K u v) := by
  induction u, v using bi_ind with
  --> p : α;  q : β
  --> ⊢ HasInt (fun x => (lc F) (sg p) x * (lc G) (sg q) x * w x) (((_root_.bil K) (sg p)) (sg q))
  | h p q => simpa using h p q
  --> h : ∀ (p : α) (q : β), HasInt (fun x => F p x * G q x * w✝ x) (K p q);  c : ℝ;  v : α →₀ ℝ
  --> w : β →₀ ℝ;  a : HasInt (fun x => (lc F) u x * (lc G) w x * w✝ x) (((_root_.bil K) u) w)
  --> b : HasInt (fun x => (lc F) v x * (lc G) w x * w✝ x) (((_root_.bil K) v) w)
  --> ⊢ HasInt (fun x => (lc F) (c • u + v) x * (lc G) w x * w✝ x) (((_root_.bil K) (c • u + v)) w)
  | l c u v w a b => exact ((a.mul c).add b).cg (fun x => by simp; ring) (by simp)
  --> h : ∀ (p : α) (q : β), HasInt (fun x => F p x * G q x * w✝ x) (K p q);  c : ℝ;  u : β →₀ ℝ
  --> w : α →₀ ℝ;  a : HasInt (fun x => (lc F) w x * (lc G) u x * w✝ x) (((_root_.bil K) w) u)
  --> b : HasInt (fun x => (lc F) w x * (lc G) v x * w✝ x) (((_root_.bil K) w) v)
  --> ⊢ HasInt (fun x => (lc F) w x * (lc G) (c • u + v) x * w✝ x) (((_root_.bil K) w) (c • u + v))
  | r c u v w a b => exact ((a.mul c).add b).cg (fun x => by simp; ring) (by simp)

theorem bil_symm [Nonempty α] {K : α → α → ℝ} (h : ∀ p q, K p q = K q p) (u v) : bil K u v = bil K v u := by
  induction u, v using bi_ind with
  --> p q : α  ⊢ ((bil K) (sg p)) (sg q) = ((bil K) (sg q)) (sg p)
  | h p q => simpa using h p q
  --> c : ℝ;  w : α →₀ ℝ;  a : ((bil K) u) w = ((bil K) w) u;  b : ((bil K) v) w = ((bil K) w) v
  --> ⊢ ((bil K) (c • u + v)) w = ((bil K) w) (c • u + v)
  | l c u v w a b => simp [a, b]
  --> c : ℝ;  w : α →₀ ℝ;  a : ((bil K) w) u = ((bil K) u) w;  b : ((bil K) w) v = ((bil K) v) w
  --> ⊢ ((bil K) w) (c • u + v) = ((bil K) (c • u + v)) w
  | r c u v w a b => simp [a, b]
end

@[ext] structure Pr where
  m : ℤ
  a : ℝ
  b : ℝ
  c : ℝ
  ha : 0 < a
  hb : 0 < b
instance : Nonempty Pr := ⟨⟨0, 1, 1, 0, one_pos, one_pos⟩⟩
abbrev V1 := Pr →₀ ℝ
abbrev V2 := Pr × Pr →₀ ℝ
def Pr.bar (p : Pr) : Pr := { p with m := -p.m }
def Pr.mir (p : Pr) : Pr := { p with c := -p.c }
def chi (p : Pr) (x : Space) : ℂ := gden p.m.toNat (-p.m).toNat p.a p.b p.c x
def har (p : Pr) (x : Space) : ℝ := (chi p x).re + (chi p x).im
def zpw (m : ℤ) (x : Space) : ℂ := cw x ^ m.toNat * conj (cw x) ^ (-m).toNat
def angl (m : ℤ) (x : Space) : ℝ := (zpw m x).re + (zpw m x).im
def rho2 (x : Space) : ℝ := x 0 ^ 2 + x 1 ^ 2
def onz (z : ℝ) : Space := !₂[0, 0, z]

theorem gden_eq (p q P b c x) : gden p q P b c x = cw x ^ p * conj (cw x) ^ q * (gss P b c x : ℝ) := by
  simp only [gden, trv, gss, exp_add, Complex.ofReal_mul, cw, Complex.normSq_mk, ← sq, mul_assoc]
theorem har_eq (p x) : har p x = angl p.m x * gss p.a p.b p.c x := by
  simp only [har, chi, gden_eq, angl, zpw, Complex.re_mul_ofReal, Complex.im_mul_ofReal]; /-> ⊢ (cw x ^ p.m.toNat * (starRingEnd ℂ) (cw x) ^ (-p.m).toNat).re * gss p.a p.b p.c x + (cw x ^ p.m.toNat * (starRingEnd ℂ) (cw x) ^ (-p.m).toNat).im * gss p.a p.b p.c x = ((cw x ^ p.m.toNat * (starRingEnd ℂ) (cw x) ^ (-p.m).toNat).re + (cw x ^ p.m.toNat * (starRingEnd ℂ) (cw x) ^ (-p.m).toNat).im) * gss p.a p.b p.c x -/ ring
theorem chi_bar (p : Pr) (x) : chi p.bar x = conj (chi p x) := by
  simp only [chi, gden_eq, Pr.bar, neg_neg, map_mul, map_pow, Complex.conj_conj, Complex.conj_ofReal]; /-> ⊢ cw x ^ (-p.m).toNat * (starRingEnd ℂ) (cw x) ^ p.m.toNat * ↑(gss p.a p.b p.c x) = (starRingEnd ℂ) (cw x) ^ p.m.toNat * cw x ^ (-p.m).toNat * ↑(gss p.a p.b p.c x) -/ ring
@[fun_prop] theorem chi_re (p) : Trial fun x => (chi p x).re := (dens_trial _ _ p.ha p.hb _).1
@[fun_prop] theorem chi_im (p) : Trial fun x => (chi p x).im := (dens_trial _ _ p.ha p.hb _).2
@[fun_prop] theorem har_trial (p) : Trial (har p) := by
  have (f g : Space → ℝ) (hf : Trial f) (hg : Trial g) : Trial fun x => f x + g x := by fun_prop
  exact this _ _ (chi_re p) (chi_im p)
theorem onz_sq (x : Space) (z) : ‖x - onz z‖ ^ 2 = rho2 x + (x 2 - z) ^ 2 := by simp [nsq3, onz, rho2]

theorem gden_mom (p q n : ℕ) {P b : ℝ} (hP : 0 < P) (hb : 0 < b) (c : ℝ) :
    HasInt (fun x => gden p q P b c x * ((x 2 - c) ^ n : ℝ)) (((if p = q then π * p.factorial / P ^ (p + 1) else 0) * (√(π / b) * zmom (1 / (2 * b)) n) : ℝ) : ℂ) := by
  constructor
  --> ⊢ Integrable (fun x => gden p q P b c x * ↑((x.ofLp 2 - c) ^ n)) volume
  · have k (f : Space → ℝ) (hf : Trial f) : Integrable fun x => f x * (x 2 - c) ^ n := by fun_prop
    refine Integrable.re_im_iff.1 ⟨?_, ?_⟩
    --> ⊢ Integrable (fun x => RCLike.re (gden p q P b c x * ↑((x.ofLp 2 - c) ^ n))) volume
    · simpa only [RCLike.re_to_complex, Complex.re_mul_ofReal] using k _ (dens_trial p q hP hb c).1
    --> ⊢ Integrable (fun x => RCLike.im (gden p q P b c x * ↑((x.ofLp 2 - c) ^ n))) volume
    · simpa only [RCLike.im_to_complex, Complex.im_mul_ofReal] using k _ (dens_trial p q hP hb c).2
  --> ⊢ ∫ (x : Space), … x = …
  · have := int_cyl (trv p q P) fun z => (z - c) ^ n * exp (-b * (z - c) ^ 2)
    --> this : ∫ (x : Space), trv p q P (cw x) * ↑((x.ofLp 2 - c) ^ n * rexp (-b * (x.ofLp 2 - c) ^ 2)) = (∫ (w : ℂ), trv p q P w) * ↑(∫ (z : ℝ), (z - c) ^ n * rexp (-b * (z - c) ^ 2))
    rw [trv_int p q hP, integral_sub_right_eq_self (fun z => z ^ n * exp (-b * z ^ 2)) c, ax_mom hb, ← Complex.ofReal_mul] at this
    --> this : … = ↑((if p = q then π * ↑p.factorial / P ^ (p + 1) else 0) * (√(π / b) * zmom (1 / (2 * b)) n))
    rw [← this]; congr 1; funext x; simp only [gden, Complex.ofReal_mul]; /-> x : Space  ⊢ trv p q P (cw x) * ↑(rexp (-b * (x.ofLp 2 - c) ^ 2)) * ↑((x.ofLp 2 - c) ^ n) = trv p q P (cw x) * (↑((x.ofLp 2 - c) ^ n) * ↑(rexp (-b * (x.ofLp 2 - c) ^ 2))) -/ ring

theorem angl_mom (m M : ℤ) {P b : ℝ} (hP : 0 < P) (hb : 0 < b) (c : ℝ) (i n : ℕ) :
    HasInt (fun x => angl m x * angl M x * (gss P b c x * rho2 x ^ i * (x 2 - c) ^ n))
      ((if m = M then π * (m.natAbs + i).factorial / P ^ (m.natAbs + i + 1) else 0) * (√(π / b) * zmom (1 / (2 * b)) n)) := by
  refine ((gden_mom ((-m).toNat + M.toNat + i) (m.toNat + (-M).toNat + i) n hP hb c).re.add
    (gden_mom (m.toNat + M.toNat + i) ((-m).toNat + (-M).toNat + i) n hP hb c).im).cg (fun x => ?_) ?_
  --> x : Space
  --> ⊢ … = (gden ((-m).toNat + M.toNat + i) (m.toNat + (-M).toNat + i) P b c x * ↑((x.ofLp 2 - c) ^ n)).re + (gden (m.toNat + M.toNat + i) ((-m).toNat + (-M).toNat + i) P b c x * ↑((x.ofLp 2 - c) ^ n)).im
  · have r : (rho2 x : ℂ) = cw x * conj (cw x) := by rw [Complex.mul_conj]; /-> ⊢ ↑(rho2 x) = ↑(Complex.normSq (cw x)) -/ simp [rho2, cw, sq]
    have k (z w : ℂ) (g : ℝ) : (z.re + z.im) * (w.re + w.im) * g = (conj z * w * g).re + (z * w * g).im := by simp; /-> ⊢ (z.re + z.im) * (w.re + w.im) * g = (z.re * w.re + z.im * w.im) * g + (z.re * w.im + z.im * w.re) * g -/ ring
    rw [angl, angl, k]
    --> ⊢ ((starRingEnd ℂ) (zpw m x) * zpw M x * ↑…).re + (zpw m x * zpw M x * ↑(gss P b c x * rho2 x ^ i * (x.ofLp 2 - c) ^ n)).im = …
    congr 2 <;> simp only [gden_eq, zpw, map_mul, map_pow, Complex.conj_conj, Complex.ofReal_mul, Complex.ofReal_pow, r] <;> ring
  --> ⊢ … * (√(π / b) * zmom (1 / (2 * b)) n) = (↑((if (-m).toNat + M.toNat + i = m.toNat + (-M).toNat + i then π * ↑((-m).toNat + M.toNat + i).factorial / P ^ ((-m).toNat + M.toNat + i + 1) else 0) * (√(π / b) * zmom (1 / (2 * b)) n))).re + (↑((if m.toNat + M.toNat + i = (-m).toNat + (-M).toNat + i then π * ↑(m.toNat + M.toNat + i).factorial / P ^ (m.toNat + M.toNat + i + 1) else 0) * (√(π / b) * zmom (1 / (2 * b)) n))).im
  · rw [Complex.ofReal_re, Complex.ofReal_im, add_zero]
    --> ⊢ … = … * (√(π / b) * zmom (1 / (2 * b)) n)
    by_cases h : m = M
    --> h : m = M
    · rw [if_pos h, if_pos (by omega), show (-m).toNat + M.toNat = m.natAbs by omega]
    --> h : ¬m = M
    · rw [if_neg h, if_neg (by omega)]

def pov (t z : ℝ) (p q : Pr) : ℝ := if p.m = q.m then ovl p.m.natAbs p.a p.b p.c q.a q.b q.c t z else 0
def por (t z : ℝ) (p q : Pr) : ℝ := if p.m = q.m then ovr p.m.natAbs p.a p.b p.c q.a q.b q.c t z else 0
def pk1 (p q : Pr) : ℝ := if p.m = q.m then kinl p.m.natAbs p.a p.b p.c q.a q.b q.c else 0
def pk2 (p q : Pr) : ℝ := if p.m = q.m then kin2 p.m.natAbs p.a p.b p.c q.a q.b q.c else 0

theorem har_poly (p q : Pr) {t : ℝ} (ht : 0 ≤ t) (z : ℝ) {P B ζ : ℝ} (eP : P = p.a + q.a + t) (eB : B = p.b + q.b + t)
    (eζ : ζ = (p.b * p.c + q.b * q.c + t * z) / B) (k0 k1 k2 k3 n0 n1 n2 n3 : ℝ) :
    HasInt (fun x => har p x * har q x * exp (-t * ‖x - onz z‖ ^ 2) * ((k0 + k1 * rho2 x + k2 * (x 2 - ζ) + k3 * (x 2 - ζ) ^ 2) * (n0 + n1 * rho2 x + n2 * (x 2 - ζ) + n3 * (x 2 - ζ) ^ 2)))
      (pov t z p q * (k0 * n0 + (k0 * n1 + k1 * n0 + k1 * n1 * (p.m.natAbs + 2) / P) * (p.m.natAbs + 1) / P
        + (k0 * n3 + k3 * n0 + k2 * n2 + (k1 * n3 + k3 * n1) * (p.m.natAbs + 1) / P + 3 * k3 * n3 / (2 * B)) / (2 * B))) := by
  have hP : 0 < P := by linarith [p.ha, q.ha]
  have hB : 0 < B := by linarith [p.hb, q.hb]
  have m := angl_mom p.m q.m hP hB ζ
  --> m : ∀ (i n : ℕ), HasInt (fun x => angl p.m x * angl q.m x * (gss P B ζ x * rho2 x ^ i * (x.ofLp 2 - ζ) ^ n)) ((if p.m = q.m then π * ↑(p.m.natAbs + i).factorial / P ^ (p.m.natAbs + i + 1) else 0) * (√(π / B) * zmom (1 / (2 * B)) n))
  refine (((((((((((m 0 0).mul (k0 * n0)).add ((m 1 0).mul (k0 * n1 + k1 * n0))).add ((m 2 0).mul (k1 * n1))).add ((m 0 1).mul (k0 * n2 + k2 * n0))).add
    ((m 0 2).mul (k0 * n3 + k3 * n0 + k2 * n2))).add ((m 0 3).mul (k2 * n3 + k3 * n2))).add ((m 0 4).mul (k3 * n3))).add ((m 1 1).mul (k1 * n2 + k2 * n1))).add
    ((m 1 2).mul (k1 * n3 + k3 * n1))).mul (exp (-((p.b * q.b * (p.c - q.c) ^ 2 + t * (p.b * (p.c - z) ^ 2 + q.b * (q.c - z) ^ 2)) / B)))).cg (fun x => ?_) ?_
  --> x : Space  ⊢ (long)
  · have : har p x * har q x * exp (-t * ‖x - onz z‖ ^ 2) = angl p.m x * angl q.m x * (exp (-((p.b * q.b * (p.c - q.c) ^ 2 + t * (p.b * (p.c - z) ^ 2 + q.b * (q.c - z) ^ 2)) / B)) * gss P B ζ x) := by
      rw [har_eq, har_eq, mul_mul_mul_comm, mul_assoc (_ * _)]
      --> ⊢ angl p.m x * angl q.m x * (gss p.a p.b p.c x * gss q.a q.b q.c x * rexp (-t * ‖x - onz z‖ ^ 2)) = …
      simp only [gss, ← exp_add, onz_sq, rho2, eζ, eP]
      --> ⊢ angl p.m x * angl q.m x * rexp (-p.a * (x.ofLp 0 ^ 2 + x.ofLp 1 ^ 2) + -p.b * (x.ofLp 2 - p.c) ^ 2 + (-q.a * (x.ofLp 0 ^ 2 + x.ofLp 1 ^ 2) + -q.b * (x.ofLp 2 - q.c) ^ 2) + -t * (x.ofLp 0 ^ 2 + x.ofLp 1 ^ 2 + (x.ofLp 2 - z) ^ 2)) = angl p.m x * angl q.m x * rexp (-… + (-(p.a + q.a + t) * (x.ofLp 0 ^ 2 + x.ofLp 1 ^ 2) + -B * (x.ofLp 2 - (p.b * p.c + q.b * q.c + t * z) / B) ^ 2))
      congr 2; field_simp; rw [eB]; /-> ⊢ (-(p.a * (x.ofLp 0 ^ 2 + x.ofLp 1 ^ 2)) + -(p.b * (x.ofLp 2 - p.c) ^ 2) + (-((x.ofLp 0 ^ 2 + x.ofLp 1 ^ 2) * q.a) + -(q.b * (x.ofLp 2 - q.c) ^ 2)) + -(t * …)) * (p.b + q.b + t) = -… + (-((x.ofLp 0 ^ 2 + x.ofLp 1 ^ 2) * (p.b + q.b + t) * (p.a + q.a + t)) + -(x.ofLp 2 * (p.b + q.b + t) - (p.b * p.c + q.b * q.c + t * z)) ^ 2) -/ ring
    rw [this]; generalize exp _ = K; generalize x 2 - ζ = y; /-> K y : ℝ  ⊢ (long) -/ ring
  · unfold pov; split_ifs
    --> h✝ : p.m = q.m  ⊢ (long)
    · simp only [ovl, axl, ← eP, ← eB, zmom, Nat.factorial_succ, add_zero]
      generalize exp _ = K; generalize √(π / B) = y; generalize p.m.natAbs = l
      --> K y : ℝ;  l : ℕ  ⊢ (long)
      push_cast; field_simp; ring
    --> h✝ : ¬p.m = q.m  ⊢ (long)
    · simp

theorem har_ov {t : ℝ} (ht : 0 ≤ t) (z : ℝ) (p q : Pr) : HasInt (fun x => har p x * har q x * exp (-t * ‖x - onz z‖ ^ 2)) (pov t z p q) :=
  (har_poly p q ht z rfl rfl rfl 1 0 0 0 1 0 0 0).cg (by simp) (by simp)

theorem har_or {t : ℝ} (ht : 0 ≤ t) (z : ℝ) (p q : Pr) : HasInt (fun x => har p x * har q x * (‖x - onz z‖ ^ 2 * exp (-t * ‖x - onz z‖ ^ 2))) (por t z p q) := by
  obtain ⟨ζ, e⟩ : ∃ ζ, ζ = (p.b * p.c + q.b * q.c + t * z) / (p.b + q.b + t) := ⟨_, rfl⟩
  refine (har_poly p q ht z rfl rfl e ((ζ - z) ^ 2) 1 (2 * (ζ - z)) 1 1 0 0 0).cg (fun x => by rw [onz_sq]; ring) ?_
  --> ⊢ por t z p q = pov t z p q * ((ζ - z) ^ 2 * 1 + ((ζ - z) ^ 2 * 0 + 1 * 1 + 1 * 0 * (↑p.m.natAbs + 2) / (p.a + q.a + t)) * (↑p.m.natAbs + 1) / (p.a + q.a + t) + ((ζ - z) ^ 2 * 0 + 1 * 1 + 2 * (ζ - z) * 0 + (1 * 0 + 1 * 0) * (↑p.m.natAbs + 1) / (p.a + q.a + t) + 3 * 1 * 0 / (2 * (p.b + q.b + t))) / (2 * (p.b + q.b + t)))
  have := p.ha; have := q.ha; have := p.hb; have := q.hb
  --> this✝² : 0 < p.a;  this✝¹ : 0 < q.a;  this✝ : 0 < p.b;  this : 0 < q.b
  unfold por pov; split_ifs
  --> h✝ : p.m = q.m
  --> ⊢ ovr p.m.natAbs p.a p.b p.c q.a q.b q.c t z = ovl p.m.natAbs p.a p.b p.c q.a q.b q.c t z * …
  · simp only [ovr, e]; generalize p.m.natAbs = l; congr 1; norm_num; field_simp; /-> l : ℕ  ⊢ (↑l + 1) * 2 * (p.b + q.b + t) ^ 2 + (p.a + q.a + t) * (p.b + q.b + t + 2 * (p.b * (p.c - z) + q.b * (q.c - z)) ^ 2) = 2 * ((p.a + q.a + t) * (p.b * p.c + q.b * q.c + t * z - z * (p.b + q.b + t)) ^ 2 + (↑l + 1) * (p.b + q.b + t) ^ 2) + (p.a + q.a + t) * (p.b + q.b + t) -/ ring
  --> h✝ : ¬p.m = q.m
  --> ⊢ 0 = 0 * ((ζ - z) ^ 2 * 1 + ((ζ - z) ^ 2 * 0 + 1 * 1 + 1 * 0 * (↑p.m.natAbs + 2) / (p.a + q.a + t)) * (↑p.m.natAbs + 1) / (p.a + q.a + t) + ((ζ - z) ^ 2 * 0 + 1 * 1 + 2 * (ζ - z) * 0 + (1 * 0 + 1 * 0) * (↑p.m.natAbs + 1) / (p.a + q.a + t) + 3 * 1 * 0 / (2 * (p.b + q.b + t))) / (2 * (p.b + q.b + t)))
  · simp

def thar (p : Pr) (x : Space) : ℝ := har p x * (2 * p.a * (p.m.natAbs + 1) + p.b - 2 * p.a ^ 2 * rho2 x - 2 * p.b ^ 2 * (x 2 - p.c) ^ 2)

theorem har_k1 (p q : Pr) : HasInt (fun x => thar p x * har q x * 1) (pk1 p q) := by
  obtain ⟨ζ, e⟩ : ∃ ζ, ζ = (p.b * p.c + q.b * q.c + 0 * 0) / (p.b + q.b + 0) := ⟨_, rfl⟩
  refine (har_poly p q le_rfl 0 rfl rfl e (2 * p.a * (p.m.natAbs + 1) + p.b - 2 * p.b ^ 2 * (ζ - p.c) ^ 2) (-2 * p.a ^ 2) (-4 * p.b ^ 2 * (ζ - p.c)) (-2 * p.b ^ 2) 1 0 0 0).cg
    (fun x => by simp only [thar, neg_zero, zero_mul, exp_zero]; ring) ?_
  have := p.ha; have := q.ha; have := p.hb; have := q.hb
  --> this✝² : 0 < p.a;  this✝¹ : 0 < q.a;  this✝ : 0 < p.b;  this : 0 < q.b  ⊢ (long)
  unfold pk1 pov; split_ifs
  --> h✝ : p.m = q.m  ⊢ (long)
  · simp only [kinl, e]; generalize p.m.natAbs = l; congr 1; norm_num; field_simp; /-> l : ℕ  ⊢ (↑l + 1) * 2 * p.a * q.a * (p.b + q.b) ^ 2 + (p.a + q.a) * p.b * q.b * (p.b + q.b - 2 * p.b * q.b * (p.c - q.c) ^ 2) = (p.a + q.a) * ((p.b + q.b) ^ 2 * ((↑l + 1) * 2 * p.a + p.b) - 2 * p.b ^ 2 * (p.b * p.c + q.b * q.c - (p.b + q.b) * p.c) ^ 2) + -((↑l + 1) * 2 * p.a ^ 2 * (p.b + q.b) ^ 2) + -((p.a + q.a) * p.b ^ 2 * (p.b + q.b)) -/ ring
  --> h✝ : ¬p.m = q.m  ⊢ (long)
  · simp

theorem har_k2 (p q : Pr) : HasInt (fun x => thar p x * thar q x * 1) (pk2 p q) := by
  obtain ⟨ζ, e⟩ : ∃ ζ, ζ = (p.b * p.c + q.b * q.c + 0 * 0) / (p.b + q.b + 0) := ⟨_, rfl⟩
  refine (har_poly p q le_rfl 0 rfl rfl e (2 * p.a * (p.m.natAbs + 1) + p.b - 2 * p.b ^ 2 * (ζ - p.c) ^ 2) (-2 * p.a ^ 2) (-4 * p.b ^ 2 * (ζ - p.c)) (-2 * p.b ^ 2)
    (2 * q.a * (q.m.natAbs + 1) + q.b - 2 * q.b ^ 2 * (ζ - q.c) ^ 2) (-2 * q.a ^ 2) (-4 * q.b ^ 2 * (ζ - q.c)) (-2 * q.b ^ 2)).cg
    (fun x => by simp only [thar, neg_zero, zero_mul, exp_zero]; ring) ?_
  have := p.ha; have := q.ha; have := p.hb; have := q.hb
  --> this✝² : 0 < p.a;  this✝¹ : 0 < q.a;  this✝ : 0 < p.b;  this : 0 < q.b  ⊢ (long)
  have e1 : ζ - p.c = -(q.b * (p.c - q.c)) / (p.b + q.b) := by rw [e, add_zero]; field_simp; /-> ⊢ p.b * p.c + q.b * q.c + 0 ^ 2 - p.c * (p.b + q.b) = -(q.b * (p.c - q.c)) -/ ring
  have e2 : ζ - q.c = p.b * (p.c - q.c) / (p.b + q.b) := by rw [e, add_zero]; field_simp; /-> ⊢ p.b * p.c + q.b * q.c + 0 ^ 2 - q.c * (p.b + q.b) = p.b * (p.c - q.c) -/ ring
  unfold pk2 pov; split_ifs with h
  --> h : p.m = q.m  ⊢ (long)
  · simp only [kin2, e1, e2, ← h]; generalize p.m.natAbs = l; congr 1; generalize p.c - q.c = d; norm_num; field_simp; /-> l : ℕ;  d : ℝ  ⊢ (long) -/ ring
  --> h : ¬p.m = q.m  ⊢ (long)
  · simp

theorem har_hpol (p : Pr) : ∃ σ : ℂ, σ ^ 2 = -1 ∧ har p = fun x => hpol (1 - Complex.I) σ p.m.natAbs x * gss p.a p.b p.c x := by
  have k (z : ℂ) : z.re + z.im = ((1 - Complex.I) * z).re := by simp
  rcases le_total 0 p.m with h | h
  --> h : 0 ≤ p.m
  · refine ⟨Complex.I, by simp, funext fun x => ?_⟩
    --> x : Space  ⊢ har p x = hpol (1 - Complex.I) Complex.I p.m.natAbs x * gss p.a p.b p.c x
    rw [har_eq, angl, k, hpol, zpw, show (-p.m).toNat = 0 by omega, show p.m.toNat = p.m.natAbs by omega, pow_zero, mul_one]
    --> ⊢ ((1 - Complex.I) * cw x ^ p.m.natAbs).re * gss p.a p.b p.c x = ((1 - Complex.I) * (↑(x.ofLp 0) + Complex.I * ↑(x.ofLp 1)) ^ p.m.natAbs).re * gss p.a p.b p.c x
    congr 4; /-> ⊢ cw x = ↑(x.ofLp 0) + Complex.I * ↑(x.ofLp 1) -/ simp [cw, Complex.ext_iff]
  --> h : p.m ≤ 0
  · refine ⟨-Complex.I, by simp, funext fun x => ?_⟩
    --> x : Space  ⊢ har p x = hpol (1 - Complex.I) (-Complex.I) p.m.natAbs x * gss p.a p.b p.c x
    rw [har_eq, angl, k, hpol, zpw, show p.m.toNat = 0 by omega, show (-p.m).toNat = p.m.natAbs by omega, pow_zero, one_mul]
    --> ⊢ ((1 - Complex.I) * (starRingEnd ℂ) (cw x) ^ p.m.natAbs).re * gss p.a p.b p.c x = ((1 - Complex.I) * (↑(x.ofLp 0) + -Complex.I * ↑(x.ofLp 1)) ^ p.m.natAbs).re * gss p.a p.b p.c x
    congr 4; /-> ⊢ (starRingEnd ℂ) (cw x) = ↑(x.ofLp 0) + -Complex.I * ↑(x.ofLp 1) -/ simp [cw, Complex.ext_iff]

@[fun_prop] theorem lhar_trial (u : V1) : Trial (lc har u) := by
  induction u using lin_ind with
  --> p : Pr  ⊢ Trial ((lc har) (sg p))
  | h p => simpa using har_trial p
  | l c u v a b =>
    --> c : ℝ;  u v : Pr →₀ ℝ;  a : Trial ((lc har) u);  b : Trial ((lc har) v)
    --> ⊢ Trial ((lc har) (c • u + v))
    have (f g : Space → ℝ) (hf : Trial f) (hg : Trial g) : Trial fun x => c * f x + g x := by fun_prop
    rw [map_add, map_smul]; /-> ⊢ Trial (c • (lc har) u + (lc har) v) -/ exact this _ _ a b

@[fun_prop] theorem thar_rapid (p) : Rapid (thar p) := by
  have := har_trial p; unfold thar rho2; /-> this : Trial (har p)  ⊢ Rapid fun x => har p x * (2 * p.a * (↑p.m.natAbs + 1) + p.b - 2 * p.a ^ 2 * (x.ofLp 0 ^ 2 + x.ofLp 1 ^ 2) - 2 * p.b ^ 2 * (x.ofLp 2 - p.c) ^ 2) -/ fun_prop

theorem har_green (u : V1) {g : Space → ℝ} (hg : Trial g) : HasInt (fun x => lc thar u x * g x) (form₁ 0 (lc har u) g) := by
  induction u using lin_ind with
  | h p =>
    --> p : Pr  ⊢ HasInt (fun x => (lc thar) (sg p) x * g x) (form₁ 0 ((lc har) (sg p)) g)
    obtain ⟨σ, hσ, e⟩ := har_hpol p
    --> σ : ℂ;  hσ : σ ^ 2 = -1;  e : har p = fun x => hpol (1 - Complex.I) σ p.m.natAbs x * gss p.a p.b p.c x
    have := thar_rapid p
    --> this : Rapid (thar p)
    simp only [lc_sg]
    --> ⊢ HasInt (fun x => thar p x * g x) (form₁ 0 (har p) g)
    refine ⟨by fun_prop, (green₁ [] (v := fun _ => 0) (by fun_prop) (har_trial p) hg (by fun_prop) (fun x _ => ?_) fun x _ => ?_).symm⟩
    --> x : Space;  x✝ : x ∉ []  ⊢ ContDiffAt ℝ 2 (har p) x
    · rw [e]; unfold gss; /-> ⊢ ContDiffAt ℝ 2 (fun x => hpol (1 - Complex.I) σ p.m.natAbs x * rexp (-p.a * (x.ofLp 0 ^ 2 + x.ofLp 1 ^ 2) + -p.b * (x.ofLp 2 - p.c) ^ 2)) x -/ exact ContDiff.contDiffAt (by fun_prop)
    --> x : Space;  x✝ : x ∉ []  ⊢ -lap (har p) x / 2 + 0 * har p x = thar p x
    · rw [thar, e, lap_hpol _ _ hσ, rho2]; ring
  | l c u v a b =>
    --> c : ℝ;  u v : Pr →₀ ℝ;  a : HasInt (fun x => (lc thar) u x * g x) (form₁ 0 ((lc har) u) g)
    --> b : HasInt (fun x => (lc thar) v x * g x) (form₁ 0 ((lc har) v) g)
    --> ⊢ HasInt (fun x => (lc thar) (c • u + v) x * g x) (form₁ 0 ((lc har) (c • u + v)) g)
    refine ((a.mul c).add b).cg (fun x => by simp; ring) ?_
    --> ⊢ form₁ 0 ((lc har) (c • u + v)) g = c * form₁ 0 ((lc har) u) g + form₁ 0 ((lc har) v) g
    have hu := lhar_trial u; have hv := lhar_trial v
    --> hu : Trial ((lc har) u);  hv : Trial ((lc har) v)
    rw [map_add, map_smul]
    --> ⊢ form₁ 0 (c • (lc har) u + (lc har) v) g = c * form₁ 0 ((lc har) u) g + form₁ 0 ((lc har) v) g
    generalize lc har u = f at hu; generalize lc har v = f' at hv
    --> f : Space → ℝ;  hu : Trial f;  f' : Space → ℝ;  hv : Trial f'
    --> ⊢ form₁ 0 (c • f + f') g = c * form₁ 0 f g + form₁ 0 f' g
    simp only [form₁, Pi.zero_apply, zero_mul, add_zero]
    --> ⊢ ∫ (x : Space), ∑ k, pd (unit k) (c • f + f') x * pd (unit k) g x / 2 = (c * ∫ (x : Space), ∑ k, pd (unit k) f x * pd (unit k) g x / 2) + ∫ (x : Space), ∑ k, pd (unit k) f' x * pd (unit k) g x / 2
    rw [← integral_const_mul, ← integral_add (by fun_prop) (by fun_prop)]
    --> ⊢ … = ∫ (a : Space), c * ∑ k, pd (unit k) f a * pd (unit k) g a / 2 + ∑ k, pd (unit k) f' a * pd (unit k) g a / 2
    refine integral_congr_ae ?_
    --> ⊢ (fun x => …) =ᵐ[volume] fun a => …
    filter_upwards [hu.ae_differentiableAt, hv.ae_differentiableAt] with x d1 d2
    --> x : Space;  d1 : DifferentiableAt ℝ f x;  d2 : DifferentiableAt ℝ f' x
    --> ⊢ … = c * ∑ k, pd (unit k) f x * pd (unit k) g x / 2 + ∑ k, pd (unit k) f' x * pd (unit k) g x / 2
    simp only [pd, fderiv_add (d1.const_smul c) d2, fderiv_const_smul d1, Fin.sum_univ_three]
    simp; ring

/-! two particles -/
theorem gden_two (p q r s : ℕ) {P Q b B t : ℝ} (hP : 0 < P) (hQ : 0 < Q) (hb : 0 < b) (hB : 0 < B) (ht : 0 ≤ t) (c C : ℝ) :
    HasInt (fun x : Space × Space => gden p q P b c x.1 * gden r s Q B C x.2 * (exp (-t * ‖x.1 - x.2‖ ^ 2) : ℝ))
      ((if p + r = q + s then π ^ 3 * (tpair (p - q + (q - p)) (p + q) (r + s) P Q t * zpair b c B C t) else 0 : ℝ) : ℂ) := by
  have i1 : Integrable (gden p q P b c) := by simpa using (gden_mom p q 0 hP hb c).1
  have i2 : Integrable (gden r s Q B C) := by simpa using (gden_mom r s 0 hQ hB C).1
  have i : Integrable fun x : Space × Space => gden p q P b c x.1 * gden r s Q B C x.2 * (exp (-t * ‖x.1 - x.2‖ ^ 2) : ℝ) :=
    (i1.mul_prod i2).mul_bdd (c := 1) (Continuous.aestronglyMeasurable (by fun_prop)) (.of_forall fun x => by
      --> x : Space × Space  ⊢ ‖↑(rexp (-t * ‖x.1 - x.2‖ ^ 2))‖ ≤ 1
      rw [Complex.norm_real, norm_of_nonneg (exp_nonneg _), exp_le_one_iff]; /-> ⊢ -t * ‖x.1 - x.2‖ ^ 2 ≤ 0 -/ nlinarith [sq_nonneg ‖x.1 - x.2‖])
  refine ⟨i, ?_⟩
  --> ⊢ ∫ (x : Space × Space), … x = …
  rw [← dens_two p q r s hP hQ hb hB ht c C]
  --> ⊢ … = ∫ (x : Space), gden p q P b c x * ∫ (y : Space), gden r s Q B C y * ↑(rexp (-t * ‖x - y‖ ^ 2))
  refine (integral_prod _ i).trans ?_
  --> ⊢ ∫ (x : Space) (y : Space), gden p q P b c (x, y).1 * gden r s Q B C (x, y).2 * ↑(rexp (-t * ‖(x, y).1 - (x, y).2‖ ^ 2)) = …
  simp only [mul_assoc, integral_const_mul]

theorem zpair_symm (b c B C t) : zpair b c B C t = zpair B C b c t := by unfold zpair; /-> ⊢ zzf (b * B + t * (b + B)) (t * -(b * B * (c - C) ^ 2)) = zzf (B * b + t * (B + b)) (t * -(B * b * (C - c) ^ 2)) -/ congr 1 <;> ring
theorem dK_symm (b c B C) : dK b c B C = dK B C b c := by unfold dK; /-> ⊢ rexp (-(b * B * (c - C) ^ 2 / (b + B))) = rexp (-(B * b * (C - c) ^ 2 / (B + b))) -/ congr 3 <;> ring
theorem dC_symm (b c B C) : dC b c B C = dC B C b c := by unfold dC; congr 1 <;> ring

theorem ttf_symm (m i j : ℕ) {P Q t : ℝ} (hP : 0 < P) (hQ : 0 < Q) (ht : 0 ≤ t) :
    ttf m i j (P * Q + t * (P + Q)) Q t = ttf m j i (Q * P + t * (Q + P)) P t := by
  have a := (gden_two (m + i) i j (m + j) hP hQ one_pos one_pos ht 0 0).2
  --> a : ∫ (x : Space × Space), (fun x => gden (m + i) i P 1 0 x.1 * gden j (m + j) Q 1 0 x.2 * ↑(rexp (-t * ‖x.1 - x.2‖ ^ 2))) x = ↑(if m + i + j = i + (m + j) then π ^ 3 * (tpair (m + i - i + (i - (m + i))) (m + i + i) (j + (m + j)) P Q t * zpair 1 0 1 0 t) else 0)
  have b := (gden_two j (m + j) (m + i) i hQ hP one_pos one_pos ht 0 0).2
  --> b : ∫ (x : Space × Space), (fun x => gden j (m + j) Q 1 0 x.1 * gden (m + i) i P 1 0 x.2 * ↑(rexp (-t * ‖x.1 - x.2‖ ^ 2))) x = ↑(if j + (m + i) = m + j + i then π ^ 3 * (tpair (j - (m + j) + (m + j - j)) (j + (m + j)) (m + i + i) Q P t * zpair 1 0 1 0 t) else 0)
  rw [if_pos (by omega)] at a b
  --> a : … = ↑(π ^ 3 * …);  b : … = ↑(π ^ 3 * …)
  have e := a.symm.trans (Eq.trans (by
    --> ⊢ ∫ (x : Space × Space), (fun x => gden (m + i) i P 1 0 x.1 * gden j (m + j) Q 1 0 x.2 * ↑(rexp (-t * ‖x.1 - x.2‖ ^ 2))) x = ∫ (x : Space × Space), (fun x => gden j (m + j) Q 1 0 x.1 * gden (m + i) i P 1 0 x.2 * ↑(rexp (-t * ‖x.1 - x.2‖ ^ 2))) x
    refine (integral_prod_swap _).symm.trans (integral_congr_ae (.of_forall fun x => ?_))
    --> x : Space × Space
    --> ⊢ (fun z => gden (m + i) i P 1 0 z.swap.1 * gden j (m + j) Q 1 0 z.swap.2 * ↑(rexp (-t * ‖z.swap.1 - z.swap.2‖ ^ 2))) x = …
    simp only [Prod.swap, norm_sub_rev x.2]; ring) b)
  --> e : ↑(π ^ 3 * (tpair (m + i - i + (i - (m + i))) (m + i + i) (j + (m + j)) P Q t * zpair 1 0 1 0 t)) = ↑(π ^ 3 * (tpair (j - (m + j) + (m + j - j)) (j + (m + j)) (m + i + i) Q P t * zpair 1 0 1 0 t))
  have z : 0 < zpair 1 0 1 0 t := by unfold zpair zzf; /-> ⊢ 0 < rexp (t * -(1 * 1 * (0 - 0) ^ 2) / (1 * 1 + t * (1 + 1))) / √(1 * 1 + t * (1 + 1)) -/ positivity
  have := mul_right_cancel₀ z.ne' (mul_left_cancel₀ (by positivity) (Complex.ofReal_injective e))
  --> this : tpair (m + i - i + (i - (m + i))) (m + i + i) (j + (m + j)) P Q t = tpair (j - (m + j) + (m + j - j)) (j + (m + j)) (m + i + i) Q P t
  unfold tpair at this
  --> this : ttf (m + i - i + (i - (m + i))) ((m + i + i - (m + i - i + (i - (m + i)))) / 2) ((j + (m + j) - (m + i - i + (i - (m + i)))) / 2) (P * Q + t * (P + Q)) Q t = ttf (j - (m + j) + (m + j - j)) ((j + (m + j) - (j - (m + j) + (m + j - j))) / 2) ((m + i + i - (j - (m + j) + (m + j - j))) / 2) (Q * P + t * (Q + P)) P t
  convert this using 2 <;> omega

def pg2 (t : ℝ) (p q r s : Pr) : ℝ := if p.m + q.m = r.m + s.m then
  π ^ 3 * (tpair (p.m - r.m).natAbs (p.m.natAbs + r.m.natAbs) (q.m.natAbs + s.m.natAbs) (p.a + r.a) (q.a + s.a) t *
    (dK p.b p.c r.b r.c * dK q.b q.c s.b s.c * zpair (p.b + r.b) (dC p.b p.c r.b r.c) (q.b + s.b) (dC q.b q.c s.b s.c) t)) else 0
def pR (u : ℕ) (p q : Pr × Pr) : ℝ := ∑ i ∈ range (kn u), kc u i * pg2 (kt u i) p.1 p.2 q.1 q.2
def chi2 (p : Pr × Pr) (x : Space × Space) : ℂ := chi p.1 x.1 * chi p.2 x.2

theorem chi_mul (p q : Pr) (x) : conj (chi p x) * chi q x = dK p.b p.c q.b q.c *
    gden ((-p.m).toNat + q.m.toNat) (p.m.toNat + (-q.m).toNat) (p.a + q.a) (p.b + q.b) (dC p.b p.c q.b q.c) x := by
  rw [← chi_bar]; simp only [chi, gden, Pr.bar, neg_neg]
  --> ⊢ trv (-p.m).toNat p.m.toNat p.a (cw x) * ↑(rexp (-p.b * (x.ofLp 2 - p.c) ^ 2)) * (trv q.m.toNat (-q.m).toNat q.a (cw x) * ↑(rexp (-q.b * (x.ofLp 2 - q.c) ^ 2))) = ↑(dK p.b p.c q.b q.c) * (trv ((-p.m).toNat + q.m.toNat) (p.m.toNat + (-q.m).toNat) (p.a + q.a) (cw x) * ↑(rexp (-(p.b + q.b) * (x.ofLp 2 - dC p.b p.c q.b q.c) ^ 2)))
  rw [mul_mul_mul_comm, trv_mul, ← Complex.ofReal_mul, gauss_mul (add_pos p.hb q.hb), Complex.ofReal_mul]; /-> ⊢ … * (↑(dK p.b p.c q.b q.c) * …) = ↑(dK p.b p.c q.b q.c) * (trv ((-p.m).toNat + q.m.toNat) (p.m.toNat + (-q.m).toNat) (p.a + q.a) (cw x) * ↑(rexp (-(p.b + q.b) * (x.ofLp 2 - dC p.b p.c q.b q.c) ^ 2))) -/ ring

theorem chi2_int (K : KerOK) {u : ℕ} (hu : u < 4) (p q : Pr × Pr) :
    HasInt (fun x => conj (chi2 p x) * chi2 q x * (ks u ‖x.1 - x.2‖ : ℝ)) (pR u p q : ℂ) := by
  obtain ⟨p, r⟩ := p; obtain ⟨q, s⟩ := q
  --> p r q s : Pr
  --> ⊢ HasInt (fun x => (starRingEnd ℂ) (chi2 (p, r) x) * chi2 (q, s) x * ↑(ks u ‖x.1 - x.2‖)) ↑(pR u (p, r) (q, s))
  simp only [ks, pR, Complex.ofReal_sum, mul_sum]
  --> ⊢ HasInt (fun x => ∑ i ∈ range (kn u), … * ↑(kc u i * rexp (-kt u i * ‖x.1 - x.2‖ ^ 2))) (∑ i ∈ range (kn u), ↑(kc u i * pg2 (kt u i) p r q s))
  refine HasInt.sum fun i hi => ?_
  --> i : ℕ;  hi : i ∈ range (kn u)  ⊢ HasInt (fun x => …) ↑(kc u i * pg2 (kt u i) p r q s)
  refine ((gden_two ((-p.m).toNat + q.m.toNat) (p.m.toNat + (-q.m).toNat) ((-r.m).toNat + s.m.toNat) (r.m.toNat + (-s.m).toNat)
    (add_pos p.ha q.ha) (add_pos r.ha s.ha) (add_pos p.hb q.hb) (add_pos r.hb s.hb) (K.kt0 u hu i (mem_range.1 hi)) (dC p.b p.c q.b q.c) (dC r.b r.c s.b s.c)).mul
    (kc u i * dK p.b p.c q.b q.c * dK r.b r.c s.b s.c : ℂ)).cg (fun x => ?_) ?_
  --> x : Space × Space
  --> ⊢ … = ↑(kc u i) * ↑(dK p.b p.c q.b q.c) * ↑(dK r.b r.c s.b s.c) * (gden ((-p.m).toNat + q.m.toNat) (p.m.toNat + (-q.m).toNat) (p.a + q.a) (p.b + q.b) (dC p.b p.c q.b q.c) x.1 * gden ((-r.m).toNat + s.m.toNat) (r.m.toNat + (-s.m).toNat) (r.a + s.a) (r.b + s.b) (dC r.b r.c s.b s.c) x.2 * ↑(rexp (-kt u i * ‖x.1 - x.2‖ ^ 2)))
  · simp only [chi2, map_mul, Complex.ofReal_mul]; rw [mul_mul_mul_comm (conj _), chi_mul, chi_mul]; ring
  · unfold pg2; by_cases h : p.m + r.m = q.m + s.m
    --> h : p.m + r.m = q.m + s.m  ⊢ (long)
    · rw [if_pos h, if_pos (by omega), show (-p.m).toNat + q.m.toNat + (p.m.toNat + (-q.m).toNat) = p.m.natAbs + q.m.natAbs by omega,
        show (-r.m).toNat + s.m.toNat + (r.m.toNat + (-s.m).toNat) = r.m.natAbs + s.m.natAbs by omega,
        show (-p.m).toNat + q.m.toNat - (p.m.toNat + (-q.m).toNat) + (p.m.toNat + (-q.m).toNat - ((-p.m).toNat + q.m.toNat)) = (p.m - q.m).natAbs by omega]
      push_cast; ring
    --> h : ¬p.m + r.m = q.m + s.m  ⊢ (long)
    · rw [if_neg h, if_neg (by omega)]; /-> ⊢ ↑(kc u i * 0) = ↑(kc u i) * ↑(dK p.b p.c q.b q.c) * ↑(dK r.b r.c s.b s.c) * ↑0 -/ simp

def SS : V1 →ₗ[ℝ] V1 →ₗ[ℝ] ℝ := bil (pov 0 0)
def RR (u : ℕ) : V2 →ₗ[ℝ] V2 →ₗ[ℝ] ℝ := bil (pR u)
def tens : V1 →ₗ[ℝ] V1 →ₗ[ℝ] V2 := bil fun p q => sg (p, q)

theorem SS_int (u v : V1) : HasInt (fun x => lc har u x * lc har v x) (SS u v) :=
  (HasInt.bil (har_ov le_rfl 0) u v).cg (by simp) rfl
theorem SS_symm (u v) : SS u v = SS v u := by rw [← (SS_int u v).2, ← (SS_int v u).2]; /-> ⊢ ∫ (x : Space), (fun x => (lc har) u x * (lc har) v x) x = ∫ (x : Space), (fun x => (lc har) v x * (lc har) u x) x -/ simp only [mul_comm]
theorem SS_nonneg (u) : 0 ≤ SS u u := by rw [← (SS_int u u).2]; /-> ⊢ 0 ≤ ∫ (x : Space), (fun x => (lc har) u x * (lc har) u x) x -/ exact integral_nonneg fun x => mul_self_nonneg _

theorem RR_symm (u v w) : RR u v w = RR u w v := by
  refine bil_symm (fun p q => sum_congr rfl fun i _ => ?_) v w
  --> p q : Pr × Pr;  i : ℕ;  x✝ : i ∈ range (kn u)
  --> ⊢ kc u i * pg2 (kt u i) p.1 p.2 q.1 q.2 = kc u i * pg2 (kt u i) q.1 q.2 p.1 p.2
  simp only [pg2, eq_comm (a := p.1.m + p.2.m), dK_symm p.1.b, dK_symm p.2.b, dC_symm p.1.b, dC_symm p.2.b, add_comm p.1.m.natAbs, add_comm p.2.m.natAbs,
    add_comm p.1.a, add_comm p.2.a, add_comm p.1.b, add_comm p.2.b, show (p.1.m - q.1.m).natAbs = (q.1.m - p.1.m).natAbs by omega]

theorem RR_int (K : KerOK) {u : ℕ} (hu : u < 4) (v w : V2) :
    HasInt (fun x => conj (lc chi2 v x) * lc chi2 w x * (ks u ‖x.1 - x.2‖ : ℝ)) (RR u v w : ℂ) := by
  induction v, w using bi_ind with
  --> p q : Pr × Pr
  --> ⊢ HasInt (fun x => (starRingEnd ℂ) ((lc chi2) (sg p) x) * (lc chi2) (sg q) x * ↑(ks u ‖x.1 - x.2‖)) ↑(((RR u) (sg p)) (sg q))
  | h p q => simpa [RR] using chi2_int K hu p q
  --> hu : u✝ < 4;  c : ℝ;  u v w : Pr × Pr →₀ ℝ
  --> a : HasInt (fun x => (starRingEnd ℂ) ((lc chi2) u x) * (lc chi2) w x * ↑(ks u✝ ‖x.1 - x.2‖)) ↑(((RR u✝) u) w)
  --> b : HasInt (fun x => (starRingEnd ℂ) ((lc chi2) v x) * (lc chi2) w x * ↑(ks u✝ ‖x.1 - x.2‖)) ↑(((RR u✝) v) w)
  --> ⊢ HasInt (fun x => (starRingEnd ℂ) ((lc chi2) (c • u + v) x) * (lc chi2) w x * ↑(ks u✝ ‖x.1 - x.2‖)) ↑(((RR u✝) (c • u + v)) w)
  | l c u v w a b => exact ((a.mul c).add b).cg (fun x => by simp; ring) (by simp)
  --> hu : u✝ < 4;  c : ℝ;  u v w : Pr × Pr →₀ ℝ
  --> a : HasInt (fun x => (starRingEnd ℂ) ((lc chi2) w x) * (lc chi2) u x * ↑(ks u✝ ‖x.1 - x.2‖)) ↑(((RR u✝) w) u)
  --> b : HasInt (fun x => (starRingEnd ℂ) ((lc chi2) w x) * (lc chi2) v x * ↑(ks u✝ ‖x.1 - x.2‖)) ↑(((RR u✝) w) v)
  --> ⊢ HasInt (fun x => (starRingEnd ℂ) ((lc chi2) w x) * (lc chi2) (c • u + v) x * ↑(ks u✝ ‖x.1 - x.2‖)) ↑(((RR u✝) w) (c • u + v))
  | r c u v w a b => exact ((a.mul c).add b).cg (fun x => by simp; ring) (by simp)

theorem chi2_tens (u v : V1) (x) : lc chi2 (tens u v) x = lc chi u x.1 * lc chi v x.2 := by
  induction u, v using bi_ind with
  --> p q : Pr  ⊢ (lc chi2) ((tens (sg p)) (sg q)) x = (lc chi) (sg p) x.1 * (lc chi) (sg q) x.2
  | h p q => simp [tens, chi2]
  --> c : ℝ;  u v w : Pr →₀ ℝ;  a : (lc chi2) ((tens u) w) x = (lc chi) u x.1 * (lc chi) w x.2
  --> b : (lc chi2) ((tens v) w) x = (lc chi) v x.1 * (lc chi) w x.2
  --> ⊢ (lc chi2) ((tens (c • u + v)) w) x = (lc chi) (c • u + v) x.1 * (lc chi) w x.2
  | l c u v w a b => simp [a, b]; /-> ⊢ ↑c * ((lc chi) u x.1 * (lc chi) w x.2) + (lc chi) v x.1 * (lc chi) w x.2 = (↑c * (lc chi) u x.1 + (lc chi) v x.1) * (lc chi) w x.2 -/ ring
  --> c : ℝ;  u v w : Pr →₀ ℝ;  a : (lc chi2) ((tens w) u) x = (lc chi) w x.1 * (lc chi) u x.2
  --> b : (lc chi2) ((tens w) v) x = (lc chi) w x.1 * (lc chi) v x.2
  --> ⊢ (lc chi2) ((tens w) (c • u + v)) x = (lc chi) w x.1 * (lc chi) (c • u + v) x.2
  | r c u v w a b => simp [a, b]; /-> ⊢ ↑c * ((lc chi) w x.1 * (lc chi) u x.2) + (lc chi) w x.1 * (lc chi) v x.2 = (lc chi) w x.1 * (↑c * (lc chi) u x.2 + (lc chi) v x.2) -/ ring

theorem lhar_eq (u : V1) (x) : lc har u x = (lc chi u x).re + (lc chi u x).im := by
  induction u using lin_ind with
  --> p : Pr  ⊢ (lc har) (sg p) x = ((lc chi) (sg p) x).re + ((lc chi) (sg p) x).im
  | h p => simp [har]
  --> c : ℝ;  u v : Pr →₀ ℝ;  a : (lc har) u x = ((lc chi) u x).re + ((lc chi) u x).im
  --> b : (lc har) v x = ((lc chi) v x).re + ((lc chi) v x).im
  --> ⊢ (lc har) (c • u + v) x = ((lc chi) (c • u + v) x).re + ((lc chi) (c • u + v) x).im
  | l c u v a b => simp [a, b]; /-> ⊢ c * (((lc chi) u x).re + ((lc chi) u x).im) + (((lc chi) v x).re + ((lc chi) v x).im) = c * ((lc chi) u x).re + ((lc chi) v x).re + (c * ((lc chi) u x).im + ((lc chi) v x).im) -/ ring
def bar1 : V1 →ₗ[ℝ] V1 := lc fun p => sg p.bar
theorem chi_bar1 (u : V1) (x) : lc chi (bar1 u) x = conj (lc chi u x) := by
  induction u using lin_ind with
  --> p : Pr  ⊢ (lc chi) (bar1 (sg p)) x = (starRingEnd ℂ) ((lc chi) (sg p) x)
  | h p => simp [bar1, chi_bar]
  --> c : ℝ;  u v : Pr →₀ ℝ;  a : (lc chi) (bar1 u) x = (starRingEnd ℂ) ((lc chi) u x)
  --> b : (lc chi) (bar1 v) x = (starRingEnd ℂ) ((lc chi) v x)
  --> ⊢ (lc chi) (bar1 (c • u + v)) x = (starRingEnd ℂ) ((lc chi) (c • u + v) x)
  | l c u v a b => simp [a, b]
theorem SS_bar (u v : V1) : SS (bar1 u) (bar1 v) = SS u v := by
  induction u, v using bi_ind with
  --> p q : Pr  ⊢ (SS (bar1 (sg p))) (bar1 (sg q)) = (SS (sg p)) (sg q)
  | h p q => simp [bar1, SS, pov, Pr.bar]
  --> c : ℝ;  u v w : Pr →₀ ℝ;  a : (SS (bar1 u)) (bar1 w) = (SS u) w
  --> b : (SS (bar1 v)) (bar1 w) = (SS v) w  ⊢ (SS (bar1 (c • u + v))) (bar1 w) = (SS (c • u + v)) w
  | l c u v w a b => simp [a, b]
  --> c : ℝ;  u v w : Pr →₀ ℝ;  a : (SS (bar1 w)) (bar1 u) = (SS w) u
  --> b : (SS (bar1 w)) (bar1 v) = (SS w) v  ⊢ (SS (bar1 w)) (bar1 (c • u + v)) = (SS w) (c • u + v)
  | r c u v w a b => simp [a, b]
end
end

-- Module Orb
def Orb.Facts : Prop :=
  (∀ «h» : ℕ, «h» < (15 : ℕ) → (((Numerics.«npr» «h») ≤ (50 : ℕ)) ∧ (((Numerics.«nor» «h») ≤ (72 : ℕ)) ∧ (∀ «k» : ℕ, «k» < (Numerics.«nor» «h») → ((0 : ℝ) < (Numerics.«onr» «h» «k»)))))) ∧
  True
section
noncomputable section
open Numerics Finset Real QM ComplexConjugate

theorem pa_pos (i) : 0 < pa i := by unfold pa; positivity
theorem pb_pos (i) : 0 < pb i := by unfold pb; /-> ⊢ 0 < rexp (dlb (i / 2)) -/ positivity
def prm (m i : ℕ) : Pr := ⟨(m : ℤ) - 9, pa i, pb i, pc i, pa_pos i, pb_pos i⟩
theorem lm_eq (m : ℕ) : ((m : ℤ) - 9).natAbs = lm m := by unfold lm dst; /-> ⊢ (↑m - 9).natAbs = m - 9 + (9 - m) -/ omega
theorem lm_lt {m : ℕ} (h : m < 19) : lm m < 10 := by unfold lm dst; /-> ⊢ m - 9 + (9 - m) < 10 -/ omega
theorem lm_bar {m : ℕ} (h : m < 19) : lm (18 - m) = lm m := by unfold lm dst; /-> ⊢ 18 - m - 9 + (9 - (18 - m)) = m - 9 + (9 - m) -/ omega
/-- The combination of the first `n` primitives of shell `h`. -/
def comb (m h n : ℕ) (c : ℕ → ℝ) : V1 := ∑ i ∈ range n, c i • sg (prm m (1024 * h + i))
def orb (u m k : ℕ) : V1 := comb m (10 * u + lm m) (2 * npr (10 * u + lm m)) (oc (10 * u + lm m) k)

theorem comb_bar {m} (hm : m < 19) (h n c) : bar1 (comb m h n c) = comb (18 - m) h n c := by
  simp only [comb, map_sum, map_smul, bar1, lc_sg]
  --> ⊢ ∑ x ∈ range n, c x • sg (prm m (1024 * h + x)).bar = ∑ i ∈ range n, c i • sg (prm (18 - m) (1024 * h + i))
  refine sum_congr rfl fun i _ => ?_
  --> i : ℕ;  x✝ : i ∈ range n
  --> ⊢ c i • sg (prm m (1024 * h + i)).bar = c i • sg (prm (18 - m) (1024 * h + i))
  congr 2; ext <;> simp only [prm, Pr.bar]; /-> ⊢ -(↑m - 9) = ↑(18 - m) - 9 -/ omega
theorem orb_bar {m} (hm : m < 19) (u k) : bar1 (orb u m k) = orb u (18 - m) k := by simp only [orb, comb_bar hm, lm_bar hm]

theorem bil_comb (K : Pr → Pr → ℝ) (m M h n N c d) : bil K (comb m h n c) (comb M h N d) =
    ∑ i ∈ range n, c i * ∑ j ∈ range N, d j * K (prm m (1024 * h + i)) (prm M (1024 * h + j)) := by
  rw [comb, map_sum, LinearMap.sum_apply]; simp only [comb, map_smul, LinearMap.smul_apply]; /-> ⊢ ∑ d_1 ∈ range n, c d_1 • ((bil K) (sg (prm m (1024 * h + d_1)))) (∑ i ∈ range N, d i • sg (prm M (1024 * h + i))) = … -/ simp only [map_sum, map_smul, bil_sg, smul_eq_mul]

theorem SS_comb (m M h n N c d) : SS (comb m h n c) (comb M h N d) =
    if m = M then ∑ i ∈ range n, c i * ∑ j ∈ range N, d j * pS (lm m) (1024 * h + i) (1024 * h + j) else 0 := by
  rw [SS, bil_comb]; simp only [pov, prm, lm_eq, sub_left_inj, Nat.cast_inj, pS]; /-> ⊢ (∑ x ∈ range n, c x * ∑ x_1 ∈ range N, d x_1 * if m = M then ovl (lm m) (pa (1024 * h + x)) (pb (1024 * h + x)) (pc (1024 * h + x)) (pa (1024 * h + x_1)) (pb (1024 * h + x_1)) (pc (1024 * h + x_1)) 0 0 else 0) = if m = M then ∑ i ∈ range n, c i * ∑ j ∈ range N, d j * ovl (lm m) (pa (1024 * h + i)) (pb (1024 * h + i)) (pc (1024 * h + i)) (pa (1024 * h + j)) (pb (1024 * h + j)) (pc (1024 * h + j)) 0 0 else 0 -/ split_ifs <;> simp

theorem sgn_eq (i) : sgn i = (-1) ^ i := by
  unfold sgn; rw [neg_one_pow_eq_pow_mod_two]; rcases Nat.mod_two_eq_zero_or_one i with h | h <;> simp [h]
theorem sgn_add (i j) : sgn (i + j) = sgn i * sgn j := by simp only [sgn_eq, pow_add]
theorem sgn_sq (i) : sgn i * sgn i = 1 := by unfold sgn; split_ifs <;> norm_num
theorem sgn_congr {i j} (h : i % 2 = j % 2) : sgn i = sgn j := by unfold sgn; rw [h]
theorem flp_half (i) : flp i / 2 = i / 2 := by unfold flp; omega
theorem flp_lt (i n) : flp i < 2 * n ↔ i < 2 * n := by unfold flp; omega
theorem flp_flp (i) : flp (flp i) = i := by unfold flp; omega
theorem flp_add (h i) : flp (1024 * h + i) = 1024 * h + flp i := by unfold flp; /-> ⊢ 1024 * h + i + 1 - 2 * ((1024 * h + i) % 2) = 1024 * h + (i + 1 - 2 * (i % 2)) -/ omega
theorem sgn_flp (i) : sgn (flp i) = -sgn i := by
  rw [sgn_congr (j := i + 1) (by unfold flp; omega), sgn_add]; simp [sgn_eq]
theorem pa_flp (i) : pa (flp i) = pa i := by simp only [pa, flp_half]
theorem pb_flp (i) : pb (flp i) = pb i := by simp only [pb, flp_half]
theorem pc_flp (i) : pc (flp i) = -pc i := by simp only [pc, flp_half, sgn_flp, neg_mul]
theorem shl_flp (i) : shl (flp i) = shl i := by unfold shl flp; /-> ⊢ (i + 1 - 2 * (i % 2)) / 1024 % 10 = i / 1024 % 10 -/ omega
theorem sum_flp {M : Type*} [AddCommMonoid M] (n) (f : ℕ → M) : ∑ i ∈ range (2 * n), f (flp i) = ∑ i ∈ range (2 * n), f i :=
  sum_nbij' flp flp (by simp [flp_lt]) (by simp [flp_lt]) (by simp [flp_flp]) (by simp [flp_flp]) (by simp)

theorem ogs_flp (h k i) : ogs k h (flp i) = sgn (rpar (1024 * h + k)) * ogs k h i := by
  induction k using Nat.strong_induction_on with
  | _ k ih =>
  --> ih : ∀ m < k, ogs m h (flp i) = sgn (rpar (1024 * h + m)) * ogs m h i
  rw [ogs.eq_1 k h (flp i), ogs.eq_1 k h i]; simp only [flp_lt]; split_ifs
  --> h✝ : k < nor h ∧ i < 2 * npr h  ⊢ (long)
  · rw [mul_sub, mul_sum]; congr 1
    --> ⊢ oraw h k (flp i) = sgn (rpar (1024 * h + k)) * oraw h k i
    · simp only [oraw, flp_half, ← mul_assoc]; congr 1
      --> ⊢ sgn (rpar (1024 * h + k) * flp i) = sgn (rpar (1024 * h + k)) * sgn (rpar (1024 * h + k) * i)
      rw [sgn_eq, sgn_eq, sgn_eq, pow_mul', pow_mul', ← sgn_eq, sgn_flp, sgn_eq, neg_pow]
    · refine sum_congr rfl fun j hj => ?_
      --> j : ℕ;  hj : j ∈ range k
      --> ⊢ (if rpar (1024 * h + j) % 2 = rpar (1024 * h + k) % 2 then ((∑ x ∈ range (2 * npr h), ogs j h x * osr h k x) / ∑ x ∈ range (2 * npr h), ogs j h x * osr h j x) * ogs j h (flp i) else 0) = sgn (rpar (1024 * h + k)) * if rpar (1024 * h + j) % 2 = rpar (1024 * h + k) % 2 then ((∑ x ∈ range (2 * npr h), ogs j h x * osr h k x) / ∑ x ∈ range (2 * npr h), ogs j h x * osr h j x) * ogs j h i else 0
      split_ifs with e
      --> e : rpar (1024 * h + j) % 2 = rpar (1024 * h + k) % 2
      --> ⊢ … = sgn (rpar (1024 * h + k)) * (… * ogs j h i)
      · rw [ih j (mem_range.1 hj), sgn_congr e]; /-> ⊢ … * (sgn (rpar (1024 * h + k)) * ogs j h i) = … -/ ring
      --> e : ¬rpar (1024 * h + j) % 2 = rpar (1024 * h + k) % 2  ⊢ 0 = sgn (rpar (1024 * h + k)) * 0
      · simp
  --> h✝ : ¬(k < nor h ∧ i < 2 * npr h)  ⊢ 0 = sgn (rpar (1024 * h + k)) * 0
  · simp

theorem oc_flp (h k i) : oc h k (flp i) = sgn (rpar (1024 * h + k)) * oc h k i := by
  simp only [oc, flp_lt, ogs_flp]; /-> ⊢ (if k < nor h ∧ i < 2 * npr h then sgn (rpar (1024 * h + k)) * ogs k h i / √(onr h k) else 0) = sgn (rpar (1024 * h + k)) * if k < nor h ∧ i < 2 * npr h then ogs k h i / √(onr h k) else 0 -/ split_ifs <;> ring

def mir1 : V1 →ₗ[ℝ] V1 := lc fun p => sg p.mir
theorem prm_flp (m i) : prm m (flp i) = (prm m i).mir := by ext <;> simp only [prm, Pr.mir, pa_flp, pb_flp, pc_flp]
theorem comb_mir (m h n) {c : ℕ → ℝ} {s : ℝ} (e : ∀ i, c (flp i) = s * c i) : mir1 (comb m h (2 * n) c) = s • comb m h (2 * n) c := by
  simp only [comb, map_sum, map_smul, mir1, lc_sg, smul_sum]
  --> ⊢ ∑ x ∈ range (2 * n), c x • sg (prm m (1024 * h + x)).mir = ∑ x ∈ range (2 * n), s • c x • sg (prm m (1024 * h + x))
  rw [← sum_flp]; /-> ⊢ ∑ i ∈ range (2 * n), c (flp i) • sg (prm m (1024 * h + flp i)).mir = … -/ simp only [← prm_flp, flp_add, flp_flp, e, mul_smul]
theorem orb_mir (u m k) : mir1 (orb u m k) = sgn (rpar (1024 * (10 * u + lm m) + k)) • orb u m k := comb_mir _ _ _ (oc_flp _ _)
theorem SS_mir (u v : V1) : SS (mir1 u) (mir1 v) = SS u v := by
  induction u, v using bi_ind with
  --> p q : Pr  ⊢ (SS (mir1 (sg p))) (mir1 (sg q)) = (SS (sg p)) (sg q)
  | h p q => simp only [mir1, SS, lc_sg, bil_sg, pov, Pr.mir, ovl, axl, zero_mul, show (-p.c - -q.c) ^ 2 = (p.c - q.c) ^ 2 by ring]
  --> c : ℝ;  u v w : Pr →₀ ℝ;  a : (SS (mir1 u)) (mir1 w) = (SS u) w
  --> b : (SS (mir1 v)) (mir1 w) = (SS v) w  ⊢ (SS (mir1 (c • u + v))) (mir1 w) = (SS (c • u + v)) w
  | l c u v w a b => simp [a, b]
  --> c : ℝ;  u v w : Pr →₀ ℝ;  a : (SS (mir1 w)) (mir1 u) = (SS w) u
  --> b : (SS (mir1 w)) (mir1 v) = (SS w) v  ⊢ (SS (mir1 w)) (mir1 (c • u + v)) = (SS w) (c • u + v)
  | r c u v w a b => simp [a, b]

theorem gram_schmidt (n : ℕ) (g r : ℕ → V1) (P : ℕ → ℕ → Prop) [∀ j k, Decidable (P j k)]
    (e : ∀ k < n, g k = r k - ∑ j ∈ range k, (if P j k then SS (g j) (r k) / SS (g j) (r j) else 0) • g j)
    (o : ∀ j k, ¬ P j k → SS (g j) (g k) = 0) (p : ∀ k < n, 0 < SS (g k) (r k)) :
    ∀ k < n, (∀ j < k, SS (g j) (g k) = 0) ∧ SS (g k) (g k) = SS (g k) (r k) := by
  intro k
  --> k : ℕ  ⊢ k < n → (∀ j < k, (SS (g j)) (g k) = 0) ∧ (SS (g k)) (g k) = (SS (g k)) (r k)
  induction k using Nat.strong_induction_on with
  | _ k ih =>
  --> ih : ∀ m < k, m < n → (∀ j < m, (SS (g j)) (g m) = 0) ∧ (SS (g m)) (g m) = (SS (g m)) (r m)
  intro hk
  --> hk : k < n
  have a : ∀ j < k, SS (g j) (g k) = 0 := fun j hj => by
    --> j : ℕ;  hj : j < k  ⊢ (SS (g j)) (g k) = 0
    by_cases c : P j k
    --> c : P j k
    · rw [e k hk, map_sub, map_sum, sum_eq_single_of_mem j (mem_range.2 hj)]
      --> ⊢ (SS (g j)) (r k) - (SS (g j)) ((if P j k then (SS (g j)) (r k) / (SS (g j)) (r j) else 0) • g j) = 0
      · have := p j (by omega)
        --> this : 0 < (SS (g j)) (r j)
        rw [if_pos c, map_smul, (ih j hj (by omega)).2, smul_eq_mul]; field_simp; /-> ⊢ (SS (g j)) (r k) * (1 - 1) = 0 -/ ring
      --> ⊢ ∀ b ∈ range k, b ≠ j → (SS (g j)) ((if P b k then (SS (g b)) (r k) / (SS (g b)) (r b) else 0) • g b) = 0
      · intro i hi ne
        --> i : ℕ;  hi : i ∈ range k;  ne : i ≠ j
        --> ⊢ (SS (g j)) ((if P i k then (SS (g i)) (r k) / (SS (g i)) (r i) else 0) • g i) = 0
        replace hi := mem_range.1 hi
        --> hi : i < k
        rcases ne.lt_or_gt with l | l
        --> l : i < j
        · rw [map_smul, SS_symm (g j), (ih j hj (by omega)).1 i l, smul_zero]
        --> l : j < i
        · rw [map_smul, (ih i hi (by omega)).1 j l, smul_zero]
    --> c : ¬P j k
    · exact o j k c
  refine ⟨a, ?_⟩
  --> ⊢ (SS (g k)) (g k) = (SS (g k)) (r k)
  nth_rw 2 [e k hk]
  --> ⊢ (SS (g k)) (r k - ∑ j ∈ range k, (if P j k then (SS (g j)) (r k) / (SS (g j)) (r j) else 0) • g j) = (SS (g k)) (r k)
  rw [map_sub, map_sum, sum_eq_zero, sub_zero]
  --> ⊢ ∀ x ∈ range k, (SS (g k)) ((if P x k then (SS (g x)) (r k) / (SS (g x)) (r x) else 0) • g x) = 0
  intro j hj; /-> j : ℕ;  hj : j ∈ range k  ⊢ (SS (g k)) ((if P j k then (SS (g j)) (r k) / (SS (g j)) (r j) else 0) • g j) = 0 -/ rw [map_smul, SS_symm (g k), a j (mem_range.1 hj), smul_zero]

theorem orb_on (F : Orb.Facts) {u m M k K : ℕ} (hm : m < 19) (hu : 10 * u + lm m < 15) (hk : k < nor (10 * u + lm m)) (hK : K < nor (10 * u + lm M)) :
    SS (orb u m k) (orb u M K) = if m = M ∧ k = K then 1 else 0 := by
  by_cases e : m = M
  swap
  --> e : ¬m = M
  · have : ∀ i j, SS (sg (prm m i)) (sg (prm M j)) = 0 := by simp [SS, pov, prm, e]
    simp [orb, comb, this, e]
  --> e : m = M
  subst e; simp only [orb, true_and]
  --> hK : K < nor (10 * u + lm m)
  --> ⊢ (SS (comb m (10 * u + lm m) (2 * npr (10 * u + lm m)) (oc (10 * u + lm m) k))) (comb m (10 * u + lm m) (2 * npr (10 * u + lm m)) (oc (10 * u + lm m) K)) = if k = K then 1 else 0
  have hl : (10 * u + lm m) % 10 = lm m := by have := lm_lt hm; /-> this : lm m < 10 -/ omega
  generalize 10 * u + lm m = h at *
  --> h : ℕ;  hu : h < 15;  hk : k < nor h;  hK : K < nor h;  hl : h % 10 = lm m
  --> ⊢ (SS (comb m h (2 * npr h) (oc h k))) (comb m h (2 * npr h) (oc h K)) = if k = K then 1 else 0
  have pos := (F.1 h hu).2.2
  --> pos : ∀ k < nor h, 0 < onr h k
  set g := fun k => comb m h (2 * npr h) (ogs k h) with hg
  set r := fun k => comb m h (2 * npr h) (oraw h k) with hr
  have sr (j k) : SS (g j) (r k) = ∑ x ∈ range (2 * npr h), ogs j h x * osr h k x := by simp only [hg, hr, SS_comb, if_true, osr, hl]
  have nr (k) : SS (g k) (r k) = onr h k := by rw [sr, onr]
  have G := gram_schmidt (nor h) g r (fun j k => rpar (1024 * h + j) % 2 = rpar (1024 * h + k) % 2) (fun k hk => by
    --> hk✝ : k✝ < nor h
    --> ⊢ g k = r k - ∑ j ∈ range k, (if rpar (1024 * h + j) % 2 = rpar (1024 * h + k) % 2 then (SS (g j)) (r k) / (SS (g j)) (r j) else 0) • g j
    simp only [sr]; simp only [hg, hr, comb, smul_sum]
    --> ⊢ ∑ i ∈ range (2 * npr h), ogs k h i • sg (prm m (1024 * h + i)) = ∑ i ∈ range (2 * npr h), oraw h k i • sg (prm m (1024 * h + i)) - ∑ x ∈ range k, ∑ x_1 ∈ range (2 * npr h), (if rpar (1024 * h + x) % 2 = rpar (1024 * h + k) % 2 then (∑ x_2 ∈ range (2 * npr h), ogs x h x_2 * osr h k x_2) / ∑ x_2 ∈ range (2 * npr h), ogs x h x_2 * osr h x x_2 else 0) • ogs x h x_1 • sg (prm m (1024 * h + x_1))
    rw [sum_comm, ← sum_sub_distrib]
    --> ⊢ … = ∑ x ∈ range (2 * npr h), (oraw h k x • sg (prm m (1024 * h + x)) - ∑ x_1 ∈ range k, (if rpar (1024 * h + x_1) % 2 = rpar (1024 * h + k) % 2 then (∑ x ∈ range (2 * npr h), ogs x_1 h x * osr h k x) / ∑ x ∈ range (2 * npr h), ogs x_1 h x * osr h x_1 x else 0) • ogs x_1 h x • sg (prm m (1024 * h + x)))
    refine sum_congr rfl fun i hi => ?_
    --> i : ℕ;  hi : i ∈ range (2 * npr h)
    --> ⊢ … = oraw h k i • sg (prm m (1024 * h + i)) - ∑ x ∈ range k, (if rpar (1024 * h + x) % 2 = rpar (1024 * h + k) % 2 then (∑ x_1 ∈ range (2 * npr h), ogs x h x_1 * osr h k x_1) / ∑ x_1 ∈ range (2 * npr h), ogs x h x_1 * osr h x x_1 else 0) • ogs x h i • sg (prm m (1024 * h + i))
    rw [ogs.eq_1 k h i, if_pos ⟨hk, mem_range.1 hi⟩, sub_smul, sum_smul]
    --> ⊢ … - ∑ i_1 ∈ range k, (if rpar (1024 * h + i_1) % 2 = rpar (1024 * h + k) % 2 then ((∑ x ∈ range (2 * npr h), ogs i_1 h x * osr h k x) / ∑ x ∈ range (2 * npr h), ogs i_1 h x * osr h i_1 x) * ogs i_1 h i else 0) • sg (prm m (1024 * h + i)) = oraw h k i • sg (prm m (1024 * h + i)) - …
    simp only [smul_smul, ite_mul, zero_mul]) (fun j k ne => by
    --> hk : k✝ < nor h;  j : ℕ;  ne : ¬rpar (1024 * h + j) % 2 = rpar (1024 * h + k) % 2
    --> ⊢ (SS (g j)) (g k) = 0
    have := SS_mir (g j) (g k)
    --> this : (SS (mir1 (g j))) (mir1 (g k)) = (SS (g j)) (g k)
    rw [comb_mir m h _ (ogs_flp h j), comb_mir m h _ (ogs_flp h k)] at this
    --> this : (SS (sgn (rpar (1024 * h + j)) • comb m h (2 * npr h) (ogs j h))) (sgn (rpar (1024 * h + k)) • comb m h (2 * npr h) (ogs k h)) = (SS (g j)) (g k)
    have s : sgn (rpar (1024 * h + k)) * sgn (rpar (1024 * h + j)) = -1 := by rw [← sgn_add, sgn, if_neg (by omega)]
    simp only [map_smul, LinearMap.smul_apply, smul_eq_mul, ← mul_assoc, s] at this
    --> this : -1 * (SS (comb m h (2 * npr h) (ogs j h))) (comb m h (2 * npr h) (ogs k h)) = (SS (g j)) (g k)
    simp only [hg] at this ⊢; linarith) (fun k hk => by rw [nr]; /-> hk✝ : k✝ < nor h  ⊢ 0 < onr h k -/ exact pos k hk)
  --> G : ∀ k < nor h, (∀ j < k, (SS (g j)) (g k) = 0) ∧ (SS (g k)) (g k) = (SS (g k)) (r k)
  have o {k} (hk : k < nor h) : comb m h (2 * npr h) (oc h k) = (√(onr h k))⁻¹ • g k := by
    simp only [hg, comb, smul_sum, smul_smul]
    --> ⊢ ∑ i ∈ range (2 * npr h), oc h k i • sg (prm m (1024 * h + i)) = ∑ x ∈ range (2 * npr h), ((√(onr h k))⁻¹ * ogs k h x) • sg (prm m (1024 * h + x))
    exact sum_congr rfl fun i hi => by rw [oc, if_pos ⟨hk, mem_range.1 hi⟩, div_eq_inv_mul]
  simp only [o hk, o hK, map_smul, LinearMap.smul_apply, smul_eq_mul]
  --> ⊢ (√(onr h K))⁻¹ * ((√(onr h k))⁻¹ * (SS (g k)) (g K)) = if k = K then 1 else 0
  rcases lt_trichotomy k K with l | rfl | l
  --> l : k < K
  · simp [(G K hK).1 k l, l.ne]
  --> hK : k < nor h  ⊢ (√(onr h k))⁻¹ * ((√(onr h k))⁻¹ * (SS (g k)) (g k)) = if k = k then 1 else 0
  · rw [(G k hk).2, nr, if_pos rfl, ← mul_assoc, ← mul_inv, mul_self_sqrt (pos k hk).le, inv_mul_cancel₀ (pos k hk).ne']
  --> l : K < k
  · simp [SS_symm (g k), (G k hk).1 K l, l.ne']
end
end

-- Module Srt
section
theorem scomm {α β M : Type*} [AddCommMonoid M] (s : Finset α) (t : Finset β) (f : α → β → M) : ∑ a ∈ s, ∑ b ∈ t, f a b = ∑ b ∈ t, ∑ a ∈ s, f a b := Finset.sum_comm
open Lean Meta in
/-- Sorts nested sums by the first occurrence of their indices. -/
simproc_decl sortSum (Finset.sum _ _) := fun e => do
  let_expr Finset.sum _ _ _ s f := e | return .continue
  let .lam n1 t1 b i1 := f | return .continue
  let_expr Finset.sum _ _ _ t g := b | return .continue
  let .lam n2 t2 body i2 := g | return .continue
  if t.hasLooseBVars then return .continue
  let x := mkFVar ⟨`x⟩
  let y := mkFVar ⟨`y⟩
  if (body.instantiate #[y, x]).find? (fun z => z == x || z == y) != some y then return .continue
  let pf ← mkAppM ``scomm #[s, t, .lam n1 t1 (.lam n2 t2 body i2) i1]
  let r ← Core.betaReduce (← inferType pf).appArg!
  return .visit { expr := r, proof? := pf }
end

-- Module Sos
section
noncomputable section
open Numerics Finset
/-- Anticommuting operators with a state of six plus four particles. -/
structure Car (n : ℕ) (E : Type) [AddCommGroup E] [Module ℝ E] where
  B : E →ₗ[ℝ] E →ₗ[ℝ] ℝ
  a : Fin n → E →ₗ[ℝ] E
  c : Fin n → E →ₗ[ℝ] E
  N : ℕ → E →ₗ[ℝ] E
  v : E
  symm : ∀ x y, B x y = B y x
  pos : ∀ x, 0 ≤ B x x
  adj : ∀ p x y, B (c p x) y = B x (a p y)
  aa : ∀ p q x, a p (a q x) = -a q (a p x)
  cc : ∀ p q x, c p (c q x) = -c q (c p x)
  ac : ∀ p q x, a p (c q x) = (if p = q then x else 0) - c q (a p x)
  Npos : ∀ s x, 0 ≤ B x (N s x)
  Na : ∀ s p x, N s (a p x) = a p (N s x) - if p.1 % 2 = s then a p x else 0
  Nc : ∀ s p x, N s (c p x) = c p (N s x) + if p.1 % 2 = s then c p x else 0
  Nv : ∀ s, s < 2 → N s v = sN s • v
  one : B v v = 1
theorem sdot_symm (x y) : sdot x y = sdot y x := by simp only [sdot, min_comm (slen x), mul_comm]
theorem sdot_zl {x} (h : slen x = 0) (y) : sdot x y = 0 := by simp [sdot, h]
theorem sdot_zr {x} (h : slen x = 0) (y) : sdot y x = 0 := by simp [sdot, h]
def svec (x k : ℕ) : ℝ := if k < slen x then sscl x * sF (soff x + k) else 0
theorem sdot_eq {x K} (y) (h : slen x ≤ K) : sdot x y = ∑ k ∈ range K, svec x k * svec y k := by
  rw [← sum_subset (s₁ := range (min (slen x) (slen y))) (range_mono (by omega))]
  --> ⊢ sdot x y = ∑ x_1 ∈ range (min (slen x) (slen y)), svec x x_1 * svec y x_1
  · unfold sdot; split_ifs with c
    --> c : min (slen x) (slen y) = 0  ⊢ 0 = ∑ x_1 ∈ range (min (slen x) (slen y)), svec x x_1 * svec y x_1
    · rw [c]; /-> ⊢ 0 = ∑ x_1 ∈ range 0, svec x x_1 * svec y x_1 -/ simp
    --> c : ¬min (slen x) (slen y) = 0
    --> ⊢ sscl x * sscl y * ∑ k ∈ range (min (slen x) (slen y)), sF (soff x + k) * sF (soff y + k) = …
    · rw [mul_sum]; refine sum_congr rfl fun k hk => ?_
      --> k : ℕ;  hk : k ∈ range (min (slen x) (slen y))
      --> ⊢ sscl x * sscl y * (sF (soff x + k) * sF (soff y + k)) = svec x k * svec y k
      rw [mem_range] at hk
      --> hk : k < min (slen x) (slen y)
      rw [svec, svec, if_pos (by omega), if_pos (by omega)]; /-> ⊢ sscl x * sscl y * (sF (soff x + k) * sF (soff y + k)) = sscl x * sF (soff x + k) * (sscl y * sF (soff y + k)) -/ ring
  --> ⊢ ∀ x_1 ∈ range K, x_1 ∉ range (min (slen x) (slen y)) → svec x x_1 * svec y x_1 = 0
  · intro k _ hk; rw [mem_range] at hk; unfold svec; /-> k : ℕ;  a✝ : k ∈ range K;  hk : ¬k < min (slen x) (slen y)  ⊢ ((if k < slen x then sscl x * sF (soff x + k) else 0) * if k < slen y then sscl y * sF (soff y + k) else 0) = 0 -/ split_ifs <;> first | omega | simp
theorem sH1_eq (u v a b) : sH1 u v a b = sdot (sT u v a) (sT u v b) - sdot (sT u v a) (sT v u b) := by
  unfold sH1; split_ifs with h
  --> h : sany1 u v = 0 ∧ a < 2 * sz 1  ⊢ 0 = sdot (sT u v a) (sT u v b) - sdot (sT u v a) (sT v u b)
  · simp only [sany1, sum_eq_zero_iff] at h
    --> h : (∀ i ∈ range (2 * sz 1), slen (sT u v i) = 0) ∧ a < 2 * sz 1
    have := h.1 a (mem_range.2 h.2)
    --> this : slen (sT u v a) = 0
    rw [sdot_zl this, sdot_zl this, sub_self]
  --> h : ¬(sany1 u v = 0 ∧ a < 2 * sz 1)  ⊢ … = sdot (sT u v a) (sT u v b) - sdot (sT u v a) (sT v u b)
  · rfl
theorem sZ1_eq (a b c d) : sZ1 a b c d = ∑ r ∈ range (2 * sz 1), sdot (sT a b r) (sT c d r) := by
  unfold sZ1; split_ifs with h
  --> h : sany1 a b = 0 ∨ sany1 c d = 0  ⊢ 0 = ∑ r ∈ range (2 * sz 1), sdot (sT a b r) (sT c d r)
  · simp only [sany1, sum_eq_zero_iff] at h
    --> h : (∀ i ∈ range (2 * sz 1), slen (sT a b i) = 0) ∨ ∀ i ∈ range (2 * sz 1), slen (sT c d i) = 0
    exact (sum_eq_zero fun r hr => h.elim (fun h => sdot_zl (h r hr) _) fun h => sdot_zr (h r hr) _).symm
  --> h : ¬(sany1 a b = 0 ∨ sany1 c d = 0)
  --> ⊢ ∑ r ∈ range (2 * sz 1), sdot (sT a b r) (sT c d r) = ∑ r ∈ range (2 * sz 1), sdot (sT a b r) (sT c d r)
  · rfl
theorem sZ2_eq (a b c d) : sZ2 a b c d = ∑ u ∈ range (2 * sz 1), (sdot (sT u a d) (sT u c b) - sdot (sT u a d) (sT c u b) - sdot (sT a u d) (sT u c b) + sdot (sT a u d) (sT c u b)) := by
  unfold sZ2; split_ifs with h
  --> h : sany2 a d = 0 ∨ sany2 c b = 0
  --> ⊢ 0 = ∑ u ∈ range (2 * sz 1), (sdot (sT u a d) (sT u c b) - sdot (sT u a d) (sT c u b) - sdot (sT a u d) (sT u c b) + sdot (sT a u d) (sT c u b))
  · simp only [sany2, sum_eq_zero_iff, Nat.add_eq_zero_iff] at h
    --> h : (∀ i ∈ range (2 * sz 1), slen (sT i a d) = 0 ∧ slen (sT a i d) = 0) ∨ ∀ i ∈ range (2 * sz 1), slen (sT i c b) = 0 ∧ slen (sT c i b) = 0
    refine (sum_eq_zero fun r hr => ?_).symm
    --> r : ℕ;  hr : r ∈ range (2 * sz 1)
    --> ⊢ sdot (sT r a d) (sT r c b) - sdot (sT r a d) (sT c r b) - sdot (sT a r d) (sT r c b) + sdot (sT a r d) (sT c r b) = 0
    rcases h with h | h
    --> h : ∀ i ∈ range (2 * sz 1), slen (sT i a d) = 0 ∧ slen (sT a i d) = 0
    · simp [sdot_zl (h r hr).1, sdot_zl (h r hr).2]
    --> h : ∀ i ∈ range (2 * sz 1), slen (sT i c b) = 0 ∧ slen (sT c i b) = 0
    · simp [sdot_zr (h r hr).1, sdot_zr (h r hr).2]
  --> h : ¬(sany2 a d = 0 ∨ sany2 c b = 0)
  --> ⊢ (∑ u ∈ range (2 * sz 1), if slen (sT u a d) + slen (sT a u d) = 0 then 0 else … + sdot (sT a u d) (sT c u b)) = ∑ u ∈ range (2 * sz 1), (sdot (sT u a d) (sT u c b) - sdot (sT u a d) (sT c u b) - sdot (sT a u d) (sT u c b) + sdot (sT a u d) (sT c u b))
  · refine sum_congr rfl fun u _ => ?_
    --> u : ℕ;  x✝ : u ∈ range (2 * sz 1)  ⊢ (if … then 0 else …) = … + sdot (sT a u d) (sT c u b)
    split_ifs with h
    --> h : slen (sT u a d) + slen (sT a u d) = 0
    --> ⊢ 0 = sdot (sT u a d) (sT u c b) - sdot (sT u a d) (sT c u b) - sdot (sT a u d) (sT u c b) + sdot (sT a u d) (sT c u b)
    · rw [Nat.add_eq_zero_iff] at h; /-> h : slen (sT u a d) = 0 ∧ slen (sT a u d) = 0 -/ simp [sdot_zl h.1, sdot_zl h.2]
    --> h : ¬slen (sT u a d) + slen (sT a u d) = 0
    --> ⊢ sdot (sT u a d) (sT u c b) - sdot (sT u a d) (sT c u b) - sdot (sT a u d) (sT u c b) + sdot (sT a u d) (sT c u b) = sdot (sT u a d) (sT u c b) - sdot (sT u a d) (sT c u b) - sdot (sT a u d) (sT u c b) + sdot (sT a u d) (sT c u b)
    · rfl
namespace Car
variable {n : ℕ} {E : Type} [AddCommGroup E] [Module ℝ E] (C : Car n E)
def g (p q) := C.B (C.a p C.v) (C.a q C.v)
def G (p q r s) := C.B (C.a q (C.a p C.v)) (C.a s (C.a r C.v))
theorem adj' (p x y) : C.B x (C.c p y) = C.B (C.a p x) y := by rw [C.symm, C.adj, C.symm]
theorem schur {I : Type} [Fintype I] (x : I → ℕ) (v : I → E) (D : E →ₗ[ℝ] E) (h : ∀ x, 0 ≤ C.B x (D x)) : 0 ≤ ∑ i, ∑ j, sdot (x i) (x j) * C.B (v i) (D (v j)) := by
  obtain ⟨K, hK⟩ := Finite.exists_le fun i => slen (x i)
  --> K : ℕ;  hK : ∀ (i : I), slen (x i) ≤ K
  refine (sum_nonneg fun k (_ : k ∈ range K) => h (∑ i, svec (x i) k • v i)).trans_eq ?_
  --> ⊢ ∑ i ∈ range K, (C.B (∑ i_1, svec (x i_1) i • v i_1)) (D (∑ i_1, svec (x i_1) i • v i_1)) = …
  simp only [fun i y => sdot_eq y (hK i), map_sum, map_smul, LinearMap.sum_apply, LinearMap.smul_apply, smul_eq_mul, mul_sum, sum_mul]
  --> ⊢ ∑ x_1 ∈ range K, ∑ x_2, ∑ i, svec (x x_2) x_1 * (svec (x i) x_1 * (C.B (v i)) (D (v x_2))) = ∑ x_1, ∑ x_2, ∑ i ∈ range K, svec (x x_1) i * svec (x x_2) i * (C.B (v x_1)) (D (v x_2))
  rw [sum_comm, sum_comm (s := univ) (t := univ)]; refine sum_congr rfl fun _ _ => ?_
  --> x✝¹ : I;  x✝ : x✝¹ ∈ univ
  --> ⊢ ∑ x_1 ∈ range K, ∑ i, svec (x x✝¹) x_1 * (svec (x i) x_1 * (C.B (v i)) (D (v x✝¹))) = ∑ x_1, ∑ i ∈ range K, svec (x x_1) i * svec (x x✝¹) i * (C.B (v x_1)) (D (v x✝¹))
  rw [sum_comm]; /-> ⊢ ∑ y, ∑ x_1 ∈ range K, svec (x x✝¹) x_1 * (svec (x y) x_1 * (C.B (v y)) (D (v x✝¹))) = … -/ exact sum_congr rfl fun _ _ => sum_congr rfl fun _ _ => by ring
theorem schur1 {I : Type} [Fintype I] (x : I → ℕ) (v : I → E) : 0 ≤ ∑ i, ∑ j, sdot (x i) (x j) * C.B (v i) (v j) := C.schur x v .id C.pos
theorem schur2 {I J : Type} [Fintype I] [Fintype J] (x : I → ℕ) (v : I → E) (y : J → ℕ) (w : J → E) :
    0 ≤ ∑ i, ∑ j, sdot (x i) (x j) * C.B (v i) (v j) + 2 * ∑ i, ∑ j, sdot (x i) (y j) * C.B (v i) (w j) + ∑ i, ∑ j, sdot (y i) (y j) * C.B (w i) (w j) := by
  have := C.schur1 (Sum.elim x y) (Sum.elim v w)
  --> this : 0 ≤ ∑ i, ∑ j, sdot (Sum.elim x y i) (Sum.elim x y j) * (C.B (Sum.elim v w i)) (Sum.elim v w j)
  simp only [Fintype.sum_sum_type, Sum.elim_inl, Sum.elim_inr, sum_add_distrib] at this
  --> this : 0 ≤ ∑ a₁, ∑ a₁_1, sdot (x a₁) (x a₁_1) * (C.B (v a₁)) (v a₁_1) + ∑ a₂, ∑ a₁, sdot (y a₂) (x a₁) * (C.B (w a₂)) (v a₁) + (∑ a₁, ∑ a₂, sdot (x a₁) (y a₂) * (C.B (v a₁)) (w a₂) + ∑ a₂, ∑ a₂_1, sdot (y a₂) (y a₂_1) * (C.B (w a₂)) (w a₂_1))
  have e : ∑ j, ∑ i, sdot (y j) (x i) * C.B (w j) (v i) = ∑ i, ∑ j, sdot (x i) (y j) * C.B (v i) (w j) := by
    rw [sum_comm]; /-> ⊢ ∑ y_1, ∑ x_1, sdot (y x_1) (x y_1) * (C.B (w x_1)) (v y_1) = ∑ i, ∑ j, sdot (x i) (y j) * (C.B (v i)) (w j) -/ exact sum_congr rfl fun _ _ => sum_congr rfl fun _ _ => by rw [sdot_symm, C.symm]
  linarith
theorem bessel (s : ℕ) (t : Finset (Fin n)) (ht : ∀ p ∈ t, p.1 % 2 = s) (x) : 0 ≤ C.B x (C.N s x - ∑ p ∈ t, C.c p (C.a p x)) := by
  induction t using Finset.induction generalizing x with
  --> ht : ∀ p ∈ ∅, ↑p % 2 = s  ⊢ 0 ≤ (C.B x) ((C.N s) x - ∑ p ∈ ∅, (C.c p) ((C.a p) x))
  | empty => simpa using C.Npos s x
  | insert q t hq ih =>
    --> q : Fin n;  hq : q ∉ t
    --> ih : (∀ p ∈ t, ↑p % 2 = s) → ∀ (x : E), 0 ≤ (C.B x) ((C.N s) x - ∑ p ∈ t, (C.c p) ((C.a p) x))
    --> ht : ∀ p ∈ insert q t, ↑p % 2 = s  ⊢ 0 ≤ (C.B x) ((C.N s) x - ∑ p ∈ insert q t, (C.c p) ((C.a p) x))
    have ih := ih fun p hp => ht p (mem_insert_of_mem hp)
    --> ih : ∀ (x : E), 0 ≤ (C.B x) ((C.N s) x - ∑ p ∈ t, (C.c p) ((C.a p) x))
    have hs := ht q (mem_insert_self ..)
    --> hs : ↑q % 2 = s
    have ne : ∀ p ∈ t, p ≠ q := fun p hp e => hq (e ▸ hp)
    rw [sum_insert hq, add_comm, ← sub_sub]
    --> ⊢ 0 ≤ (C.B x) ((C.N s) x - ∑ x_1 ∈ t, (C.c x_1) ((C.a x_1) x) - (C.c q) ((C.a q) x))
    obtain ⟨D, hD⟩ : ∃ D : E → E, ∀ x, C.N s x - ∑ p ∈ t, C.c p (C.a p x) = D x := ⟨_, fun _ => rfl⟩
    have Da : ∀ x, D (C.a q x) = C.a q (D x) - C.a q x := fun x => by
      --> ⊢ D ((C.a q) x) = (C.a q) (D x) - (C.a q) x
      simp only [← hD, C.Na, if_pos hs, map_sub, map_sum]
      --> ⊢ (C.a q) ((C.N s) x) - (C.a q) x - ∑ p ∈ t, (C.c p) ((C.a p) ((C.a q) x)) = (C.a q) ((C.N s) x) - ∑ x_1 ∈ t, (C.a q) ((C.c x_1) ((C.a x_1) x)) - (C.a q) x
      rw [sum_congr rfl (g := fun p => C.a q (C.c p (C.a p x))) fun p hp => by rw [C.aa, C.ac, if_neg (ne p hp).symm]; simp]; /-> ⊢ (C.a q) ((C.N s) x) - (C.a q) x - ∑ p ∈ t, (C.a q) ((C.c p) ((C.a p) x)) = … -/ abel
    have Dc : ∀ x, D (C.c q x) = C.c q (D x) + C.c q x := fun x => by
      --> ⊢ D ((C.c q) x) = (C.c q) (D x) + (C.c q) x
      simp only [← hD, C.Nc, if_pos hs, map_sub, map_sum]
      --> ⊢ (C.c q) ((C.N s) x) + (C.c q) x - ∑ p ∈ t, (C.c p) ((C.a p) ((C.c q) x)) = (C.c q) ((C.N s) x) - ∑ x_1 ∈ t, (C.c q) ((C.c x_1) ((C.a x_1) x)) + (C.c q) x
      rw [sum_congr rfl (g := fun p => C.c q (C.c p (C.a p x))) fun p hp => by rw [C.ac, if_neg (ne p hp), C.cc q]; simp]; /-> ⊢ (C.c q) ((C.N s) x) + (C.c q) x - ∑ p ∈ t, (C.c q) ((C.c p) ((C.a p) x)) = … -/ abel
    simp only [hD] at ih ⊢
    --> ih : ∀ (x : E), 0 ≤ (C.B x) (D x)  ⊢ 0 ≤ (C.B x) (D x - (C.c q) ((C.a q) x))
    have z : ∀ x y, C.B x (C.a q (C.a q y)) = 0 := fun x y => by
      --> y : E  ⊢ (C.B x) ((C.a q) ((C.a q) y)) = 0
      have := congrArg (C.B x) (C.aa q q y); rw [map_neg] at this; /-> this : (C.B x) ((C.a q) ((C.a q) y)) = -(C.B x) ((C.a q) ((C.a q) y)) -/ linarith
    have h1 := ih (C.a q x)
    --> h1 : 0 ≤ (C.B ((C.a q) x)) (D ((C.a q) x))
    have h2 := ih (C.a q (C.c q x))
    --> h2 : 0 ≤ (C.B ((C.a q) ((C.c q) x))) (D ((C.a q) ((C.c q) x)))
    rw [Da, Dc, map_add, add_sub_cancel_right, C.ac q q x, if_pos rfl, map_sub, LinearMap.sub_apply, C.adj, z, C.ac, if_pos rfl] at h2
    --> h2 : 0 ≤ (C.B x) (D x - (C.c q) ((C.a q) (D x))) - 0
    simp only [Da, map_sub, adj'] at h1 h2 ⊢; /-> h1 : 0 ≤ (C.B ((C.a q) x)) ((C.a q) (D x)) - (C.B ((C.a q) x)) ((C.a q) x);  h2 : 0 ≤ (C.B x) (D x) - (C.B ((C.a q) x)) ((C.a q) (D x)) - 0  ⊢ 0 ≤ (C.B x) (D x) - (C.B ((C.a q) x)) ((C.a q) x) -/ linarith
def D (s : ℕ) : E →ₗ[ℝ] E := C.N s - ∑ p with p.1 % 2 = s, C.c p ∘ₗ C.a p
theorem D_pos (s x) : 0 ≤ C.B x (C.D s x) := by simpa [D] using C.bessel s {p | p.1 % 2 = s} (by simp) x
theorem D_eq (s x y) : C.B x (C.D s y) = C.B x (C.N s y) - ∑ p : Fin n, if p.1 % 2 = s then C.B (C.a p x) (C.a p y) else 0 := by
  rw [← sum_filter]; /-> ⊢ (C.B x) ((C.D s) y) = (C.B x) ((C.N s) y) - ∑ a with ↑a % 2 = s, (C.B ((C.a a) x)) ((C.a a) y) -/ simp [D, adj']
theorem b1 (p q x y) : C.B (C.c p x) (C.c q y) = (if p = q then C.B x y else 0) - C.B (C.a q x) (C.a p y) := by
  rw [C.adj, C.ac]; /-> ⊢ (C.B x) ((if p = q then y else 0) - (C.c q) ((C.a p) y)) = … -/ split_ifs <;> simp [adj']
theorem b2 (p q r s x y) : C.B (C.c p (C.c q x)) (C.c r (C.c s y)) = (if p = r then if q = s then C.B x y else 0 else 0) - (if q = r then if p = s then C.B x y else 0 else 0)
    - (if p = r then C.B (C.a s x) (C.a q y) else 0) + (if p = s then C.B (C.a r x) (C.a q y) else 0) + (if q = r then C.B (C.a s x) (C.a p y) else 0) - (if q = s then C.B (C.a r x) (C.a p y) else 0) + C.B (C.a s (C.a r x)) (C.a q (C.a p y)) := by
  rw [b1, b1, C.ac, C.ac]; simp only [map_sub, LinearMap.sub_apply, b1, eq_comm (a := r) (b := q)]
  split_ifs <;> simp only [C.adj, adj', map_zero, LinearMap.zero_apply] <;> ring
theorem gs (p q) : C.g p q = C.g q p := C.symm ..
theorem Gs (p q r s) : C.G p q r s = C.G r s p q := C.symm ..
theorem Ga (p q r s) : C.G p q r s = -C.G p q s r := by rw [G, G, C.aa s]; /-> ⊢ (C.B ((C.a q) ((C.a p) C.v))) (-(C.a r) ((C.a s) C.v)) = -(C.B ((C.a q) ((C.a p) C.v))) ((C.a r) ((C.a s) C.v)) -/ simp
theorem Gb (p q r s) : C.G p q r s = C.G q p s r := by rw [G, G, C.aa s, C.aa q]; /-> ⊢ (C.B (-(C.a p) ((C.a q) C.v))) (-(C.a r) ((C.a s) C.v)) = (C.B ((C.a p) ((C.a q) C.v))) ((C.a r) ((C.a s) C.v)) -/ simp
theorem Gr (p q r s) : C.B (C.a q (C.a p C.v)) (C.a s (C.a r C.v)) = C.G q p s r := C.Gb ..
theorem gr (p q) : C.B (C.a p C.v) (C.a q C.v) = C.g q p := C.symm ..
theorem eG (p q r s) : C.B (C.c q (C.a p C.v)) (C.c s (C.a r C.v)) = (if q = s then C.g p r else 0) - C.G p s r q := C.b1 ..
theorem eG1 (p q) : C.B (C.c q (C.a p C.v)) C.v = C.g p q := C.adj ..
theorem eh (p q) : C.B (C.c p C.v) (C.c q C.v) = (if p = q then 1 else 0) - C.g p q := by rw [b1, C.one, gr]
theorem eQ (p q r s) : C.B (C.c p (C.c q C.v)) (C.c r (C.c s C.v)) = (if p = r then if q = s then 1 else 0 else 0) - (if q = r then if p = s then 1 else 0 else 0)
    - (if p = r then C.g q s else 0) + (if p = s then C.g q r else 0) + (if q = r then C.g p s else 0) - (if q = s then C.g p r else 0) + C.G p q r s := by
  rw [b2, Gs]; simp only [C.one, gr, G]
def T (p q r s t u) := C.B (C.c r (C.a q (C.a p C.v))) (C.c u (C.a t (C.a s C.v)))
theorem eT (p q r s t u) : C.B (C.c p (C.c q (C.a r C.v))) (C.c s (C.c t (C.a u C.v))) = (if p = s then if q = t then C.g r u else 0 else 0) - (if q = s then if p = t then C.g r u else 0 else 0)
    - (if p = s then C.G q u t r else 0) + (if p = t then C.G q u s r else 0) + (if q = s then C.G p u t r else 0) - (if q = t then C.G p u s r else 0) + ((if r = u then C.G p q s t else 0) - C.T p q r s t u) := by
  rw [b2]; congr 1
  · simp only [Gr, g, C.Gs _ u]
  --> ⊢ (C.B ((C.a t) ((C.a s) ((C.a r) C.v)))) ((C.a q) ((C.a p) ((C.a u) C.v))) = (if r = u then C.G p q s t else 0) - C.T p q r s t u
  · rw [T, b1, G, sub_sub_cancel, C.symm, C.aa p u, C.aa s r]; simp only [map_neg]; rw [C.aa q u, C.aa t r]; /-> ⊢ -(-C.B (-(C.a u) ((C.a q) ((C.a p) C.v)))) (-(C.a r) ((C.a t) ((C.a s) C.v))) = (C.B ((C.a u) ((C.a q) ((C.a p) C.v)))) ((C.a r) ((C.a t) ((C.a s) C.v))) -/ simp
theorem eT4 (p q r s) : C.B (C.c r (C.a q (C.a p C.v))) (C.a s C.v) = C.G p q s r := C.adj ..
theorem eT5 (p q r s) : C.B (C.c p (C.c q (C.a r C.v))) (C.c s C.v) = (if p = s then C.g q r else 0) - (if s = q then C.g p r else 0) - C.G p q s r := by
  rw [b1, eG1, C.ac, map_sub, LinearMap.sub_apply, eT4, C.gs r, C.Gs r, C.Ga p q r]
  --> ⊢ (if p = s then C.g q r else 0) - ((C.B (if s = q then (C.a r) C.v else 0)) ((C.a p) C.v) - -C.G p q s r) = …
  split_ifs <;> simp [gr] <;> ring
theorem eNp {s} (h : s < 2) (p q) : C.B (C.a p C.v) (C.D s (C.a q C.v)) = (sN s - if q.1 % 2 = s then 1 else 0) * C.g q p - ∑ b : Fin n, if b.1 % 2 = s then C.G q b p b else 0 := by
  rw [D_eq, C.Na, C.Nv s h]; congr 1
  --> ⊢ (C.B ((C.a p) C.v)) ((C.a q) (sN s • C.v) - if ↑q % 2 = s then (C.a q) C.v else 0) = …
  · split_ifs <;> simp [gr]; /-> h✝ : ↑q % 2 = s  ⊢ sN s * C.g q p - C.g q p = (sN s - 1) * C.g q p -/ ring
  --> ⊢ (∑ p_1, if ↑p_1 % 2 = s then (C.B ((C.a p_1) ((C.a p) C.v))) ((C.a p_1) ((C.a q) C.v)) else 0) = …
  · simp only [C.Gs q]; /-> ⊢ … = ∑ x, if ↑x % 2 = s then C.G p x q x else 0 -/ rfl
theorem eNh {s} (h : s < 2) (p q) : C.B (C.c p C.v) (C.D s (C.c q C.v)) = (if p = q then sN s - ∑ b : Fin n, if b.1 % 2 = s then C.g b b else 0 else 0) - (sN s - if p.1 % 2 = s then 1 else 0) * C.g p q + ∑ b : Fin n, if b.1 % 2 = s then C.G p b q b else 0 := by
  have : ∀ b : Fin n, (if b.1 % 2 = s then C.B (C.a b (C.c p C.v)) (C.a b (C.c q C.v)) else 0) = (if b = q then if q.1 % 2 = s then (if p = q then 1 else 0) - C.g p q else 0 else 0) - (if b = p then if p.1 % 2 = s then C.g p q else 0 else 0) + (if p = q then if b.1 % 2 = s then C.g b b else 0 else 0) - if b.1 % 2 = s then C.G p b q b else 0 := fun b => by
    --> b : Fin n
    --> ⊢ (if ↑b % 2 = s then (C.B ((C.a b) ((C.c p) C.v))) ((C.a b) ((C.c q) C.v)) else 0) = (((if b = q then if ↑q % 2 = s then (if p = q then 1 else 0) - C.g p q else 0 else 0) - if b = p then if ↑p % 2 = s then C.g p q else 0 else 0) + if p = q then if ↑b % 2 = s then C.g b b else 0 else 0) - …
    simp only [C.ac, map_sub, LinearMap.sub_apply, eG]
    --> ⊢ (if ↑b % 2 = s then (C.B (if b = p then C.v else 0)) (if b = q then C.v else 0) - (C.B ((C.c p) ((C.a b) C.v))) (if b = q then C.v else 0) - ((C.B (if b = p then C.v else 0)) ((C.c q) ((C.a b) C.v)) - ((if p = q then C.g b b else 0) - C.G b q b p)) else 0) = …
    rw [C.Gb b q, C.Gs q]
    --> ⊢ (if ↑b % 2 = s then … - (… - ((if p = q then C.g b b else 0) - C.G p b q b)) else 0) = …
    have e1 := C.gs p q
    --> e1 : C.g p q = C.g q p
    split_ifs <;> subst_vars <;> first | contradiction | (simp only [map_zero, LinearMap.zero_apply, C.one, eG1, adj', gr] at * <;> linarith) | simp
  rw [D_eq, C.Nc, C.Nv s h]
  --> ⊢ ((C.B ((C.c p) C.v)) ((C.c q) (sN s • C.v) + if ↑q % 2 = s then (C.c q) C.v else 0) - ∑ p_1, if ↑p_1 % 2 = s then (C.B ((C.a p_1) ((C.c p) C.v))) ((C.a p_1) ((C.c q) C.v)) else 0) = …
  simp only [this, sum_add_distrib, sum_sub_distrib, sum_ite_eq', mem_univ, if_true, sum_ite_irrel, sum_const_zero, map_add, map_smul, apply_ite (C.B _), eh, map_zero, smul_eq_mul]
  --> ⊢ (sN s * ((if p = q then 1 else 0) - C.g p q) + if ↑q % 2 = s then (if p = q then 1 else 0) - C.g p q else 0) - ((((if ↑q % 2 = s then (if p = q then 1 else 0) - C.g p q else 0) - if ↑p % 2 = s then C.g p q else 0) + if p = q then ∑ x, if ↑x % 2 = s then C.g x x else 0 else 0) - ∑ x, if ↑x % 2 = s then C.G p x q x else 0) = … + ∑ x, if ↑x % 2 = s then C.G p x q x else 0
  split_ifs <;> ring
theorem sos (C : Car (2 * sz 1) E) : 0 ≤ sC (2 * sz 1) + ∑ a : Fin _, ∑ b : Fin _, sH a.1 b.1 * C.g a b + ∑ a : Fin _, ∑ b : Fin _, ∑ c : Fin _, ∑ d : Fin _, sZ a.1 b.1 c.1 d.1 * C.G a b c d := by
  have s2 : ∀ (f : ℕ → ℝ) (b : ℕ), f (b % 2) = ∑ x ∈ range 2, if b % 2 = x then f x else 0 := fun f b => by
    --> f : ℕ → ℝ;  b : ℕ  ⊢ f (b % 2) = ∑ x ∈ range 2, if b % 2 = x then f x else 0
    rw [sum_ite_eq, if_pos (mem_range.2 (by omega))]
  have r2 : ∀ f : ℕ → ℝ, ∑ x ∈ range 2, f x = f 0 + f 1 := by simp [sum_range_succ]
  simp only [sC, sH, sH1_eq, sZ, sZ1_eq, sZ2_eq, s2 strc, fun a c => s2 fun x => sdot (sS (2 + x) a) (sS (2 + x) c) - sdot (sS x a) (sS x c)]
  simp only [r2, strc]
  generalize 2 * sz 1 = n at *
  --> n : ℕ;  C : Car n E  ⊢ (long)
  have h1 := C.schur2 (fun i : Fin n × Fin n => sG i.1 i.2) (fun i => C.c i.2 (C.a i.1 C.v)) (fun _ : Unit => sS 7 0) fun _ => C.v
  --> h1 : 0 ≤ ∑ i, ∑ j, sdot (sG ↑i.1 ↑i.2) (sG ↑j.1 ↑j.2) * (C.B ((C.c i.2) ((C.a i.1) C.v))) ((C.c j.2) ((C.a j.1) C.v)) + 2 * ∑ i, ∑ j, sdot (sG ↑i.1 ↑i.2) (sS 7 0) * (C.B ((C.c i.2) ((C.a i.1) C.v))) C.v + ∑ i, ∑ j, sdot (sS 7 0) (sS 7 0) * (C.B C.v) C.v
  --> ⊢ (long)
  have h2 := C.schur1 (fun i : Fin n × Fin n => sQ i.1 i.2) fun i => C.c i.1 (C.c i.2 C.v)
  --> h2 : 0 ≤ ∑ i, ∑ j, sdot (sQ ↑i.1 ↑i.2) (sQ ↑j.1 ↑j.2) * (C.B ((C.c i.1) ((C.c i.2) C.v))) ((C.c j.1) ((C.c j.2) C.v))
  --> ⊢ (long)
  have h3 := C.schur2 (fun i : Fin n × Fin n × Fin n => sT i.1 i.2.1 i.2.2) (fun i => C.c i.2.2 (C.a i.2.1 (C.a i.1 C.v))) (fun i : Fin n => sS 4 i) fun i => C.a i C.v
  --> h3 : 0 ≤ ∑ i, ∑ j, sdot (sT ↑i.1 ↑i.2.1 ↑i.2.2) (sT ↑j.1 ↑j.2.1 ↑j.2.2) * (C.B ((C.c i.2.2) ((C.a i.2.1) ((C.a i.1) C.v)))) ((C.c j.2.2) ((C.a j.2.1) ((C.a j.1) C.v))) + 2 * ∑ i, ∑ j, sdot (sT ↑i.1 ↑i.2.1 ↑i.2.2) (sS 4 ↑j) * (C.B ((C.c i.2.2) ((C.a i.2.1) ((C.a i.1) C.v)))) ((C.a j) C.v) + ∑ i, ∑ j, sdot (sS 4 ↑i) (sS 4 ↑j) * (C.B ((C.a i) C.v)) ((C.a j) C.v)
  --> ⊢ (long)
  have h4 := C.schur2 (fun i : Fin n × Fin n × Fin n => sT i.1 i.2.1 i.2.2) (fun i => C.c i.1 (C.c i.2.1 (C.a i.2.2 C.v))) (fun i : Fin n => sS 5 i) fun i => C.c i C.v
  --> h4 : 0 ≤ ∑ i, ∑ j, sdot (sT ↑i.1 ↑i.2.1 ↑i.2.2) (sT ↑j.1 ↑j.2.1 ↑j.2.2) * (C.B ((C.c i.1) ((C.c i.2.1) ((C.a i.2.2) C.v)))) ((C.c j.1) ((C.c j.2.1) ((C.a j.2.2) C.v))) + 2 * ∑ i, ∑ j, sdot (sT ↑i.1 ↑i.2.1 ↑i.2.2) (sS 5 ↑j) * (C.B ((C.c i.1) ((C.c i.2.1) ((C.a i.2.2) C.v)))) ((C.c j) C.v) + ∑ i, ∑ j, sdot (sS 5 ↑i) (sS 5 ↑j) * (C.B ((C.c i) C.v)) ((C.c j) C.v)
  --> ⊢ (long)
  have h5 := C.schur1 (fun i : Fin n => sS 6 i) fun i => C.c i C.v
  --> h5 : 0 ≤ ∑ i, ∑ j, sdot (sS 6 ↑i) (sS 6 ↑j) * (C.B ((C.c i) C.v)) ((C.c j) C.v)  ⊢ (long)
  have h6 := fun s (h : s < 2) => (C.schur (fun i : Fin n => sS s i) (fun i => C.a i C.v) _ (C.D_pos s)).trans_eq
    (sum_congr rfl fun i _ => sum_congr rfl fun j _ => congrArg₂ (· * ·) (sdot_symm ..) (C.eNp h i j))
  --> h6 : ∀ s < 2, 0 ≤ ∑ i, ∑ j, sdot (sS s ↑j) (sS s ↑i) * ((sN s - if ↑j % 2 = s then 1 else 0) * C.g j i - ∑ b, if ↑b % 2 = s then C.G j b i b else 0)
  --> ⊢ (long)
  have h7 := fun s (h : s < 2) => (C.schur (fun i : Fin n => sS (2 + s) i) (fun i => C.c i C.v) _ (C.D_pos s)).trans_eq
    (sum_congr rfl fun i _ => sum_congr rfl fun j _ => congrArg₂ (· * ·) rfl (C.eNh h i j))
  --> h7 : ∀ s < 2, 0 ≤ ∑ i, ∑ j, sdot (sS (2 + s) ↑i) (sS (2 + s) ↑j) * ((if i = j then sN s - ∑ b, if ↑b % 2 = s then C.g b b else 0 else 0) - (sN s - if ↑i % 2 = s then 1 else 0) * C.g i j + ∑ b, if ↑b % 2 = s then C.G i b j b else 0)
  --> ⊢ (long)
  simp only [eG, eG1, C.one, Fintype.sum_unique] at h1
  --> h1 : 0 ≤ ∑ x, ∑ x_1, sdot (sG ↑x.1 ↑x.2) (sG ↑x_1.1 ↑x_1.2) * ((if x.2 = x_1.2 then C.g x.1 x_1.1 else 0) - C.G x.1 x_1.2 x_1.1 x.2) + 2 * ∑ x, sdot (sG ↑x.1 ↑x.2) (sS 7 0) * C.g x.1 x.2 + sdot (sS 7 0) (sS 7 0) * 1
  --> ⊢ (long)
  simp only [eQ] at h2
  --> h2 : 0 ≤ ∑ x, ∑ x_1, sdot (sQ ↑x.1 ↑x.2) (sQ ↑x_1.1 ↑x_1.2) * (((((((if x.1 = x_1.1 then if x.2 = x_1.2 then 1 else 0 else 0) - if x.2 = x_1.1 then if x.1 = x_1.2 then 1 else 0 else 0) - if x.1 = x_1.1 then C.g x.2 x_1.2 else 0) + if x.1 = x_1.2 then C.g x.2 x_1.1 else 0) + if x.2 = x_1.1 then C.g x.1 x_1.2 else 0) - if x.2 = x_1.2 then C.g x.1 x_1.1 else 0) + C.G x.1 x.2 x_1.1 x_1.2)
  --> ⊢ (long)
  simp only [← T.eq_1, eT4, ← g.eq_1] at h3
  --> h3 : 0 ≤ ∑ x, ∑ x_1, sdot (sT ↑x.1 ↑x.2.1 ↑x.2.2) (sT ↑x_1.1 ↑x_1.2.1 ↑x_1.2.2) * C.T x.1 x.2.1 x.2.2 x_1.1 x_1.2.1 x_1.2.2 + 2 * ∑ x, ∑ x_1, sdot (sT ↑x.1 ↑x.2.1 ↑x.2.2) (sS 4 ↑x_1) * C.G x.1 x.2.1 x_1 x.2.2 + ∑ x, ∑ x_1, sdot (sS 4 ↑x) (sS 4 ↑x_1) * C.g x x_1
  --> ⊢ (long)
  simp only [eT, eT5, eh] at h4 h5
  --> h5 : 0 ≤ ∑ x, ∑ x_1, sdot (sS 6 ↑x) (sS 6 ↑x_1) * ((if x = x_1 then 1 else 0) - C.g x x_1)  ⊢ (long)
  have H := add_nonneg (add_nonneg (add_nonneg h1 h2) (add_nonneg h3 h4)) (add_nonneg h5 (add_nonneg (add_nonneg (h6 0 (by omega)) (h6 1 (by omega))) (add_nonneg (h7 0 (by omega)) (h7 1 (by omega)))))
  refine H.trans_eq ?_
  clear * -
  have m1 : ∀ (x : ℝ) s y, x * (sN s * y) = sN s * (x * y) := by intros; /-> x✝ y✝ : ℝ  ⊢ x✝ * (sN s✝ * y✝) = sN s✝ * (x✝ * y✝) -/ ring
  have m2 : ∀ x y s, sdot x y * sN s = sN s * sdot x y := by intros; /-> ⊢ sdot x✝ y✝ * sN s✝ = sN s✝ * sdot x✝ y✝ -/ ring
  have m3 : ∀ s (f : Fin n → ℝ), ∑ i, sN s * f i = sN s * ∑ i, f i := by simp [mul_sum]
  simp only [Nat.cast_ite, Nat.cast_one, Nat.cast_zero, sum_range, Fin.val_inj, Fintype.sum_prod_type, two_mul, mul_add, add_mul, mul_sub, sub_mul, mul_ite, ite_mul, mul_zero, zero_mul, mul_one, one_mul, sum_mul, mul_sum, mul_assoc, m1 (sdot _ _), m2,
    sum_add_distrib, sum_sub_distrib, sum_ite_irrel, sum_const_zero, sum_ite_eq, sum_ite_eq', mem_univ, if_true]
  simp only [← sum_filter, sum_sub_distrib, m3]
  simp only [sortSum]
  rw [← sub_eq_zero]; ring_nf
def twirl {H : Type} [AddCommGroup H] [Fintype H] [DecidableEq H] (σ : Fin n ≃ Fin n) (hσ : ∀ p, (σ p).1 % 2 = p.1 % 2) (k : Fin n → H) : Car n (H → E) where
  B := LinearMap.mk₂ ℝ (fun x y => ∑ h, C.B (x h) (y h)) (by simp [sum_add_distrib]) (by simp [mul_sum]) (by simp [sum_add_distrib]) (by simp [mul_sum])
  a p := ⟨⟨fun x h => C.a (σ p) (x (h - k (σ p))), by intros; ext; simp⟩, by intros; ext; /-> m✝ : ℝ;  x✝¹ : H → E;  x✝ : H  ⊢ { toFun := fun x h => (C.a (σ p)) (x (h - k (σ p))), map_add' := ⋯ }.toFun (m✝ • x✝¹) x✝ = ((RingHom.id ℝ) m✝ • { toFun := fun x h => (C.a (σ p)) (x (h - k (σ p))), map_add' := ⋯ }.toFun x✝¹) x✝ -/ simp⟩
  c p := ⟨⟨fun x h => C.c (σ p) (x (h + k (σ p))), by intros; ext; simp⟩, by intros; ext; /-> m✝ : ℝ;  x✝¹ : H → E;  x✝ : H  ⊢ { toFun := fun x h => (C.c (σ p)) (x (h + k (σ p))), map_add' := ⋯ }.toFun (m✝ • x✝¹) x✝ = ((RingHom.id ℝ) m✝ • { toFun := fun x h => (C.c (σ p)) (x (h + k (σ p))), map_add' := ⋯ }.toFun x✝¹) x✝ -/ simp⟩
  N s := ⟨⟨fun x h => C.N s (x h), by intros; ext; simp⟩, by intros; ext; /-> m✝ : ℝ;  x✝¹ : H → E;  x✝ : H  ⊢ { toFun := fun x h => (C.N s) (x h), map_add' := ⋯ }.toFun (m✝ • x✝¹) x✝ = ((RingHom.id ℝ) m✝ • { toFun := fun x h => (C.N s) (x h), map_add' := ⋯ }.toFun x✝¹) x✝ -/ simp⟩
  v h := if h = 0 then C.v else 0
  symm x y := sum_congr rfl fun _ _ => C.symm ..
  pos x := sum_nonneg fun _ _ => C.pos _
  adj p x y := Fintype.sum_equiv (Equiv.addRight (k (σ p))) _ _ (by simp [C.adj])
  aa p q x := by ext h; simp only [LinearMap.coe_mk, AddHom.coe_mk, Pi.neg_apply]; /-> h : H  ⊢ (C.a (σ p)) ((C.a (σ q)) (x (h - k (σ p) - k (σ q)))) = -(C.a (σ q)) ((C.a (σ p)) (x (h - k (σ q) - k (σ p)))) -/ rw [C.aa, sub_right_comm]
  cc p q x := by ext h; simp only [LinearMap.coe_mk, AddHom.coe_mk, Pi.neg_apply]; /-> h : H  ⊢ (C.c (σ p)) ((C.c (σ q)) (x (h + k (σ p) + k (σ q)))) = -(C.c (σ q)) ((C.c (σ p)) (x (h + k (σ q) + k (σ p)))) -/ rw [C.cc, add_right_comm]
  ac p q x := by ext h; /-> h : H  ⊢ { toFun := fun x h => (C.a (σ p)) (x (h - k (σ p))), map_add' := ⋯, map_smul' := ⋯ } ({ toFun := fun x h => (C.c (σ q)) (x (h + k (σ q))), map_add' := ⋯, map_smul' := ⋯ } x) h = ((if p = q then x else 0) - { toFun := fun x h => (C.c (σ q)) (x (h + k (σ q))), map_add' := ⋯, map_smul' := ⋯ } ({ toFun := fun x h => (C.a (σ p)) (x (h - k (σ p))), map_add' := ⋯, map_smul' := ⋯ } x)) h -/ by_cases e : p = q <;> simp [C.ac, e, sub_add_eq_add_sub]
  Npos s x := sum_nonneg fun _ _ => C.Npos ..
  Na s p x := by ext h; /-> h : H  ⊢ (long) -/ split_ifs with e <;> simp [C.Na, hσ, e]
  Nc s p x := by ext h; split_ifs with e <;> simp [C.Nc, hσ, e]
  Nv s hs := by ext h; /-> h : H  ⊢ { toFun := fun x h => (C.N s) (x h), map_add' := ⋯, map_smul' := ⋯ } (fun h => if h = 0 then C.v else 0) h = (sN s • fun h => if h = 0 then C.v else 0) h -/ by_cases e : h = 0 <;> simp [e, C.Nv s hs]
  one := by simp +contextual [apply_ite (C.B _), C.one]
theorem sos_tw (C : Car (2 * sz 1) E) (ch : ℕ → ℕ) (g : ℕ → ℕ → ℝ) (G : ℕ → ℕ → ℕ → ℕ → ℝ) (hg : ∀ a b, C.g a b = g a b) (hG : ∀ a b c d, C.G a b c d = G a b c d)
    (σ : ℕ → ℕ) (hσ : ∀ a < 2 * sz 1, σ a < 2 * sz 1 ∧ σ (σ a) = a ∧ σ a % 2 = a % 2) :
    0 ≤ sC (2 * sz 1) + ∑ a ∈ range (2 * sz 1), ∑ b ∈ range (2 * sz 1), sH (σ a) (σ b) * (if ch a % 2048 = ch b % 2048 then g a b else 0) +
      ∑ a ∈ range (2 * sz 1), ∑ b ∈ range (2 * sz 1), ∑ c ∈ range (2 * sz 1), ∑ d ∈ range (2 * sz 1), sZ (σ a) (σ b) (σ c) (σ d) * if (ch a + ch b) % 2048 = (ch c + ch d) % 2048 then G a b c d else 0 := by
  have : NeZero 2048 := ⟨by omega⟩
  generalize 2048 = m at *
  --> m : ℕ;  this : NeZero m
  --> ⊢ 0 ≤ (sC (2 * sz 1) + ∑ a ∈ range (2 * sz 1), ∑ b ∈ range (2 * sz 1), sH (σ a) (σ b) * if ch a % m = ch b % m then g a b else 0) + ∑ a ∈ range (2 * sz 1), ∑ b ∈ range (2 * sz 1), ∑ c ∈ range (2 * sz 1), ∑ d ∈ range (2 * sz 1), sZ (σ a) (σ b) (σ c) (σ d) * if (ch a + ch b) % m = (ch c + ch d) % m then G a b c d else 0
  have inv : Function.Involutive fun a : Fin (2 * sz 1) => (⟨σ a, (hσ a a.2).1⟩ : Fin (2 * sz 1)) := fun a => Fin.ext (hσ a a.2).2.1
  obtain ⟨e, he⟩ : ∃ e : Equiv.Perm (Fin (2 * sz 1)), ∀ a, (e a).1 = σ a := ⟨inv.toPerm, fun _ => rfl⟩
  have ee : ∀ a, σ (e a) = a := fun a => by rw [he, (hσ a a.2).2.1]
  have key : ∀ (i j : ZMod m) (x y : E), ∑ h : ZMod m, C.B (if h = i then x else 0) (if h = j then y else 0) = if i = j then C.B x y else 0 := fun i j x y => by
    --> i j : ZMod m;  x y : E
    --> ⊢ ∑ h, (C.B (if h = i then x else 0)) (if h = j then y else 0) = if i = j then (C.B x) y else 0
    rw [Fintype.sum_eq_single i (by simp +contextual), if_pos rfl]; /-> ⊢ (C.B x) (if i = j then y else 0) = if i = j then (C.B x) y else 0 -/ split_ifs <;> simp
  refine (C.twirl e (fun p => by rw [he, (hσ p p.2).2.2]) fun p => (ch p : ZMod m)).sos.trans_eq ?_
  --> ⊢ sC (2 * sz 1) + ∑ a, ∑ b, sH ↑a ↑b * (C.twirl e ⋯ fun p => ↑(ch ↑p)).g a b + ∑ a, ∑ b, ∑ c, ∑ d, sZ ↑a ↑b ↑c ↑d * (C.twirl e ⋯ fun p => ↑(ch ↑p)).G a b c d = …
  simp only [sum_range, ← hg, ← hG, ← ZMod.natCast_eq_natCast_iff', Nat.cast_add]
  --> ⊢ … = (sC (2 * sz 1) + ∑ x, ∑ x_1, sH (σ ↑x) (σ ↑x_1) * if ↑(ch ↑x) = ↑(ch ↑x_1) then C.g x x_1 else 0) + ∑ x, ∑ x_1, ∑ x_2, ∑ x_3, sZ (σ ↑x) (σ ↑x_1) (σ ↑x_2) (σ ↑x_3) * if ↑(ch ↑x) + ↑(ch ↑x_1) = ↑(ch ↑x_2) + ↑(ch ↑x_3) then C.G x x_1 x_2 x_3 else 0
  refine congrArg₂ _ (congrArg _ ?_) ?_ <;> (repeat refine Fintype.sum_equiv e _ _ fun _ => ?_) <;> simp only [ee] <;> congr 1 <;>
    simp only [Car.g, Car.G, twirl, LinearMap.mk₂_apply, LinearMap.coe_mk, AddHom.coe_mk, apply_ite (C.a _), map_zero, sub_eq_iff_eq_add, zero_add, key]
end Car
end
end

-- Module Ona
section
noncomputable section
open Numerics Finset Real QM

theorem HasInt.nonneg {X} [MeasureSpace X] {f : X → ℝ} {c : ℝ} (h : HasInt f c) (p : ∀ᵐ x, 0 ≤ f x) : 0 ≤ c :=
  h.2 ▸ integral_nonneg_of_ae p
theorem HasInt.uniq {X} [MeasureSpace X] {f g : X → ℝ} {c d : ℝ} (h : HasInt f c) (k : HasInt g d) (p : ∀ x, f x = g x) : c = d := by
  rw [← h.2, ← k.2]; /-> ⊢ ∫ (x : X), f x = ∫ (x : X), g x -/ simp only [p]
theorem HasInt.mk' {X} [MeasureSpace X] (f : X → ℝ) (h : Integrable f := by fun_prop) : HasInt f (∫ x, f x) := ⟨h, rfl⟩

def IU (F : Pr → Space → ℝ) (u : Space → ℝ) : V1 →ₗ[ℝ] ℝ := lc fun p => ∫ x, F p x * u x
theorem IU_int {F : Pr → Space → ℝ} {u : Space → ℝ} (h : ∀ p, Integrable fun x => F p x * u x) (v : V1) :
    HasInt (fun x => lc F v x * u x) (IU F u v) := by
  induction v using lin_ind with
  --> p : Pr  ⊢ HasInt (fun x => (lc F) (sg p) x * u x) ((IU F u) (sg p))
  | h p => exact (HasInt.mk' _ (h p)).cg (fun x => by simp) (by simp [IU])
  --> c : ℝ;  v w : Pr →₀ ℝ;  a : HasInt (fun x => (lc F) v x * u x) ((IU F u) v)
  --> b : HasInt (fun x => (lc F) w x * u x) ((IU F u) w)
  --> ⊢ HasInt (fun x => (lc F) (c • v + w) x * u x) ((IU F u) (c • v + w))
  | l c v w a b => exact ((a.mul c).add b).cg (fun x => by simp; ring) (by simp)
theorem IU_har {u : Space → ℝ} (h : Weight u) (v : V1) : HasInt (fun x => lc har v x * u x) (IU har u v) :=
  IU_int (fun p => by have := har_trial p; fun_prop) v
theorem IU_thar {u : Space → ℝ} (h : Trial u) (v : V1) : HasInt (fun x => lc thar v x * u x) (IU thar u v) :=
  IU_int (fun p => by have := thar_rapid p; fun_prop) v

def pks (z : ℝ) (p q : Pr) : ℝ := ∑ t ∈ range (kn 2), kc 2 t * pov (kt 2 t) z p q
def pkr (z : ℝ) (p q : Pr) : ℝ := ∑ t ∈ range (kn 2), kc 2 t * por (kt 2 t) z p q
theorem pks_int (K : KerOK) (z u v) : HasInt (fun x => lc har u x * lc har v x * ks 2 ‖x - onz z‖) (bil (pks z) u v) :=
  HasInt.bil (fun p q => (HasInt.sum fun t ht => (har_ov (K.kt0 2 (by omega) t (mem_range.1 ht)) z p q).mul (kc 2 t)).cg
    (fun x => by rw [ks, mul_sum]; exact sum_congr rfl fun _ _ => by ring) rfl) u v
theorem pkr_int (K : KerOK) (z u v) : HasInt (fun x => lc har u x * lc har v x * (‖x - onz z‖ ^ 2 * ks 2 ‖x - onz z‖)) (bil (pkr z) u v) :=
  HasInt.bil (fun p q => (HasInt.sum fun t ht => (har_or (K.kt0 2 (by omega) t (mem_range.1 ht)) z p q).mul (kc 2 t)).cg
    (fun x => by rw [ks, mul_sum, mul_sum]; exact sum_congr rfl fun _ _ => by ring) rfl) u v
theorem pk1_int (u v) : HasInt (fun x => lc thar u x * lc har v x * 1) (bil pk1 u v) := HasInt.bil (w := fun _ => 1) har_k1 u v
theorem pk2_int (u v) : HasInt (fun x => lc thar u x * lc thar v x * 1) (bil pk2 u v) := HasInt.bil (w := fun _ => 1) har_k2 u v
theorem pk1_form (u v) : bil pk1 u v = form₁ 0 (lc har u) (lc har v) :=
  (pk1_int u v).uniq (har_green u (lhar_trial v)) fun _ => mul_one _
theorem weight_zero3 : Weight (0 : Space → ℝ) := by show Weight fun _ : Space => (0 : ℝ); /-> ⊢ Weight fun x => 0 -/ fun_prop
theorem form₁_split {V f : Space → ℝ} (hV : Weight V) (hf : Trial f) : form₁ V f f = form₁ 0 f f + ∫ x, V x * f x ^ 2 := by
  rw [form₁_self hV hf, form₁_self weight_zero3 hf]; /-> ⊢ (∫ (x : Space), gradSq f x) / 2 + ∫ (x : Space), V x * f x ^ 2 = ((∫ (x : Space), gradSq f x) / 2 + ∫ (x : Space), 0 x * f x ^ 2) + ∫ (x : Space), V x * f x ^ 2 -/ simp

theorem hardy_tr {f : Space → ℝ} (hf : Trial f) (c : Space) : ∫ x, 1 / ‖x - c‖ ^ 2 * f x ^ 2 ≤ 8 * form₁ 0 f f := by
  have w : Weight fun x : Space => -(1 / 8) * (1 / ‖x - c‖ ^ 2) := by fun_prop
  have := hf.le_form₁ (s := (∅ : Finset ℕ)) (u := 0) (c := 0) (e := 0) w (by simp) fun g hg => by
    --> g : Space → ℝ;  hg : Test g
    --> ⊢ (0 * ∫ (x : Space), g x ^ 2) - ∑ a ∈ ∅, 0 a * (∫ (x : Space), 0 a x * g x) ^ 2 ≤ form₁ (fun x => -(1 / 8) * (1 / ‖x - c‖ ^ 2)) g g
    rw [form₁_self w hg.trial]; simp only [mul_assoc, integral_const_mul, sum_empty]; /-> ⊢ (0 * ∫ (x : Space), g x ^ 2) - 0 ≤ (∫ (x : Space), gradSq g x) / 2 + -(1 / 8) * ∫ (a : Space), 1 / ‖a - c‖ ^ 2 * g a ^ 2 -/ linarith [hardy hg c]
  --> this : (0 * ∫ (x : Space), f x ^ 2) - ∑ a ∈ ∅, 0 a * (∫ (x : Space), 0 a x * f x) ^ 2 ≤ form₁ (fun x => -(1 / 8) * (1 / ‖x - c‖ ^ 2)) f f
  rw [form₁_split w hf] at this; simp only [mul_assoc, integral_const_mul, sum_empty] at this; /-> this : (0 * ∫ (x : Space), f x ^ 2) - 0 ≤ form₁ 0 f f + -(1 / 8) * ∫ (a : Space), 1 / ‖a - c‖ ^ 2 * f a ^ 2 -/ linarith

def stf (z : ℝ) (q : ℕ × ℤ × ℕ) (x : Space) : ℝ := sturmian 1.2 q (x - onz z) / ‖x - onz z‖
theorem stf_weight (z) {q} (hq : q ∈ hydrogenShells 10) : Weight (stf z q) := by
  have h := trial_sturmian (κ := 1.2) (by norm_num) hq
  --> h : Trial (sturmian 1.2 q)
  have : Trial fun x => sturmian 1.2 q (x - onz z) := by first | exact h.comp_sub _ | fun_prop
  unfold stf; /-> ⊢ Weight fun x => sturmian 1.2 q (x - onz z) / ‖x - onz z‖ -/ fun_prop

theorem one_nuc (K : KerOK) (z : ℝ) {u : Space → ℝ} (hu : Trial u) (y s : V1)
    (h : ∀ q ∈ hydrogenShells 10, IU har (stf z q) y = ∫ x, stf z q x * u x) :
    2 * (IU thar u y + 0.72 * IU har u y - 13.2 * IU har u s) - ((1 + 1056 * ke 2) * bil pk1 y y + 0.72 * SS y y + 132 * bil (pks z) y y)
      + 290.4 * SS y s - 145.2 * (ke 2 * SS s s + bil (pkr z) s s) ≤
    form₁ 0 u u + 0.72 * (∫ x, u x ^ 2) - 12 * ∫ x, 1 / ‖x - onz z‖ * u x ^ 2 := by
  have hy := lhar_trial y
  --> hy : Trial ((lc har) y)
  have hw : Weight u := by fun_prop
  have k0 := K.ke0 2 (by omega)
  --> k0 : 0 ≤ ke 2
  have hm : Trial fun x => -1 * lc har y x := by fun_prop
  obtain ⟨d, ed⟩ : ∃ d, d = fun x => u x + -1 * lc har y x := ⟨_, rfl⟩
  have hd : Trial d := by rw [ed]; /-> ⊢ Trial fun x => u x + -1 * (lc har) y x -/ fun_prop
  have w : Weight fun x : Space => -(1.2 * ((10 : ℕ) + 1)) / ‖x - onz z‖ := by fun_prop
  have h1 := hd.le_form₁ (u := stf z) w (fun q hq => stf_weight z hq) fun g hg => sturmian_shells (κ := 1.2) (by norm_num) (onz z) 10 hg
  --> h1 : (-(1.2 ^ 2 / 2) * ∫ (x : Space), d x ^ 2) - ∑ a ∈ hydrogenShells 10, 1.2 * (↑10 - ↑a.1 - ↑a.2.2) * (∫ (x : Space), stf z a x * d x) ^ 2 ≤ form₁ (fun x => -(1.2 * (↑10 + 1)) / ‖x - onz z‖) d d
  rw [sum_eq_zero fun q hq => by
    --> q : ℕ × ℤ × ℕ;  hq : q ∈ hydrogenShells 10
    --> ⊢ 1.2 * (↑10 - ↑q.1 - ↑q.2.2) * (∫ (x : Space), stf z q x * d x) ^ 2 = 0
    have sw := stf_weight z hq
    --> sw : Weight (stf z q)
    have := ((HasInt.mk' fun x => stf z q x * u x).add ((IU_har sw y).mul (-1))).uniq (HasInt.mk' fun x => stf z q x * d x) fun x => by rw [ed]; /-> x : Space  ⊢ stf z q x * u x + -1 * ((lc har) y x * stf z q x) = stf z q x * (fun x => u x + -1 * (lc har) y x) x -/ ring
    --> this : (∫ (x : Space), stf z q x * u x) + -1 * (IU har (stf z q)) y = ∫ (x : Space), stf z q x * d x
    rw [← this, h q hq]; ring, form₁_split w hd] at h1
  --> h1 : … - 0 ≤ form₁ 0 d d + ∫ (x : Space), -(1.2 * (↑10 + 1)) / ‖x - onz z‖ * d x ^ 2
  have h2 : form₁ 0 d d = form₁ 0 u u - 2 * IU thar u y + bil pk1 y y := by
    have e : ∀ g, Trial g → form₁ 0 d g = form₁ 0 g u - form₁ 0 g (lc har y) := fun g hg => by
      --> g : Space → ℝ;  hg : Trial g  ⊢ form₁ 0 d g = form₁ 0 g u - form₁ 0 g ((lc har) y)
      rw [ed, form₁_add weight_zero3 hu hm hg, form₁_const_mul, form₁_comm, form₁_comm (ψ := g)]; /-> ⊢ form₁ 0 g u + -1 * form₁ 0 g ((lc har) y) = form₁ 0 g u - form₁ 0 g ((lc har) y) -/ ring
    rw [e d hd, e u hu, e _ hy, pk1_form, (IU_thar hu y).uniq (har_green y hu) fun _ => rfl, form₁_comm (φ := u) (ψ := lc har y)]; /-> ⊢ form₁ 0 u u - form₁ 0 ((lc har) y) u - (form₁ 0 ((lc har) y) u - form₁ 0 ((lc har) y) ((lc har) y)) = form₁ 0 u u - 2 * form₁ 0 ((lc har) y) u + form₁ 0 ((lc har) y) ((lc har) y) -/ ring
  have h3 := mul_le_mul_of_nonneg_left (hardy_tr hy (onz z)) k0
  --> h3 : ke 2 * ∫ (x : Space), 1 / ‖x - onz z‖ ^ 2 * (lc har) y x ^ 2 ≤ ke 2 * (8 * form₁ 0 ((lc har) y) ((lc har) y))
  rw [← pk1_form] at h3
  --> h3 : ke 2 * ∫ (x : Space), 1 / ‖x - onz z‖ ^ 2 * (lc har) y x ^ 2 ≤ ke 2 * (8 * ((bil pk1) y) y)
  have i1 := ((HasInt.mk' fun x => -(1.2 * ((10 : ℕ) + 1)) / ‖x - onz z‖ * d x ^ 2).mul (-1)).add ((HasInt.mk' fun x => d x ^ 2).mul (-0.72))
  --> i1 : HasInt (fun x => -1 * (-(1.2 * (↑10 + 1)) / ‖x - onz z‖ * d x ^ 2) + -0.72 * d x ^ 2) ((-1 * ∫ (x : Space), -(1.2 * (↑10 + 1)) / ‖x - onz z‖ * d x ^ 2) + -0.72 * ∫ (x : Space), d x ^ 2)
  have i2 := ((HasInt.mk' fun x => 1 / ‖x - onz z‖ * u x ^ 2).mul (-12)).add ((HasInt.mk' fun x => u x ^ 2).mul 0.72)
  --> i2 : HasInt (fun x => -12 * (1 / ‖x - onz z‖ * u x ^ 2) + 0.72 * u x ^ 2) ((-12 * ∫ (x : Space), 1 / ‖x - onz z‖ * u x ^ 2) + 0.72 * ∫ (x : Space), u x ^ 2)
  have i3 := (((IU_har hw y).mul (-1.44)).add ((IU_har hw s).mul 26.4)).add (((SS_int y y).mul 0.72).add ((SS_int y s).mul (-290.4)))
  --> i3 : HasInt (fun x => -1.44 * ((lc har) y x * u x) + 26.4 * ((lc har) s x * u x) + (0.72 * ((lc har) y x * (lc har) y x) + -290.4 * ((lc har) y x * (lc har) s x))) (-1.44 * (IU har u) y + 26.4 * (IU har u) s + (0.72 * (SS y) y + -290.4 * (SS y) s))
  have i4 := ((pks_int K z y y).add ((HasInt.mk' fun x => 1 / ‖x - onz z‖ ^ 2 * lc har y x ^ 2).mul (ke 2))).mul 132
  --> i4 : HasInt (fun x => 132 * ((lc har) y x * (lc har) y x * ks 2 ‖x - onz z‖ + ke 2 * (1 / ‖x - onz z‖ ^ 2 * (lc har) y x ^ 2))) (132 * (((bil (pks z)) y) y + ke 2 * ∫ (x : Space), 1 / ‖x - onz z‖ ^ 2 * (lc har) y x ^ 2))
  have i5 := ((pkr_int K z s s).add ((SS_int s s).mul (ke 2))).mul 145.2
  --> i5 : HasInt (fun x => 145.2 * ((lc har) s x * (lc har) s x * (‖x - onz z‖ ^ 2 * ks 2 ‖x - onz z‖) + ke 2 * ((lc har) s x * (lc har) s x))) (145.2 * (((bil (pkr z)) s) s + ke 2 * (SS s) s))
  have h4 := ((((i1.add i2).add i3).add i4).add i5).nonneg (by
    filter_upwards [(Set.countable_singleton (onz z)).ae_notMem volume] with x hx
    --> x : Space;  hx : x ∉ {onz z}  ⊢ (long)
    have r0 : 0 < ‖x - onz z‖ := norm_pos_iff.2 (sub_ne_zero.2 hx)
    have := sub_nonneg.2 (K.up2 _ r0)
    --> this : 0 ≤ ks 2 ‖x - onz z‖ + ke 2 / ‖x - onz z‖ ^ 2 - 1 / ‖x - onz z‖  ⊢ (long)
    simp only [ed]
    generalize ‖x - onz z‖ = r at *
    --> r : ℝ;  r0 : 0 < r;  this : 0 ≤ ks 2 r + ke 2 / r ^ 2 - 1 / r  ⊢ (long)
    refine le_of_le_of_eq (by positivity : 0 ≤ 1.2 / r * (u x - 11 * lc har y x + 11 * r * lc har s x) ^ 2 +
      (ks 2 r + ke 2 / r ^ 2 - 1 / r) * (132 * lc har y x ^ 2 + 145.2 * r ^ 2 * lc har s x ^ 2)) ?_
    push_cast; field_simp; ring)
  --> h4 : 0 ≤ ((-1 * ∫ (x : Space), -(1.2 * (↑10 + 1)) / ‖x - onz z‖ * d x ^ 2) + -0.72 * ∫ (x : Space), d x ^ 2) + ((-12 * ∫ (x : Space), 1 / ‖x - onz z‖ * u x ^ 2) + 0.72 * ∫ (x : Space), u x ^ 2) + (-1.44 * (IU har u) y + 26.4 * (IU har u) s + (0.72 * (SS y) y + -290.4 * (SS y) s)) + 132 * (((bil (pks z)) y) y + ke 2 * ∫ (x : Space), 1 / ‖x - onz z‖ ^ 2 * (lc har) y x ^ 2) + 145.2 * (((bil (pkr z)) s) s + ke 2 * (SS s) s)
  linarith

def Wf (x : Space) : ℝ := ∑ e ∈ range 2, 0.8 * exp (-0.0058 * ‖x - onz ((-1) ^ e * 2.3)‖ ^ 2)
@[fun_prop] theorem Wf_rapid : Rapid Wf := by
  unfold Wf; simp only [sum_range_succ, sum_range_zero, zero_add]; /-> ⊢ Rapid fun x => 0.8 * rexp (-58e-4 * ‖x - onz ((-1) ^ 0 * 2.3)‖ ^ 2) + 0.8 * rexp (-58e-4 * ‖x - onz ((-1) ^ 1 * 2.3)‖ ^ 2) -/ fun_prop (disch := positivity)
def wPr (z : ℝ) (p : Pr) : Pr := ⟨p.m, p.a + 0.0058, p.b + 0.0058, dC p.b p.c 0.0058 z, by linarith [p.ha], by linarith [p.hb]⟩
def WL : V1 →ₗ[ℝ] V1 := lc fun p => ∑ e ∈ range 2, (0.8 * dK p.b p.c 0.0058 ((-1) ^ e * 2.3)) • sg (wPr ((-1) ^ e * 2.3) p)
theorem WL_eq (u : V1) (x) : lc har (WL u) x = Wf x * lc har u x := by
  induction u using lin_ind with
  | h p =>
    --> p : Pr  ⊢ (lc har) (WL (sg p)) x = Wf x * (lc har) (sg p) x
    simp only [WL, lc_sg, map_sum, map_smul, Finset.sum_apply, Pi.smul_apply, smul_eq_mul, Wf, sum_mul]
    --> ⊢ ∑ x_1 ∈ range 2, 0.8 * dK p.b p.c 58e-4 ((-1) ^ x_1 * 2.3) * har (wPr ((-1) ^ x_1 * 2.3) p) x = ∑ i ∈ range 2, 0.8 * rexp (-58e-4 * ‖x - onz ((-1) ^ i * 2.3)‖ ^ 2) * har p x
    refine sum_congr rfl fun e _ => ?_
    --> e : ℕ;  x✝ : e ∈ range 2
    --> ⊢ 0.8 * dK p.b p.c 58e-4 ((-1) ^ e * 2.3) * har (wPr ((-1) ^ e * 2.3) p) x = 0.8 * rexp (-58e-4 * ‖x - onz ((-1) ^ e * 2.3)‖ ^ 2) * har p x
    generalize (-1 : ℝ) ^ e * 2.3 = z
    --> z : ℝ  ⊢ 0.8 * dK p.b p.c 58e-4 z * har (wPr z p) x = 0.8 * rexp (-58e-4 * ‖x - onz z‖ ^ 2) * har p x
    have : dK p.b p.c 0.0058 z * gss (p.a + 0.0058) (p.b + 0.0058) (dC p.b p.c 0.0058 z) x = exp (-0.0058 * ‖x - onz z‖ ^ 2) * gss p.a p.b p.c x := by
      have : p.b + 0.0058 ≠ 0 := by linarith [p.hb]
      rw [onz_sq]; generalize (0.0058 : ℝ) = t at *
      --> t : ℝ;  this : p.b + t ≠ 0
      --> ⊢ dK p.b p.c t z * gss (p.a + t) (p.b + t) (dC p.b p.c t z) x = rexp (-t * (rho2 x + (x.ofLp 2 - z) ^ 2)) * gss p.a p.b p.c x
      simp only [dK, gss, dC, rho2, ← exp_add]; congr 1; field_simp; /-> ⊢ -(p.b * t * (p.c - z) ^ 2) + (-((p.b + t) * (p.a + t) * (x.ofLp 0 ^ 2 + x.ofLp 1 ^ 2)) + -((p.b + t) * x.ofLp 2 - (p.b * p.c + t * z)) ^ 2) = (p.b + t) * (-(t * (x.ofLp 0 ^ 2 + x.ofLp 1 ^ 2 + (x.ofLp 2 - z) ^ 2)) + (-(p.a * (x.ofLp 0 ^ 2 + x.ofLp 1 ^ 2)) + -(p.b * (x.ofLp 2 - p.c) ^ 2))) -/ ring
    simp only [har_eq, wPr]; /-> ⊢ 0.8 * dK p.b p.c 58e-4 z * (angl p.m x * gss (p.a + 58e-4) (p.b + 58e-4) (dC p.b p.c 58e-4 z) x) = … * (angl p.m x * gss p.a p.b p.c x) -/ linear_combination 0.8 * angl p.m x * this
  --> c : ℝ;  v w : Pr →₀ ℝ;  a : (lc har) (WL v) x = Wf x * (lc har) v x
  --> b : (lc har) (WL w) x = Wf x * (lc har) w x
  --> ⊢ (lc har) (WL (c • v + w)) x = Wf x * (lc har) (c • v + w) x
  | l c v w a b => simp [a, b]; /-> ⊢ c * (Wf x * (lc har) v x) + Wf x * (lc har) w x = Wf x * (c * (lc har) v x + (lc har) w x) -/ ring

theorem one_rest {u : Space → ℝ} (hu : Trial u) (a b c : V1) :
    2 * (IU har u c - IU thar u b - 0.72 * IU har u b) - (SS a (WL a) + SS (WL a) (WL a) / 0.07)
      - (bil pk2 b b + 1.44 * bil pk1 b b + 0.5184 * SS b b) / 0.07 - SS c c / 0.07 + 2 * (bil pk1 b c + 0.72 * SS b c) / 0.07
      - 2 * (bil pk1 b (WL a) + 0.72 * SS b (WL a)) / 0.07 + 2 * SS c (WL a) / 0.07 ≤ (∫ x, Wf x * u x ^ 2) + 0.07 * ∫ x, u x ^ 2 := by
  have hw : Weight u := by fun_prop
  have i1 := (HasInt.mk' fun x => Wf x * u x ^ 2).add ((HasInt.mk' fun x => u x ^ 2).mul 0.07)
  --> i1 : HasInt (fun x => Wf x * u x ^ 2 + 7e-2 * u x ^ 2) ((∫ (x : Space), Wf x * u x ^ 2) + 7e-2 * ∫ (x : Space), u x ^ 2)
  have i2 := (((IU_har hw c).mul (-2)).add ((IU_thar hu b).mul 2)).add (((IU_har hw b).mul 1.44).add (SS_int a (WL a)))
  --> i2 : HasInt (fun x => -2 * ((lc har) c x * u x) + 2 * ((lc thar) b x * u x) + (1.44 * ((lc har) b x * u x) + (lc har) a x * (lc har) (WL a) x)) (-2 * (IU har u) c + 2 * (IU thar u) b + (1.44 * (IU har u) b + (SS a) (WL a)))
  have i3 := (((SS_int (WL a) (WL a)).add (pk2_int b b)).add (((pk1_int b b).mul 1.44).add ((SS_int b b).mul 0.5184))).add (SS_int c c)
  --> i3 : HasInt (fun x => (lc har) (WL a) x * (lc har) (WL a) x + (lc thar) b x * (lc thar) b x * 1 + (1.44 * ((lc thar) b x * (lc har) b x * 1) + 0.5184 * ((lc har) b x * (lc har) b x)) + (lc har) c x * (lc har) c x) ((SS (WL a)) (WL a) + ((bil pk2) b) b + (1.44 * ((bil pk1) b) b + 0.5184 * (SS b) b) + (SS c) c)
  have i4 := ((((pk1_int b c).add ((SS_int b c).mul 0.72)).add (SS_int c (WL a))).mul (-2)).add (((pk1_int b (WL a)).add ((SS_int b (WL a)).mul 0.72)).mul 2)
  --> i4 : HasInt (fun x => -2 * ((lc thar) b x * (lc har) c x * 1 + 0.72 * ((lc har) b x * (lc har) c x) + (lc har) c x * (lc har) (WL a) x) + 2 * ((lc thar) b x * (lc har) (WL a) x * 1 + 0.72 * ((lc har) b x * (lc har) (WL a) x))) (-2 * (((bil pk1) b) c + 0.72 * (SS b) c + (SS c) (WL a)) + 2 * (((bil pk1) b) (WL a) + 0.72 * (SS b) (WL a)))
  have := ((i1.add i2).add ((i3.add i4).mul (100 / 7))).nonneg (ae_of_all _ fun x => by
    --> x : Space  ⊢ (long)
    have : 0 ≤ Wf x := by unfold Wf; /-> ⊢ 0 ≤ ∑ e ∈ range 2, 0.8 * rexp (-58e-4 * ‖x - onz ((-1) ^ e * 2.3)‖ ^ 2) -/ positivity
    refine le_of_le_of_eq (by positivity : 0 ≤ Wf x * (u x - lc har a x) ^ 2 + 100 / 7 * (0.07 * u x - (lc har c x - lc thar b x - 0.72 * lc har b x - Wf x * lc har a x)) ^ 2) ?_
    simp only [WL_eq]; ring)
  --> this : 0 ≤ ((∫ (x : Space), Wf x * u x ^ 2) + 7e-2 * ∫ (x : Space), u x ^ 2) + (-2 * (IU har u) c + 2 * (IU thar u) b + (1.44 * (IU har u) b + (SS a) (WL a))) + 100 / 7 * ((SS (WL a)) (WL a) + ((bil pk2) b) b + (1.44 * ((bil pk1) b) b + 0.5184 * (SS b) b) + (SS c) c + (-2 * (((bil pk1) b) c + 0.72 * (SS b) c + (SS c) (WL a)) + 2 * (((bil pk1) b) (WL a) + 0.72 * (SS b) (WL a))))
  simp only [show (0.07 : ℝ) = 7 / 100 by norm_num] at this ⊢
  --> this : 0 ≤ ((∫ (x : Space), Wf x * u x ^ 2) + 7 / 100 * ∫ (x : Space), u x ^ 2) + … + …
  --> ⊢ … - ((SS a) (WL a) + (SS (WL a)) (WL a) / (7 / 100)) - … / (7 / 100) - (SS c) c / (7 / 100) + … / (7 / 100) - … / (7 / 100) + 2 * (SS c) (WL a) / (7 / 100) ≤ (∫ (x : Space), Wf x * u x ^ 2) + 7 / 100 * ∫ (x : Space), u x ^ 2
  linarith

theorem square_solve {ι κ : Type} (s : Finset ι) (t : Finset κ) (hc : #s = #t) (A : κ → ι → ℝ)
    (h : ∀ x : ι → ℝ, (∀ j ∈ t, ∑ i ∈ s, x i * A j i = 0) → ∀ i ∈ s, x i = 0) (b : κ → ℝ) :
    ∃ x : ι → ℝ, ∀ j ∈ t, ∑ i ∈ s, x i * A j i = b j := by
  classical
  let L : (s → ℝ) →ₗ[ℝ] t → ℝ := Matrix.mulVecLin (Matrix.of fun (j : t) (i : s) => A j i)
  have e : ∀ (x : s → ℝ) j (hj : j ∈ t), ∑ i ∈ s, (if h : i ∈ s then x ⟨i, h⟩ else 0) * A j i = L x ⟨j, hj⟩ := fun x j hj => by
    --> x : ↥s → ℝ;  j : κ;  hj : j ∈ t  ⊢ ∑ i ∈ s, (if h : i ∈ s then x ⟨i, h⟩ else 0) * A j i = L x ⟨j, hj⟩
    rw [← sum_coe_sort]; /-> ⊢ ∑ i, (if h : ↑i ∈ s then x ⟨↑i, h⟩ else 0) * A j ↑i = L x ⟨j, hj⟩ -/ exact sum_congr rfl fun i _ => by simp [mul_comm]
  have inj : Function.Injective L := (injective_iff_map_eq_zero L).2 fun x hx => funext fun i => by
    --> x : ↥s → ℝ;  hx : L x = 0;  i : ↥s  ⊢ x i = 0 i
    simpa using h _ (fun j hj => (e x j hj).trans (by rw [hx]; rfl)) i i.2
  obtain ⟨x, hx⟩ := (LinearMap.injective_iff_surjective_of_finrank_eq_finrank (by simpa using hc)).1 inj fun j => b j
  --> x : ↥s → ℝ;  hx : L x = fun j => b ↑j
  exact ⟨_, fun j hj => (e x j hj).trans (by rw [hx])⟩
end
end

-- Module Eri
section
noncomputable section
open Numerics Finset Real QM ComplexConjugate

def otr (a : ℕ) (f : ℕ → ℝ) : ℝ := ∑ i ∈ range (2 * npr (a / 1024)), oc (a / 1024) (a % 1024) i * f (1024 * (a / 1024) + i)
theorem otr_comm (a b) (f : ℕ → ℕ → ℝ) : otr a (fun i => otr b fun j => f i j) = otr b fun j => otr a fun i => f i j := by
  simp only [otr, mul_sum]; rw [sum_comm]; /-> ⊢ ∑ y ∈ range (2 * npr (b / 1024)), ∑ x ∈ range (2 * npr (a / 1024)), oc (a / 1024) (a % 1024) x * (oc (b / 1024) (b % 1024) y * f (1024 * (a / 1024) + x) (1024 * (b / 1024) + y)) = ∑ x ∈ range (2 * npr (b / 1024)), ∑ i ∈ range (2 * npr (a / 1024)), oc (b / 1024) (b % 1024) x * (oc (a / 1024) (a % 1024) i * f (1024 * (a / 1024) + i) (1024 * (b / 1024) + x)) -/ exact sum_congr rfl fun _ _ => sum_congr rfl fun _ _ => by ring
theorem otr_mul (a c) (f : ℕ → ℝ) : otr a (fun i => c * f i) = c * otr a f := by
  simp only [otr, mul_sum]; /-> ⊢ ∑ x ∈ range (2 * npr (a / 1024)), oc (a / 1024) (a % 1024) x * (c * f (1024 * (a / 1024) + x)) = ∑ i ∈ range (2 * npr (a / 1024)), c * (oc (a / 1024) (a % 1024) i * f (1024 * (a / 1024) + i)) -/ exact sum_congr rfl fun _ _ => by ring
theorem otr_flp (a) (f : ℕ → ℝ) : otr a (fun i => f (flp i)) = sgn (rpar a) * otr a f := by
  simp only [otr, mul_sum]; rw [← sum_flp]; refine sum_congr rfl fun i _ => ?_
  --> i : ℕ;  x✝ : i ∈ range (2 * npr (a / 1024))
  --> ⊢ oc (a / 1024) (a % 1024) (flp i) * f (flp (1024 * (a / 1024) + flp i)) = sgn (rpar a) * (oc (a / 1024) (a % 1024) i * f (1024 * (a / 1024) + i))
  rw [oc_flp, flp_add, flp_flp, Nat.div_add_mod]; /-> ⊢ sgn (rpar a) * oc (a / 1024) (a % 1024) i * f (1024 * (a / 1024) + i) = … -/ ring
theorem ef0_ab (u m a b c d) : ef0 u m a b c d = ef0 u m b a c d := by
  simp only [ef0]; rw [dK_symm (pb a), dC_symm (pb a), add_comm (pa a), add_comm (pb a), add_comm (shl a)]
theorem ef0_sw (K : KerOK) {u} (hu : u < 4) (m a b c d) : ef0 u m a b c d = ef0 u m c d a b := by
  simp only [ef0]; congr 1; /-> ⊢ π ^ 3 * dK (pb a) (pc a) (pb b) (pc b) * dK (pb c) (pc c) (pb d) (pc d) = π ^ 3 * dK (pb c) (pc c) (pb d) (pc d) * dK (pb a) (pc a) (pb b) (pc b) -/ ring
  refine sum_congr rfl fun t ht => ?_
  --> t : ℕ;  ht : t ∈ range (kn u)  ⊢ (long)
  rw [ttf_symm _ _ _ (add_pos (pa_pos a) (pa_pos b)) (add_pos (pa_pos c) (pa_pos d)) (K.kt0 u hu t (mem_range.1 ht))]
  congr 2 <;> ring
theorem ef0_cd (K : KerOK) {u} (hu : u < 4) (m a b c d) : ef0 u m a b c d = ef0 u m a b d c := by
  rw [ef0_sw K hu, ef0_ab, ef0_sw K hu]
theorem ef0_flp (u m a b c d) : ef0 u m (flp a) (flp b) (flp c) (flp d) = ef0 u m a b c d := by
  have k : ∀ b c B C, dK b (-c) B (-C) = dK b c B C := by intros; unfold dK; congr 3; /-> b✝ c✝ B✝ C✝ : ℝ  ⊢ b✝ * B✝ * (-c✝ - -C✝) ^ 2 = b✝ * B✝ * (c✝ - C✝) ^ 2 -/ ring
  have l : ∀ b c B C, dC b (-c) B (-C) = -dC b c B C := by intros; unfold dC; /-> b✝ c✝ B✝ C✝ : ℝ  ⊢ (b✝ * -c✝ + B✝ * -C✝) / (b✝ + B✝) = -((b✝ * c✝ + B✝ * C✝) / (b✝ + B✝)) -/ ring
  have n : ∀ x y : ℝ, (-x - -y) ^ 2 = (x - y) ^ 2 := by intros; /-> x✝ y✝ : ℝ  ⊢ (-x✝ - -y✝) ^ 2 = (x✝ - y✝) ^ 2 -/ ring
  simp only [ef0, pa_flp, pb_flp, pc_flp, shl_flp, k, l, n]
theorem eok_eq {s x u m a b c d} (h : eok s x u m a b c d = 1) : let r := erow (eoff s + x / 64)
    x - est r < elen r ∧ eu r = u ∧ emu r = m ∧ ea r = a ∧ eb r = b ∧ ec (ecb r + (x - est r)) = c ∧ ed (ecb r + (x - est r)) = d := by
  simp only [eok] at h; split_ifs at h with e
  --> e : x - est (erow (eoff s + x / 64)) < elen (erow (eoff s + x / 64)) ∧ eu (erow (eoff s + x / 64)) = u ∧ emu (erow (eoff s + x / 64)) = m ∧ ea (erow (eoff s + x / 64)) = a ∧ eb (erow (eoff s + x / 64)) = b ∧ ec (ecb (erow (eoff s + x / 64)) + (x - est (erow (eoff s + x / 64)))) = c ∧ ed (ecb (erow (eoff s + x / 64)) + (x - est (erow (eoff s + x / 64)))) = d
  --> h : 1 = 1
  exact e
theorem eg0_eq (u m a b c d) : eg0 u m a b c d = ef0 u m a b c d := by
  simp only [eg0]; split_ifs with h
  --> h : eok 0 (enc 0 u m a b c d) u m a b c d = 1  ⊢ et0 (enc 0 u m a b c d) = ef0 u m a b c d
  · have := eok_eq h; simp only at this; simp only [et0, this, if_true]
  --> h : ¬eok 0 (enc 0 u m a b c d) u m a b c d = 1  ⊢ ef0 u m a b c d = ef0 u m a b c d
  · rfl
theorem eg1_eq (u m a b c d) : eg1 u m a b c d = ef1 u m a b c d := …  -- left out, as it's much like another proof
theorem eg2_eq (u m a b c d) : eg2 u m a b c d = ef2 u m a b c d := …  -- left out, as it's much like another proof
theorem eg3_eq (u m a b c d) : eg3 u m a b c d = ef3 u m a b c d := …  -- left out, as it's much like another proof
theorem eg4_eq (u m a b c d) : eg4 u m a b c d = ef4 u m a b c d := …  -- left out, as it's much like another proof
def EE2 (u m a b c d : ℕ) := otr c fun k => otr d fun l => ef0 u m a b k l
def EE3 (u m a b c d : ℕ) := otr b fun j => EE2 u m a j c d
def EE4 (u m a b c d : ℕ) := otr a fun i => EE3 u m i b c d
theorem EE2_ab (u m a b c d) : EE2 u m a b c d = EE2 u m b a c d := by simp only [EE2, ef0_ab u m a b]
theorem EE2_flp (u m a b c d) : EE2 u m a b c d = sgn (rpar c + rpar d) * EE2 u m (flp a) (flp b) c d := by
  simp only [EE2, ← ef0_flp u m a b]
  --> ⊢ (otr c fun k => otr d fun l => ef0 u m (flp a) (flp b) (flp k) (flp l)) = sgn (rpar c + rpar d) * otr c fun k => otr d fun l => ef0 u m (flp a) (flp b) k l
  rw [otr_flp c fun k => otr d fun l => ef0 u m (flp a) (flp b) k (flp l)]
  --> ⊢ (sgn (rpar c) * otr c fun k => otr d fun l => ef0 u m (flp a) (flp b) k (flp l)) = …
  simp only [fun k => otr_flp d (ef0 u m (flp a) (flp b) k), otr_mul, sgn_add, mul_assoc]
theorem EE3_flp (u m a b c d) : EE3 u m (flp a) b c d = sgn (rpar b + rpar c + rpar d) * EE3 u m a b c d := by
  simp only [EE3, EE2_flp u m (flp a), flp_flp, otr_mul, otr_flp b fun j => EE2 u m a j c d, sgn_add]; /-> ⊢ sgn (rpar c) * sgn (rpar d) * (sgn (rpar b) * otr b fun j => EE2 u m a j c d) = sgn (rpar b) * sgn (rpar c) * sgn (rpar d) * otr b fun j => EE2 u m a j c d -/ ring
theorem sum_two_mul {M : Type*} [AddCommMonoid M] (n) (f : ℕ → M) : ∑ i ∈ range (2 * n), f i = ∑ i ∈ range n, (f (2 * i) + f (2 * i + 1)) := by
  induction n with
  | zero => simp
  | succ n h => rw [mul_add, sum_range_succ, sum_range_succ, sum_range_succ _ n, h, add_assoc]
section
variable (K : KerOK) {u : ℕ} (hu : u < 4)
include K hu
theorem es2_eq (m a b c d) : es2 u m a b c d = ef0 u m a b c d := by
  have h0 : ∀ a b c d, es0 u m a b c d = ef0 u m a b c d := by intros; /-> ⊢ es0 u m a✝ b✝ c✝ d✝ = ef0 u m a✝ b✝ c✝ d✝ -/ simp only [es0, eg0_eq, ef0_flp, ite_self]
  have h1 : ∀ a b c d, es1 u m a b c d = ef0 u m a b c d := by intro a b c d; simp only [es1, h0, ef0_sw K hu m c d a b, ite_self]
  simp only [es2, h1, ef0_cd K hu m a b d c, ite_self]
theorem eg2_val (m a b c d) : eg2 u m a b c d = EE2 u m a b c d := by
  simp only [eg2_eq, ef2, eg1_eq, ef1, es2_eq K hu, EE2, otr]
theorem es3_val (m a b c d) : es3 u m a b c d = EE2 u m a b c d := by
  simp only [es3, eg2_val K hu, ← EE2_flp, EE2_ab u m b a, ite_self]
theorem eg3_val (m a b c d) : eg3 u m a b c d = EE3 u m a b c d := by
  simp only [eg3_eq, ef3, es3_val K hu, EE3, otr]
theorem eg4_val (m a b c d) : eg4 u m a b c d = EE4 u m a b c d := by
  have f : ∀ i, 2 * i + 1 = flp (2 * i) := by intro i; unfold flp; /-> i : ℕ  ⊢ 2 * i + 1 = 2 * i + 1 - 2 * (2 * i % 2) -/ omega
  have : EE4 u m a b c d = (1 + sgn (rpar a + rpar b + rpar c + rpar d)) * ∑ i ∈ range (npr (a / 1024)), oc (a / 1024) (a % 1024) (2 * i) * EE3 u m (1024 * (a / 1024) + 2 * i) b c d := by
    rw [EE4, otr, sum_two_mul, mul_sum]; refine sum_congr rfl fun i _ => ?_
    --> i : ℕ;  x✝ : i ∈ range (npr (a / 1024))
    --> ⊢ … + oc (a / 1024) (a % 1024) (2 * i + 1) * EE3 u m (1024 * (a / 1024) + (2 * i + 1)) b c d = (1 + sgn (rpar a + rpar b + rpar c + rpar d)) * (oc (a / 1024) (a % 1024) (2 * i) * EE3 u m (1024 * (a / 1024) + 2 * i) b c d)
    rw [f, ← flp_add, EE3_flp, oc_flp, Nat.div_add_mod]; simp only [sgn_add]; /-> ⊢ … + sgn (rpar a) * oc (a / 1024) (a % 1024) (2 * i) * (sgn (rpar b) * sgn (rpar c) * sgn (rpar d) * …) = (1 + sgn (rpar a) * sgn (rpar b) * sgn (rpar c) * sgn (rpar d)) * (oc (a / 1024) (a % 1024) (2 * i) * EE3 u m (1024 * (a / 1024) + 2 * i) b c d) -/ ring
  rw [this]; simp only [eg4_eq, ef4, eg3_val K hu, sgn]; /-> ⊢ (if (rpar a + rpar b + rpar c + rpar d) % 2 = 0 then 2 * ∑ x ∈ range (npr (a / 1024)), oc (a / 1024) (a % 1024) (2 * x) * EE3 u m (1024 * (a / 1024) + 2 * x) b c d else 0) = (1 + if (rpar a + rpar b + rpar c + rpar d) % 2 = 0 then 1 else -1) * ∑ x ∈ range (npr (a / 1024)), oc (a / 1024) (a % 1024) (2 * x) * EE3 u m (1024 * (a / 1024) + 2 * x) b c d -/ split_ifs <;> ring
theorem EE4_sw (m a b c d) : EE4 u m a b c d = EE4 u m c d a b := by
  simp only [EE4, EE3, EE2]
  --> ⊢ (otr a fun i => otr b fun j => otr c fun k => otr d fun l => ef0 u m i j k l) = otr c fun i => otr d fun j => otr a fun k => otr b fun l => ef0 u m i j k l
  conv_lhs => enter [2, i]; rw [otr_comm]; enter [2, k]; rw [otr_comm]
  --> ⊢ (otr a fun i => otr c fun k => otr d fun j => otr b fun i_1 => ef0 u m i i_1 k j) = …
  rw [otr_comm]; congr 1; ext k; rw [otr_comm]; congr 1; ext l; congr 1; ext i; congr 1; ext j; /-> k l i j : ℕ  ⊢ ef0 u m i j k l = ef0 u m k l i j -/ exact ef0_sw K hu ..
theorem erad_val (m a b c d) : erad u m a b c d = EE4 u m a b c d := by
  have h : ∀ a b c d, es4 u m a b c d = EE4 u m a b c d := by intro a b c d; simp only [es4, eg4_val K hu, EE4_sw K hu m c d a b, ite_self]
  have g : ∀ a b c d, EE4 u m (max a b) (min a b) c d = EE4 u m a b c d := by
    intro a b c d
    rcases le_total a b with l | l
    --> l : a ≤ b
    · rw [max_eq_right l, min_eq_left l]; simp only [EE4, EE3]; rw [otr_comm]; congr 1; ext i; congr 1; ext j; /-> i j : ℕ  ⊢ EE2 u m j i c d = EE2 u m i j c d -/ exact EE2_ab ..
    --> l : b ≤ a
    · rw [max_eq_left l, min_eq_right l]
  rw [erad, h, g, EE4_sw K hu, g, EE4_sw K hu]
end
theorem pR_prm (u) {m1 m2 m3 m4 a b c d : ℕ} (ha : shl a = lm m1) (hc : shl c = lm m2) (hb : shl b = lm m3) (hd : shl d = lm m4) :
    pR u (prm m1 a, prm m2 c) (prm m3 b, prm m4 d) = if m1 + m2 = m3 + m4 then ef0 u (dst m1 m3) a b c d else 0 := by
  have e : ((m1 : ℤ) - 9 + (m2 - 9) = m3 - 9 + (m4 - 9)) ↔ m1 + m2 = m3 + m4 := by omega
  have f : ((m1 : ℤ) - 9 - (m3 - 9)).natAbs = dst m1 m3 := by unfold dst; /-> ⊢ (↑m1 - 9 - (↑m3 - 9)).natAbs = m1 - m3 + (m3 - m1) -/ omega
  simp only [pR, pg2, prm, e, f, lm_eq]
  --> ⊢ (∑ x ∈ range (kn u), kc u x * if m1 + m2 = m3 + m4 then π ^ 3 * (tpair (dst m1 m3) (lm m1 + lm m3) (lm m2 + lm m4) (pa a + pa b) (pa c + pa d) (kt u x) * (dK (pb a) (pc a) (pb b) (pc b) * dK (pb c) (pc c) (pb d) (pc d) * zpair (pb a + pb b) (dC (pb a) (pc a) (pb b) (pc b)) (pb c + pb d) (dC (pb c) (pc c) (pb d) (pc d)) (kt u x))) else 0) = …
  split_ifs
  --> h✝ : m1 + m2 = m3 + m4  ⊢ ∑ x ∈ range (kn u), kc u x * (π ^ 3 * …) = ef0 u (dst m1 m3) a b c d
  · simp only [ef0, ha, hb, hc, hd, mul_sum, tpair, zpair]; exact sum_congr rfl fun _ _ => by ring
  --> h✝ : ¬m1 + m2 = m3 + m4  ⊢ ∑ x ∈ range (kn u), kc u x * 0 = 0
  · simp
theorem shl_ix {m i} (u) (hm : m < 19) (hi : i < 1024) : shl (1024 * (10 * u + lm m) + i) = lm m := by
  have := lm_lt hm; unfold shl; /-> this : lm m < 10  ⊢ (1024 * (10 * u + lm m) + i) / 1024 % 10 = lm m -/ omega
theorem tens_sg (p q) : tens (sg p) (sg q) = sg (p, q) := by simp [tens]
/-- four-linear form -/
def R4 (u : ℕ) (a b c d : V1) : ℝ := RR u (tens a b) (tens c d)
def OrbOK (u m k : ℕ) : Prop := m < 19 ∧ 10 * u + lm m < 15 ∧ k < nor (10 * u + lm m)
theorem lin_orb (F : Orb.Facts) {u m k} (h : OrbOK u m k) (L : V1 →ₗ[ℝ] ℝ) (f : ℕ → ℝ) (e : ∀ a, shl a = lm m → L (sg (prm m a)) = f a) :
    L (orb u m k) = otr (rix u m k) f := by
  obtain ⟨a, b, -⟩ := F.1 _ h.2.1
  --> a : npr (10 * u + lm m) ≤ 50;  b : nor (10 * u + lm m) ≤ 72
  have := h.2.2
  --> this : k < nor (10 * u + lm m)
  have e1 : rix u m k / 1024 = 10 * u + lm m := by unfold rix; /-> ⊢ (1024 * (10 * u + lm m) + k) / 1024 = 10 * u + lm m -/ omega
  have e2 : rix u m k % 1024 = k := by unfold rix; /-> ⊢ (1024 * (10 * u + lm m) + k) % 1024 = k -/ omega
  simp only [otr, e1, e2, orb, comb, map_sum, map_smul, smul_eq_mul]
  --> ⊢ ∑ x ∈ range (2 * npr (10 * u + lm m)), oc (10 * u + lm m) k x * L (sg (prm m (1024 * (10 * u + lm m) + x))) = ∑ x ∈ range (2 * npr (10 * u + lm m)), oc (10 * u + lm m) k x * f (1024 * (10 * u + lm m) + x)
  exact sum_congr rfl fun i hi => by rw [e _ (shl_ix u h.1 (by have := mem_range.1 hi; /-> i : ℕ;  hi : i ∈ range (2 * npr (10 * u + lm m));  this : i < 2 * npr (10 * u + lm m)  ⊢ i < 1024 -/ omega))]
theorem lin_orb' (F : Orb.Facts) {u m k} (h : OrbOK u m k) (L : V1 → ℝ) (hL : IsLinearMap ℝ L) (f : ℕ → ℝ) (e : ∀ a, shl a = lm m → L (sg (prm m a)) = f a) :
    L (orb u m k) = otr (rix u m k) f := lin_orb F h (hL.mk' L) f e
theorem R4_popo (F : Orb.Facts) {u m1 m2 m3 m4 k2 k4 a b} (h2 : OrbOK u m2 k2) (h4 : OrbOK u m4 k4) (ha : shl a = lm m1) (hb : shl b = lm m3) :
    RR u (tens (sg (prm m1 a)) (orb u m2 k2)) (tens (sg (prm m3 b)) (orb u m4 k4)) = (if m1 + m2 = m3 + m4 then 1 else 0) * EE2 u (dst m1 m3) a b (rix u m2 k2) (rix u m4 k4) := by
  simp only [EE2, ← otr_mul]
  --> ⊢ … = otr (rix u m2 k2) fun i => otr (rix u m4 k4) fun i_1 => … * ef0 u (dst m1 m3) a b i i_1
  refine lin_orb' F h2 (fun v => RR u (tens (sg (prm m1 a)) v) (tens (sg (prm m3 b)) (orb u m4 k4))) ⟨by simp, by simp⟩ _ fun c hc => ?_
  --> c : ℕ;  hc : shl c = lm m2
  --> ⊢ ((RR u) ((tens (sg (prm m1 a))) (sg (prm m2 c)))) … = otr (rix u m4 k4) fun i => … * ef0 u (dst m1 m3) a b c i
  refine lin_orb' F h4 (fun v => RR u (tens (sg (prm m1 a)) (sg (prm m2 c))) (tens (sg (prm m3 b)) v)) ⟨by simp, by simp⟩ _ fun d hd => ?_
  --> d : ℕ;  hd : shl d = lm m4
  --> ⊢ … ((tens (sg (prm m3 b))) (sg (prm m4 d))) = … * ef0 u (dst m1 m3) a b c d
  simp only [tens_sg, RR, bil_sg, pR_prm u ha hc hb hd, ite_mul, one_mul, zero_mul]
theorem eri_eq (K : KerOK) (F : Orb.Facts) {u m1 m2 m3 m4 k1 k2 k3 k4} (h1 : OrbOK u m1 k1) (h2 : OrbOK u m2 k2) (h3 : OrbOK u m3 k3) (h4 : OrbOK u m4 k4) :
    RR u (tens (orb u m1 k1) (orb u m2 k2)) (tens (orb u m3 k3) (orb u m4 k4)) = eri u m1 k1 m2 k2 m3 k3 m4 k4 := by
  rw [eri, erad_val K (by have := h1.2.1; omega), ← boole_mul]
  --> ⊢ … = (if m1 + m2 = m3 + m4 then 1 else 0) * EE4 u (dst m1 m3) (rix u m1 k1) (rix u m3 k3) (rix u m2 k2) (rix u m4 k4)
  simp only [EE4, EE3, ← otr_mul]
  --> ⊢ … = otr (rix u m1 k1) fun i => otr (rix u m3 k3) fun i_1 => … * EE2 u (dst m1 m3) i i_1 (rix u m2 k2) (rix u m4 k4)
  refine lin_orb' F h1 (fun v => RR u (tens v (orb u m2 k2)) (tens (orb u m3 k3) (orb u m4 k4))) ⟨by simp, by simp⟩ _ fun a ha => ?_
  --> a : ℕ;  ha : shl a = lm m1
  --> ⊢ ((RR u) ((tens (sg (prm m1 a))) (orb u m2 k2))) … = otr (rix u m3 k3) fun i => … * EE2 u (dst m1 m3) a i (rix u m2 k2) (rix u m4 k4)
  refine lin_orb' F h3 (fun v => RR u (tens (sg (prm m1 a)) (orb u m2 k2)) (tens v (orb u m4 k4))) ⟨by simp, by simp⟩ _ fun b hb => ?_
  --> b : ℕ;  hb : shl b = lm m3
  --> ⊢ … ((tens (sg (prm m3 b))) (orb u m4 k4)) = … * EE2 u (dst m1 m3) a b (rix u m2 k2) (rix u m4 k4)
  exact R4_popo F h2 h4 ha hb
end
end

-- Module Gem
def Gem.Facts : Prop :=
  (∀ «l» : ℕ, «l» < (10 : ℕ) → (((Numerics.«npr» «l») ≤ (Numerics.«gnU» «l»)) ∧ (∀ «j» : ℕ, «j» < (2 : ℕ) → (∀ «a» : ℕ, «a» < (Numerics.«gnT» «l») → (∀ «c» : ℕ, «c» < (13 : ℕ) → (((Numerics.«gix» «j» «l» «a» «c») < ((2 : ℕ) * (Numerics.«gnU» «l»))) ∧ (((Numerics.«dla» ((((1024 : ℕ) * «l») + (Numerics.«gix» «j» «l» «a» «c»)) / (2 : ℕ))) = (Numerics.«gla» «j» «l» «a»)) ∧ (((Numerics.«dlb» ((((1024 : ℕ) * «l») + (Numerics.«gix» «j» «l» «a» «c»)) / (2 : ℕ))) = (Numerics.«glb» «j» «c»)) ∧ ((Numerics.«pc» (((1024 : ℕ) * «l») + (Numerics.«gix» «j» «l» «a» «c»))) = (Numerics.«gzc» «j» «c»)))))))))) ∧
  (∀ «j» : ℕ, «j» < (2 : ℕ) → ((0 : ℝ) < (Numerics.«gN» «j»))) ∧
  True
section
noncomputable section
open Numerics Finset Real QM

def mirP (e : ℕ) (p : Pr) : Pr := { p with c := sgn e * p.c }
def mirE (e : ℕ) : V1 →ₗ[ℝ] V1 := lc fun p => sg (mirP e p)
def mir2 (e : ℕ) : V2 →ₗ[ℝ] V2 := lc fun p => sg (mirP e p.1, mirP e p.2)
def bar2 : V2 →ₗ[ℝ] V2 := lc fun p => sg (p.1.bar, p.2.bar)
theorem mirE_eq (e u) : mirE e u = if e % 2 = 0 then u else mir1 u := by
  induction u using lin_ind with
  --> p : Pr  ⊢ (mirE e) (sg p) = if e % 2 = 0 then sg p else mir1 (sg p)
  | h p => by_cases h : e % 2 = 0 <;> simp only [mirE, mir1, lc_sg, mirP, sgn, h, if_true, if_false, Pr.mir, one_mul, neg_mul]
  --> c : ℝ;  u v : Pr →₀ ℝ;  a : (mirE e) u = if e % 2 = 0 then u else mir1 u
  --> b : (mirE e) v = if e % 2 = 0 then v else mir1 v
  --> ⊢ (mirE e) (c • u + v) = if e % 2 = 0 then c • u + v else mir1 (c • u + v)
  | l c u v a b => simp only [map_add, map_smul, a, b]; /-> ⊢ ((c • if e % 2 = 0 then u else mir1 u) + if e % 2 = 0 then v else mir1 v) = if e % 2 = 0 then c • u + v else c • mir1 u + mir1 v -/ split_ifs <;> rfl
theorem SS_mirE (e u v) : SS (mirE e u) (mirE e v) = SS u v := by simp only [mirE_eq]; /-> ⊢ (SS (if e % 2 = 0 then u else mir1 u)) (if e % 2 = 0 then v else mir1 v) = (SS u) v -/ split_ifs <;> simp only [SS_mir]
theorem orb_mirE (e u m k) : mirE e (orb u m k) = sgn (e * rpar (rix u m k)) • orb u m k := by
  rw [mirE_eq, orb_mir]
  --> ⊢ (if e % 2 = 0 then orb u m k else sgn (rpar (1024 * (10 * u + lm m) + k)) • orb u m k) = …
  rcases Nat.mod_two_eq_zero_or_one e with h | h
  --> h : e % 2 = 0
  · simp [h, sgn, Nat.mul_mod]
  --> h : e % 2 = 1
  · rw [if_neg (by omega)]; congr 1; /-> ⊢ sgn (rpar (1024 * (10 * u + lm m) + k)) = sgn (e * rpar (rix u m k)) -/ exact sgn_congr (by simp [Nat.mul_mod, h, rix])
theorem mir2_tens (e u v) : mir2 e (tens u v) = tens (mirE e u) (mirE e v) := by
  induction u, v using bi_ind with
  --> p q : Pr  ⊢ (mir2 e) ((tens (sg p)) (sg q)) = (tens ((mirE e) (sg p))) ((mirE e) (sg q))
  | h p q => simp [mir2, mirE, tens_sg]
  --> c : ℝ;  u v w : Pr →₀ ℝ;  a : (mir2 e) ((tens u) w) = (tens ((mirE e) u)) ((mirE e) w)
  --> b : (mir2 e) ((tens v) w) = (tens ((mirE e) v)) ((mirE e) w)
  --> ⊢ (mir2 e) ((tens (c • u + v)) w) = (tens ((mirE e) (c • u + v))) ((mirE e) w)
  | l c u v w a b => simp [a, b]
  --> c : ℝ;  u v w : Pr →₀ ℝ;  a : (mir2 e) ((tens w) u) = (tens ((mirE e) w)) ((mirE e) u)
  --> b : (mir2 e) ((tens w) v) = (tens ((mirE e) w)) ((mirE e) v)
  --> ⊢ (mir2 e) ((tens w) (c • u + v)) = (tens ((mirE e) w)) ((mirE e) (c • u + v))
  | r c u v w a b => simp [a, b]
theorem bar2_tens (u v) : bar2 (tens u v) = tens (bar1 u) (bar1 v) := by
  induction u, v using bi_ind with
  --> p q : Pr  ⊢ bar2 ((tens (sg p)) (sg q)) = (tens (bar1 (sg p))) (bar1 (sg q))
  | h p q => simp [bar2, bar1, tens_sg]
  --> c : ℝ;  u v w : Pr →₀ ℝ;  a : bar2 ((tens u) w) = (tens (bar1 u)) (bar1 w)
  --> b : bar2 ((tens v) w) = (tens (bar1 v)) (bar1 w)
  --> ⊢ bar2 ((tens (c • u + v)) w) = (tens (bar1 (c • u + v))) (bar1 w)
  | l c u v w a b => simp [a, b]
  --> c : ℝ;  u v w : Pr →₀ ℝ;  a : bar2 ((tens w) u) = (tens (bar1 w)) (bar1 u)
  --> b : bar2 ((tens w) v) = (tens (bar1 w)) (bar1 v)
  --> ⊢ bar2 ((tens w) (c • u + v)) = (tens (bar1 w)) (bar1 (c • u + v))
  | r c u v w a b => simp [a, b]
theorem sgn_dif (e) (c C : ℝ) : (sgn e * c - sgn e * C) ^ 2 = (c - C) ^ 2 := by linear_combination (c - C) ^ 2 * sgn_sq e
theorem RR_mir (u e v w) : RR u (mir2 e v) (mir2 e w) = RR u v w := by
  induction v, w using bi_ind with
  | h p q =>
    --> p q : Pr × Pr  ⊢ ((RR u) ((mir2 e) (sg p))) ((mir2 e) (sg q)) = ((RR u) (sg p)) (sg q)
    have a : ∀ b c B C, dK b (sgn e * c) B (sgn e * C) = dK b c B C := by intros; /-> b✝ c✝ B✝ C✝ : ℝ  ⊢ dK b✝ (sgn e * c✝) B✝ (sgn e * C✝) = dK b✝ c✝ B✝ C✝ -/ simp only [dK, sgn_dif]
    have b : ∀ b c B C, dC b (sgn e * c) B (sgn e * C) = sgn e * dC b c B C := by intros; unfold dC; /-> b✝ c✝ B✝ C✝ : ℝ  ⊢ (b✝ * (sgn e * c✝) + B✝ * (sgn e * C✝)) / (b✝ + B✝) = sgn e * ((b✝ * c✝ + B✝ * C✝) / (b✝ + B✝)) -/ ring
    have c : ∀ b c B C t, zpair b (sgn e * c) B (sgn e * C) t = zpair b c B C t := by intros; /-> b✝ c✝ B✝ C✝ t✝ : ℝ  ⊢ zpair b✝ (sgn e * c✝) B✝ (sgn e * C✝) t✝ = zpair b✝ c✝ B✝ C✝ t✝ -/ simp only [zpair, sgn_dif]
    simp only [mir2, lc_sg, RR, bil_sg, pR, pg2, mirP, a, b, c]; try rfl
  --> c : ℝ;  u v w : Pr × Pr →₀ ℝ;  a : ((RR u✝) ((mir2 e) u)) ((mir2 e) w) = ((RR u✝) u) w
  --> b : ((RR u✝) ((mir2 e) v)) ((mir2 e) w) = ((RR u✝) v) w
  --> ⊢ ((RR u✝) ((mir2 e) (c • u + v))) ((mir2 e) w) = ((RR u✝) (c • u + v)) w
  | l c u v w a b => simp [a, b]
  --> c : ℝ;  u v w : Pr × Pr →₀ ℝ;  a : ((RR u✝) ((mir2 e) w)) ((mir2 e) u) = ((RR u✝) w) u
  --> b : ((RR u✝) ((mir2 e) w)) ((mir2 e) v) = ((RR u✝) w) v
  --> ⊢ ((RR u✝) ((mir2 e) w)) ((mir2 e) (c • u + v)) = ((RR u✝) w) (c • u + v)
  | r c u v w a b => simp [a, b]
theorem RR_bar (u v w) : RR u (bar2 v) (bar2 w) = RR u v w := by
  induction v, w using bi_ind with
  | h p q =>
    --> p q : Pr × Pr  ⊢ ((RR u) (bar2 (sg p))) (bar2 (sg q)) = ((RR u) (sg p)) (sg q)
    have a : (-p.1.m - -q.1.m).natAbs = (p.1.m - q.1.m).natAbs := by omega
    have b : -p.1.m + -p.2.m = -q.1.m + -q.2.m ↔ p.1.m + p.2.m = q.1.m + q.2.m := by omega
    simp only [bar2, lc_sg, RR, bil_sg, pR, pg2, Pr.bar, a, b, Int.natAbs_neg]
  --> c : ℝ;  u v w : Pr × Pr →₀ ℝ;  a : ((RR u✝) (bar2 u)) (bar2 w) = ((RR u✝) u) w
  --> b : ((RR u✝) (bar2 v)) (bar2 w) = ((RR u✝) v) w
  --> ⊢ ((RR u✝) (bar2 (c • u + v))) (bar2 w) = ((RR u✝) (c • u + v)) w
  | l c u v w a b => simp [a, b]
  --> c : ℝ;  u v w : Pr × Pr →₀ ℝ;  a : ((RR u✝) (bar2 w)) (bar2 u) = ((RR u✝) w) u
  --> b : ((RR u✝) (bar2 w)) (bar2 v) = ((RR u✝) w) v
  --> ⊢ ((RR u✝) (bar2 w)) (bar2 (c • u + v)) = ((RR u✝) w) (c • u + v)
  | r c u v w a b => simp [a, b]
theorem mir2_mir2 (e f v) : mir2 e (mir2 f v) = mir2 ((e + f) % 2) v := by
  induction v using lin_ind with
  --> p : Pr × Pr  ⊢ (mir2 e) ((mir2 f) (sg p)) = (mir2 ((e + f) % 2)) (sg p)
  | h p => simp only [mir2, lc_sg, mirP, sgn_congr (Nat.mod_mod (e + f) 2), sgn_add, mul_assoc]
  --> c : ℝ;  u v : Pr × Pr →₀ ℝ;  a : (mir2 e) ((mir2 f) u) = (mir2 ((e + f) % 2)) u
  --> b : (mir2 e) ((mir2 f) v) = (mir2 ((e + f) % 2)) v
  --> ⊢ (mir2 e) ((mir2 f) (c • u + v)) = (mir2 ((e + f) % 2)) (c • u + v)
  | l c u v a b => simp [a, b]
theorem mir2_zero (v) : mir2 0 v = v := by
  induction v using lin_ind with
  --> p : Pr × Pr  ⊢ (mir2 0) (sg p) = sg p
  | h p => simp [mir2, mirP, sgn]
  --> c : ℝ;  u v : Pr × Pr →₀ ℝ;  a : (mir2 0) u = u;  b : (mir2 0) v = v
  --> ⊢ (mir2 0) (c • u + v) = c • u + v
  | l c u v a b => simp [a, b]

def gP (j m a c : ℕ) : Pr := ⟨(m : ℤ) - 9, gta j (lm m) a, gzb j c, gzc j c, exp_pos _, exp_pos _⟩
def gPP (j m a b c d : ℕ) : V2 := sg (gP j m a c, (gP j m b d).bar)
def G0 (j : ℕ) : V2 := ∑ s ∈ range (grk j), ∑ m ∈ range 19, ∑ a ∈ range (gnT (lm m)), ∑ b ∈ range (gnT (lm m)),
  gT j s (lm m) a b • ∑ c ∈ range 13, ∑ d ∈ range 13, gZ j s c d • gPP j m a b c d
def gCT (j s : ℕ) (f : ℕ → ℕ → ℕ → ℝ) : ℝ := ∑ m ∈ range 19, ∑ a ∈ range (gnT (lm m)), ∑ b ∈ range (gnT (lm m)), gT j s (lm m) a b * f m a b
def gCZ (j s : ℕ) (g : ℕ → ℕ → ℝ) : ℝ := ∑ c ∈ range 13, ∑ d ∈ range 13, gZ j s c d * g c d
theorem rsum {M : Type*} [AddCommMonoid M] {n : ℕ} {f g : ℕ → M} (h : ∀ i, i < n → f i = g i) : ∑ i ∈ range n, f i = ∑ i ∈ range n, g i :=
  sum_congr rfl fun i hi => h i (mem_range.1 hi)
theorem lin_G0 (j) (L : V2 →ₗ[ℝ] ℝ) (n : ℕ) (w : ℕ → ℝ) (f : ℕ → ℕ → ℕ → ℕ → ℝ) (g : ℕ → ℕ → ℕ → ℝ)
    (h : ∀ m < 19, ∀ a < gnT (lm m), ∀ b < gnT (lm m), ∀ c d, L (gPP j m a b c d) = ∑ t ∈ range n, w t * (f t m a b * g t c d)) :
    L (G0 j) = ∑ t ∈ range n, w t * ∑ s ∈ range (grk j), gCT j s (f t) * gCZ j s (g t) := by
  simp only [G0, map_sum, map_smul, smul_eq_mul, gCT, sum_mul, mul_sum]
  --> ⊢ ∑ x ∈ range (grk j), ∑ x_1 ∈ range 19, ∑ x_2 ∈ range (gnT (lm x_1)), ∑ x_3 ∈ range (gnT (lm x_1)), ∑ x_4 ∈ range 13, ∑ i ∈ range 13, gT j x (lm x_1) x_2 x_3 * (gZ j x x_4 i * L (gPP j x_1 x_2 x_3 x_4 i)) = ∑ x ∈ range n, ∑ x_1 ∈ range (grk j), ∑ x_2 ∈ range 19, ∑ x_3 ∈ range (gnT (lm x_2)), ∑ i ∈ range (gnT (lm x_2)), w x * (gT j x_1 (lm x_2) x_3 i * f x x_2 x_3 i * gCZ j x_1 (g x))
  rw [sum_comm (s := range n)]; refine rsum fun s _ => ?_
  --> s : ℕ;  x✝ : s < grk j
  --> ⊢ ∑ x ∈ range 19, ∑ x_1 ∈ range (gnT (lm x)), ∑ x_2 ∈ range (gnT (lm x)), ∑ x_3 ∈ range 13, ∑ i ∈ range 13, gT j s (lm x) x_1 x_2 * (gZ j s x_3 i * L (gPP j x x_1 x_2 x_3 i)) = ∑ x ∈ range n, ∑ x_1 ∈ range 19, ∑ x_2 ∈ range (gnT (lm x_1)), ∑ i ∈ range (gnT (lm x_1)), w x * (gT j s (lm x_1) x_2 i * f x x_1 x_2 i * gCZ j s (g x))
  rw [sum_comm (s := range n)]; refine rsum fun m hm => ?_
  --> m : ℕ;  hm : m < 19
  --> ⊢ ∑ x ∈ range (gnT (lm m)), ∑ x_1 ∈ range (gnT (lm m)), ∑ x_2 ∈ range 13, ∑ i ∈ range 13, gT j s (lm m) x x_1 * (gZ j s x_2 i * L (gPP j m x x_1 x_2 i)) = ∑ x ∈ range n, ∑ x_1 ∈ range (gnT (lm m)), ∑ i ∈ range (gnT (lm m)), w x * (gT j s (lm m) x_1 i * f x m x_1 i * gCZ j s (g x))
  rw [sum_comm (s := range n)]; refine rsum fun a ha => ?_
  --> a : ℕ;  ha : a < gnT (lm m)
  --> ⊢ ∑ x ∈ range (gnT (lm m)), ∑ x_1 ∈ range 13, ∑ i ∈ range 13, gT j s (lm m) a x * (gZ j s x_1 i * L (gPP j m a x x_1 i)) = ∑ x ∈ range n, ∑ i ∈ range (gnT (lm m)), w x * (gT j s (lm m) a i * f x m a i * gCZ j s (g x))
  rw [sum_comm (s := range n)]; refine rsum fun b hb => ?_
  --> b : ℕ;  hb : b < gnT (lm m)
  --> ⊢ ∑ x ∈ range 13, ∑ i ∈ range 13, gT j s (lm m) a b * (gZ j s x i * L (gPP j m a b x i)) = ∑ x ∈ range n, w x * (gT j s (lm m) a b * f x m a b * gCZ j s (g x))
  simp only [gCZ, mul_sum, h m hm a ha b hb]
  --> ⊢ ∑ x ∈ range 13, ∑ x_1 ∈ range 13, ∑ i ∈ range n, gT j s (lm m) a b * (gZ j s x x_1 * (w i * (f i m a b * g i x x_1))) = ∑ x ∈ range n, ∑ x_1 ∈ range 13, ∑ i ∈ range 13, w x * (gT j s (lm m) a b * f x m a b * (gZ j s x_1 i * g x x_1 i))
  rw [sum_comm (s := range n)]; refine rsum fun c _ => ?_
  --> c : ℕ;  x✝ : c < 13
  --> ⊢ ∑ x ∈ range 13, ∑ i ∈ range n, gT j s (lm m) a b * (gZ j s c x * (w i * (f i m a b * g i c x))) = ∑ x ∈ range n, ∑ i ∈ range 13, w x * (gT j s (lm m) a b * f x m a b * (gZ j s c i * g x c i))
  rw [sum_comm (s := range n)]; /-> ⊢ … = ∑ y ∈ range 13, ∑ x ∈ range n, w x * (gT j s (lm m) a b * f x m a b * (gZ j s c y * g x c y)) -/ exact rsum fun d _ => rsum fun t _ => by ring

theorem lm_add (l) : lm (9 + l) = l := by unfold lm dst; /-> ⊢ 9 + l - 9 + (9 - (9 + l)) = l -/ omega
theorem lm_sub {l} (h : l < 10) : lm (9 - l) = l := by unfold lm dst; /-> ⊢ 9 - l - 9 + (9 - (9 - l)) = l -/ omega
theorem G0_prm (j x y) {l} (hl : l < 10) : RR 0 (G0 j) (sg (prm (9 + l) x, prm (9 - l) y)) = π ^ 3 * ∑ t ∈ range (kn 0), kc 0 t * gpt j l x y (kt 0 t) := by
  refine (lin_G0 j ((RR 0).flip _) (kn 0) (fun t => π ^ 3 * kc 0 t)
    (fun t m a b => if a < gnT (lm m) ∧ b < gnT (lm m) then tpair (dst m (9 + l)) (lm m + l) (lm m + l) (gta j (lm m) a + pa x) (gta j (lm m) b + pa y) (kt 0 t) else 0)
    (fun t c d => dK (gzb j c) (gzc j c) (pb x) (pc x) * dK (gzb j d) (gzc j d) (pb y) (pc y) *
      zpair (gzb j c + pb x) (dC (gzb j c) (gzc j c) (pb x) (pc x)) (gzb j d + pb y) (dC (gzb j d) (gzc j d) (pb y) (pc y)) (kt 0 t)) ?_).trans ?_
  · intro m hm a ha b hb c d
    --> m : ℕ;  hm : m < 19;  a : ℕ;  ha : a < gnT (lm m);  b : ℕ;  hb : b < gnT (lm m);  c d : ℕ  ⊢ (long)
    have e : ((m : ℤ) - 9 - ((9 + l : ℕ) - 9)).natAbs = dst m (9 + l) := by unfold dst; /-> ⊢ (↑m - 9 - (↑(9 + l) - 9)).natAbs = m - (9 + l) + (9 + l - m) -/ omega
    simp only [LinearMap.flip_apply, RR, gPP, bil_sg, pR]
    refine rsum fun t _ => ?_
    --> t : ℕ;  x✝ : t < kn 0  ⊢ (long)
    rw [pg2, if_pos (by simp only [gP, Pr.bar, prm]; omega), if_pos ⟨ha, hb⟩]
    simp only [gP, Pr.bar, prm, e, Int.natAbs_neg, lm_eq, lm_add, lm_sub hl]; ring
  · rw [mul_sum]; exact rsum fun t _ => by rw [mul_assoc]; /-> t : ℕ;  x✝ : t < kn 0  ⊢ (long) -/ rfl

def oo (m p q : ℕ) : V2 := tens (orb 0 m p) (orb 0 (18 - m) q)
def Gc (j : ℕ) : V2 := ∑ m ∈ range 19, ∑ p ∈ range (nor (lm m)), ∑ q ∈ range (nor (lm m)), gc j (lm m) p q • oo m p q
def G1 (j : ℕ) : V2 := G0 j - Gc j
theorem refl19 {M : Type*} [AddCommMonoid M] {f g : ℕ → M} (h : ∀ m, m < 19 → f m = g (18 - m)) : ∑ m ∈ range 19, f m = ∑ m ∈ range 19, g m :=
  (rsum h).trans (sum_range_reflect g 19)
theorem oo_bar {m} (hm : m < 19) (p q) : bar2 (oo m p q) = oo (18 - m) p q := by
  rw [oo, bar2_tens, orb_bar hm, orb_bar (by omega), oo]
theorem gP_bar {m} (hm : m < 19) (j a c) : (gP j m a c).bar = gP j (18 - m) a c := by
  ext <;> simp only [gP, Pr.bar, lm_bar hm]; omega
theorem G0_bar (j) : bar2 (G0 j) = G0 j := by
  simp only [G0, map_sum, map_smul]
  --> ⊢ ∑ x ∈ range (grk j), ∑ x_1 ∈ range 19, ∑ x_2 ∈ range (gnT (lm x_1)), ∑ x_3 ∈ range (gnT (lm x_1)), gT j x (lm x_1) x_2 x_3 • ∑ x_4 ∈ range 13, ∑ x_5 ∈ range 13, gZ j x x_4 x_5 • bar2 (gPP j x_1 x_2 x_3 x_4 x_5) = ∑ s ∈ range (grk j), ∑ m ∈ range 19, ∑ a ∈ range (gnT (lm m)), ∑ b ∈ range (gnT (lm m)), gT j s (lm m) a b • ∑ c ∈ range 13, ∑ d ∈ range 13, gZ j s c d • gPP j m a b c d
  refine rsum fun s _ => refl19 fun m hm => ?_
  --> s : ℕ;  x✝ : s < grk j;  m : ℕ;  hm : m < 19
  --> ⊢ ∑ x ∈ range (gnT (lm m)), ∑ x_1 ∈ range (gnT (lm m)), gT j s (lm m) x x_1 • ∑ x_2 ∈ range 13, ∑ x_3 ∈ range 13, gZ j s x_2 x_3 • bar2 (gPP j m x x_1 x_2 x_3) = ∑ a ∈ range (gnT (lm (18 - m))), ∑ b ∈ range (gnT (lm (18 - m))), gT j s (lm (18 - m)) a b • ∑ c ∈ range 13, ∑ d ∈ range 13, gZ j s c d • gPP j (18 - m) a b c d
  simp only [lm_bar hm, gPP, bar2, lc_sg, gP_bar hm]
theorem Gc_bar (j) : bar2 (Gc j) = Gc j := by
  simp only [Gc, map_sum, map_smul]
  --> ⊢ ∑ x ∈ range 19, ∑ x_1 ∈ range (nor (lm x)), ∑ x_2 ∈ range (nor (lm x)), gc j (lm x) x_1 x_2 • bar2 (oo x x_1 x_2) = ∑ m ∈ range 19, ∑ p ∈ range (nor (lm m)), ∑ q ∈ range (nor (lm m)), gc j (lm m) p q • oo m p q
  exact refl19 fun m hm => by simp only [lm_bar hm, oo_bar hm]
theorem tens_comb (m M h n N c d) : tens (comb m h n c) (comb M h N d) =
    ∑ x ∈ range n, ∑ y ∈ range N, (c x * d y) • sg (prm m (1024 * h + x), prm M (1024 * h + y)) := by
  rw [comb, map_sum, LinearMap.sum_apply]
  --> ⊢ ∑ d_1 ∈ range n, (tens (c d_1 • sg (prm m (1024 * h + d_1)))) (comb M h N d) = …
  simp only [comb, map_sum, map_smul, LinearMap.smul_apply, tens_sg, smul_sum, smul_smul]
  --> ⊢ ∑ d_1 ∈ range n, ∑ x ∈ range N, (d x * c d_1) • sg (prm m (1024 * h + d_1), prm M (1024 * h + x)) = …
  try exact rsum fun _ _ => rsum fun _ _ => by rw [mul_comm]
theorem oo_pos {G : V2} (h : bar2 G = G) {m} (hm : m < 19) (p q) : RR 0 G (oo m p q) = RR 0 G (tens (orb 0 (9 + lm m) p) (orb 0 (9 - lm m) q)) := by
  by_cases c : 9 ≤ m
  --> c : 9 ≤ m
  · have := lm_eq m; /-> this : (↑m - 9).natAbs = lm m -/ rw [oo, show 9 + lm m = m by omega, show 9 - lm m = 18 - m by omega]
  --> c : ¬9 ≤ m
  · rw [← RR_bar, h, oo_bar hm, oo]; have := lm_eq m; /-> this : (↑m - 9).natAbs = lm m  ⊢ ((RR 0) G) ((tens (orb 0 (18 - m) p)) (orb 0 (18 - (18 - m)) q)) = … -/ rw [show 9 + lm m = 18 - m by omega, show 9 - lm m = 18 - (18 - m) by omega]
theorem gpq_eq (j l x y t) : gpq j l (1024 * l + x) (1024 * l + y) (x / 2) (y / 2) t (kt 0 t) = gpt j l (1024 * l + x) (1024 * l + y) (kt 0 t) := by
  have e : ∀ x, pa (1024 * l + 2 * (x / 2)) = pa (1024 * l + x) := fun x => by unfold pa; congr 2; /-> ⊢ (1024 * l + 2 * (x / 2)) / 2 = (1024 * l + x) / 2 -/ omega
  have h : ∀ x y s, gpT x y j t s l = ∑ m ∈ range 19, ∑ a ∈ range (gnT (lm m)), ∑ b ∈ range (gnT (lm m)), gT j s (lm m) a b * gpE x y j t m a b l := by
    intro x y s; unfold gpT; /-> s : ℕ  ⊢ (if l = 0 then gpT0 x y j t s else if l = 1 then gpT1 x y j t s else if l = 2 then gpT2 x y j t s else if l = 3 then gpT3 x y j t s else …) = ∑ m ∈ range 19, ∑ a ∈ range (gnT (lm m)), ∑ b ∈ range (gnT (lm m)), gT j s (lm m) a b * gpE x y j t m a b l -/ split_ifs <;> subst_vars <;> rfl
  simp only [gpq, gpt, h, gpE, e]
theorem goo_eq (j) {m p q} (hm : m < 19) (hp : p < nor (lm m)) (hq : q < nor (lm m)) : RR 0 (G0 j) (oo m p q) = goo p q j (lm m) := by
  have hl := lm_lt hm
  --> hl : lm m < 10
  rw [oo_pos (G0_bar j) hm, goo, if_pos ⟨hp, hq⟩]
  --> ⊢ ((RR 0) (G0 j)) ((tens (orb 0 (9 + lm m) p)) (orb 0 (9 - lm m) q)) = ∑ x ∈ range (2 * npr (lm m)), oc (lm m) p x * ∑ y ∈ range (2 * npr (lm m)), oc (lm m) q y * gpp x y j (lm m)
  simp only [orb, lm_add, lm_sub hl, mul_zero, zero_add, tens_comb, map_sum, map_smul, G0_prm _ _ _ hl]
  --> ⊢ ∑ x ∈ range (2 * npr (lm m)), ∑ x_1 ∈ range (2 * npr (lm m)), (oc (lm m) p x * oc (lm m) q x_1) • (π ^ 3 * ∑ t ∈ range (kn 0), kc 0 t * gpt j (lm m) (1024 * lm m + x) (1024 * lm m + x_1) (kt 0 t)) = …
  refine rsum fun x hx => ?_
  --> x : ℕ;  hx : x < 2 * npr (lm m)
  --> ⊢ ∑ x_1 ∈ range (2 * npr (lm m)), (oc (lm m) p x * oc (lm m) q x_1) • (π ^ 3 * ∑ t ∈ range (kn 0), kc 0 t * gpt j (lm m) (1024 * lm m + x) (1024 * lm m + x_1) (kt 0 t)) = oc (lm m) p x * ∑ y ∈ range (2 * npr (lm m)), oc (lm m) q y * gpp x y j (lm m)
  rw [mul_sum]; refine rsum fun y hy => ?_
  --> y : ℕ;  hy : y < 2 * npr (lm m)
  --> ⊢ (oc (lm m) p x * oc (lm m) q y) • (π ^ 3 * ∑ t ∈ range (kn 0), kc 0 t * gpt j (lm m) (1024 * lm m + x) (1024 * lm m + y) (kt 0 t)) = oc (lm m) p x * (oc (lm m) q y * gpp x y j (lm m))
  rw [gpp, if_pos ⟨hx, hy⟩, smul_eq_mul, mul_assoc]; /-> ⊢ oc (lm m) p x * (oc (lm m) q y * …) = oc (lm m) p x * (oc (lm m) q y * (π ^ 3 * ∑ t ∈ range (kn 0), kc 0 t * gpq j (lm m) (1024 * lm m + x) (1024 * lm m + y) (x / 2) (y / 2) t (kt 0 t))) -/ simp only [gpq_eq]
theorem ok0 {m k} (hm : m < 19) (hk : k < nor (lm m)) : OrbOK 0 m k := ⟨hm, by have := lm_lt hm; omega, by simpa using hk⟩
theorem gop_eq (K : KerOK) (F : Orb.Facts) (j) {m p q} (hm : m < 19) (hp : p < nor (lm m)) (hq : q < nor (lm m)) :
    RR 0 (G1 j) (oo m p q) = gop p q j (lm m) := by
  have hl := lm_lt hm
  --> hl : lm m < 10
  rw [G1, map_sub, LinearMap.sub_apply, goo_eq j hm hp hq, gop, if_pos ⟨hp, hq⟩, oo_pos (Gc_bar j) hm]
  --> ⊢ goo p q j (lm m) - ((RR 0) (Gc j)) ((tens (orb 0 (9 + lm m) p)) (orb 0 (9 - lm m) q)) = goo p q j (lm m) - ∑ m_1 ∈ range 19, ∑ p_1 ∈ range (nor (lm m_1)), ∑ q_1 ∈ range (nor (lm m_1)), gc j (lm m_1) p_1 q_1 * eri 0 m_1 p_1 (18 - m_1) q_1 (9 + lm m) p (9 - lm m) q
  congr 1
  --> ⊢ ((RR 0) (Gc j)) ((tens (orb 0 (9 + lm m) p)) (orb 0 (9 - lm m) q)) = ∑ m_1 ∈ range 19, ∑ p_1 ∈ range (nor (lm m_1)), ∑ q_1 ∈ range (nor (lm m_1)), gc j (lm m_1) p_1 q_1 * eri 0 m_1 p_1 (18 - m_1) q_1 (9 + lm m) p (9 - lm m) q
  simp only [Gc, map_sum, map_smul, LinearMap.sum_apply, LinearMap.smul_apply, smul_eq_mul]
  --> ⊢ ∑ x ∈ range 19, ∑ x_1 ∈ range (nor (lm x)), ∑ x_2 ∈ range (nor (lm x)), gc j (lm x) x_1 x_2 * ((RR 0) (oo x x_1 x_2)) … = …
  refine rsum fun M hM => rsum fun P hP => rsum fun Q hQ => ?_
  --> M : ℕ;  hM : M < 19;  P : ℕ;  hP : P < nor (lm M);  Q : ℕ;  hQ : Q < nor (lm M)
  --> ⊢ gc j (lm M) P Q * ((RR 0) (oo M P Q)) … = gc j (lm M) P Q * eri 0 M P (18 - M) Q (9 + lm m) p (9 - lm m) q
  rw [oo, eri_eq K F (ok0 hM hP) (ok0 (by omega) (by rwa [lm_bar hM])) (ok0 (by omega) (by rwa [lm_add])) (ok0 (by omega) (by rwa [lm_sub hl]))]

def Rt (t : ℝ) : V2 →ₗ[ℝ] V2 →ₗ[ℝ] ℝ := bil fun p q => pg2 t p.1 p.2 q.1 q.2
theorem RR_Rt (u v w) : RR u v w = ∑ t ∈ range (kn u), kc u t * Rt (kt u t) v w := by
  induction v, w using bi_ind with
  --> p q : Pr × Pr  ⊢ ((RR u) (sg p)) (sg q) = ∑ t ∈ range (kn u), kc u t * ((Rt (kt u t)) (sg p)) (sg q)
  | h p q => simp only [RR, Rt, bil_sg, pR]
  --> c : ℝ;  u v w : Pr × Pr →₀ ℝ;  a : ((RR u✝) u) w = ∑ t ∈ range (kn u✝), kc u✝ t * ((Rt (kt u✝ t)) u) w
  --> b : ((RR u✝) v) w = ∑ t ∈ range (kn u✝), kc u✝ t * ((Rt (kt u✝ t)) v) w
  --> ⊢ ((RR u✝) (c • u + v)) w = ∑ t ∈ range (kn u✝), kc u✝ t * ((Rt (kt u✝ t)) (c • u + v)) w
  | l c u v w a b => simp [a, b, mul_add, sum_add_distrib, mul_sum, mul_left_comm]
  --> c : ℝ;  u v w : Pr × Pr →₀ ℝ;  a : ((RR u✝) w) u = ∑ t ∈ range (kn u✝), kc u✝ t * ((Rt (kt u✝ t)) w) u
  --> b : ((RR u✝) w) v = ∑ t ∈ range (kn u✝), kc u✝ t * ((Rt (kt u✝ t)) w) v
  --> ⊢ ((RR u✝) w) (c • u + v) = ∑ t ∈ range (kn u✝), kc u✝ t * ((Rt (kt u✝ t)) w) (c • u + v)
  | r c u v w a b => simp [a, b, mul_add, sum_add_distrib, mul_sum, mul_left_comm]
theorem ggt_eq (t j J e) : Rt (kt 0 t) (G0 j) (mir2 e (G0 J)) = π ^ 3 * ggt t j J e := by
  let T := fun M A B m a b => if a < gnT (lm m) ∧ b < gnT (lm m) ∧ A < gnT (lm M) ∧ B < gnT (lm M) then
    tpair (dst m M) (lm m + lm M) (lm m + lm M) (gta j (lm m) a + gta J (lm M) A) (gta j (lm m) b + gta J (lm M) B) (kt 0 t) else 0
  let Z := fun C D c d => dK (gzb j c) (gzc j c) (gzb J C) (sgn e * gzc J C) * dK (gzb j d) (gzc j d) (gzb J D) (sgn e * gzc J D) *
    zpair (gzb j c + gzb J C) (dC (gzb j c) (gzc j c) (gzb J C) (sgn e * gzc J C)) (gzb j d + gzb J D) (dC (gzb j d) (gzc j d) (gzb J D) (sgn e * gzc J D)) (kt 0 t)
  refine (lin_G0 J (Rt (kt 0 t) (G0 j) ∘ₗ mir2 e) (grk j) (fun _ => π ^ 3) (fun s M A B => gCT j s (T M A B)) (fun s C D => gCZ j s (Z C D)) ?_).trans ?_
  --> ⊢ ∀ m < 19, ∀ a < gnT (lm m), ∀ b < gnT (lm m), ∀ (c d : ℕ), ((Rt (kt 0 t)) (G0 j) ∘ₗ mir2 e) (gPP J m a b c d) = ∑ t ∈ range (grk j), π ^ 3 * (gCT j t (T m a b) * gCZ j t (Z c d))
  · intro M hM A hA B hB C D
    --> M : ℕ;  hM : M < 19;  A : ℕ;  hA : A < gnT (lm M);  B : ℕ;  hB : B < gnT (lm M);  C D : ℕ
    --> ⊢ ((Rt (kt 0 t)) (G0 j) ∘ₗ mir2 e) (gPP J M A B C D) = ∑ t ∈ range (grk j), π ^ 3 * (gCT j t (T M A B) * gCZ j t (Z C D))
    refine (lin_G0 j ((Rt (kt 0 t)).flip (mir2 e (gPP J M A B C D))) 1 (fun _ => π ^ 3) (fun _ => T M A B) (fun _ => Z C D) ?_).trans (by rw [sum_range_one, mul_sum])
    --> ⊢ ∀ m < 19, ∀ a < gnT (lm m), ∀ b < gnT (lm m), ∀ (c d : ℕ), ((Rt (kt 0 t)).flip ((mir2 e) (gPP J M A B C D))) (gPP j m a b c d) = ∑ t ∈ range 1, π ^ 3 * (T M A B m a b * Z C D c d)
    intro m hm a ha b hb c d
    --> m : ℕ;  hm : m < 19;  a : ℕ;  ha : a < gnT (lm m);  b : ℕ;  hb : b < gnT (lm m);  c d : ℕ
    have e : ((m : ℤ) - 9 - (M - 9)).natAbs = dst m M := by unfold dst; /-> ⊢ (↑m - 9 - (↑M - 9)).natAbs = m - M + (M - m) -/ omega
    --> ⊢ ((Rt (kt 0 t)).flip ((mir2 e✝) (gPP J M A B C D))) (gPP j m a b c d) = …
    simp only [LinearMap.flip_apply, Rt, gPP, mir2, lc_sg, bil_sg, sum_range_one, T, Z]
    rw [pg2, if_pos (by simp only [gP, Pr.bar, mirP]; omega), if_pos ⟨ha, hb, hA, hB⟩]
    simp only [gP, Pr.bar, mirP, e, Int.natAbs_neg, lm_eq]
  --> ⊢ (∑ t ∈ range (grk j), π ^ 3 * ∑ s ∈ range (grk J), (gCT J s fun M A B => gCT j t (T M A B)) * gCZ J s fun C D => gCZ j t (Z C D)) = π ^ 3 * ggt t j J e
  · rw [← mul_sum]; /-> ⊢ (π ^ 3 * ∑ i ∈ range (grk j), ∑ s ∈ range (grk J), (gCT J s fun M A B => gCT j i (T M A B)) * gCZ J s fun C D => gCZ j i (Z C D)) = π ^ 3 * ggt t j J e -/ rfl
theorem oo_mir (e) {m} (hm : m < 19) (p q) : mir2 e (oo m p q) = sgn (e * (rpar (rix 0 m p) + rpar (rix 0 m q))) • oo m p q := by
  simp only [oo, mir2_tens, orb_mirE, map_smul, LinearMap.smul_apply, smul_smul, rix, lm_bar hm, mul_add e, sgn_add]
  --> ⊢ (sgn (e * rpar (1024 * (10 * 0 + lm m) + q)) * sgn (e * rpar (1024 * (10 * 0 + lm m) + p))) • (tens (orb 0 m p)) (orb 0 (18 - m) q) = (sgn (e * rpar (1024 * (10 * 0 + lm m) + p)) * sgn (e * rpar (1024 * (10 * 0 + lm m) + q))) • (tens (orb 0 m p)) (orb 0 (18 - m) q)
  try rw [mul_comm]
theorem RR_mirl (u e v w) : RR u (mir2 e v) w = RR u v (mir2 e w) := by
  rw [← RR_mir u e, mir2_mir2, show (e + e) % 2 = 0 by omega, mir2_zero]
theorem ggp_eq (K : KerOK) (F : Orb.Facts) (j J e) : RR 0 (G1 j) (mir2 e (G1 J)) = ggp j J e := by
  have : RR 0 (G1 j) (mir2 e (G1 J)) = RR 0 (G0 j) (mir2 e (G0 J)) - (RR 0 (G0 j) (mir2 e (Gc J)) + RR 0 (G1 J) (mir2 e (Gc j))) := by
    rw [RR_symm 0 (G1 J), RR_mirl]; simp only [G1, map_sub, LinearMap.sub_apply]; /-> ⊢ ((RR 0) (G0 j)) ((mir2 e) (G0 J)) - ((RR 0) (Gc j)) ((mir2 e) (G0 J)) - (((RR 0) (G0 j)) ((mir2 e) (Gc J)) - ((RR 0) (Gc j)) ((mir2 e) (Gc J))) = ((RR 0) (G0 j)) ((mir2 e) (G0 J)) - (((RR 0) (G0 j)) ((mir2 e) (Gc J)) + (((RR 0) (Gc j)) ((mir2 e) (G0 J)) - ((RR 0) (Gc j)) ((mir2 e) (Gc J)))) -/ ring
  rw [this, ggp]; congr 1
  --> ⊢ ((RR 0) (G0 j)) ((mir2 e) (G0 J)) = π ^ 3 * ∑ t ∈ range (kn 0), kc 0 t * ggt t j J e
  · rw [RR_Rt, mul_sum]; /-> ⊢ ∑ t ∈ range (kn 0), kc 0 t * ((Rt (kt 0 t)) (G0 j)) ((mir2 e) (G0 J)) = ∑ i ∈ range (kn 0), π ^ 3 * (kc 0 i * ggt i j J e) -/ exact rsum fun t _ => by rw [ggt_eq]; /-> t : ℕ;  x✝ : t < kn 0  ⊢ kc 0 t * (π ^ 3 * ggt t j J e) = π ^ 3 * (kc 0 t * ggt t j J e) -/ ring
  --> ⊢ ((RR 0) (G0 j)) ((mir2 e) (Gc J)) + ((RR 0) (G1 J)) ((mir2 e) (Gc j)) = ∑ m ∈ range 19, ∑ p ∈ range (nor (lm m)), ∑ q ∈ range (nor (lm m)), sgn (e * (rpar (rix 0 m p) + rpar (rix 0 m q))) * (gc J (lm m) p q * goo p q j (lm m) + gc j (lm m) p q * gop p q J (lm m))
  · simp only [Gc, map_sum, map_smul, ← sum_add_distrib]
    --> ⊢ ∑ x ∈ range 19, ∑ x_1 ∈ range (nor (lm x)), ∑ x_2 ∈ range (nor (lm x)), (gc J (lm x) x_1 x_2 • ((RR 0) (G0 j)) ((mir2 e) (oo x x_1 x_2)) + gc j (lm x) x_1 x_2 • ((RR 0) (G1 J)) ((mir2 e) (oo x x_1 x_2))) = …
    refine rsum fun m hm => rsum fun p hp => rsum fun q hq => ?_
    --> m : ℕ;  hm : m < 19;  p : ℕ;  hp : p < nor (lm m);  q : ℕ;  hq : q < nor (lm m)
    --> ⊢ gc J (lm m) p q • ((RR 0) (G0 j)) ((mir2 e) (oo m p q)) + gc j (lm m) p q • ((RR 0) (G1 J)) ((mir2 e) (oo m p q)) = …
    simp only [oo_mir e hm, map_smul, goo_eq j hm hp hq, gop_eq K F J hm hp hq, smul_eq_mul]; /-> ⊢ gc J (lm m) p q * (… * goo p q j (lm m)) + gc j (lm m) p q * (sgn (e * (rpar (rix 0 m p) + rpar (rix 0 m q))) * gop p q J (lm m)) = sgn (e * (rpar (rix 0 m p) + rpar (rix 0 m q))) * … -/ ring

def vU (j m k : ℕ) : V1 := comb m (lm m) (2 * gnU (lm m)) (gU j (lm m) k)
def vV (j m k : ℕ) : V1 := comb m (lm m) (2 * gnU (lm m)) (gV j (lm m) k)
def gGG (j l x y : ℕ) : ℝ := ∑ a ∈ range (gnT l), ∑ c ∈ range 13, if gix j l a c = x then ∑ b ∈ range (gnT l), ∑ d ∈ range 13,
  if gix j l b d = y then ∑ s ∈ range (grk j), gT j s l a b * gZ j s c d else 0 else 0
def gRe (j l x y : ℕ) : ℝ := gGG j l x y - (∑ p ∈ range (nor l), oce l p x * ∑ q ∈ range (nor l), gc j l p q * oce l q y)
  - ∑ k ∈ range (gnu l), (gU j l k x * gV j l k y + gV j l k x * gU j l k y)
def pp2 (m x y : ℕ) : V2 := sg (prm m (1024 * lm m + x), prm (18 - m) (1024 * lm m + y))
def mat2 (m : ℕ) : (ℕ → ℕ → ℝ) →ₗ[ℝ] V2 where
  toFun c := ∑ x ∈ range (2 * gnU (lm m)), ∑ y ∈ range (2 * gnU (lm m)), c x y • pp2 m x y
  map_add' a b := by simp only [Pi.add_apply, add_smul, sum_add_distrib]
  map_smul' a b := by simp only [Pi.smul_apply, smul_eq_mul, mul_smul, smul_sum, RingHom.id_apply]
theorem mat2_tens (m c d) : tens (comb m (lm m) (2 * gnU (lm m)) c) (comb (18 - m) (lm m) (2 * gnU (lm m)) d) = mat2 m fun x y => c x * d y := tens_comb ..
theorem orb_ext {m n} (h : 2 * npr (lm m) ≤ n) (k) : orb 0 m k = comb m (lm m) n (oce (lm m) k) := by
  simp only [orb, comb, mul_zero, zero_add, oce, ite_smul, zero_smul]
  --> ⊢ ∑ x ∈ range (2 * npr (lm m)), oc (lm m) k x • sg (prm m (1024 * lm m + x)) = ∑ i ∈ range n, if i < 2 * npr (lm m) then oc (lm m) k i • sg (prm m (1024 * lm m + i)) else 0
  rw [← sum_filter]; congr 1; ext; simp; /-> ⊢ a✝ < 2 * npr (lm m) → a✝ < n -/ omega
theorem G1_eq (F : Gem.Facts) {j} (hj : j < 2) : G1 j = ∑ m ∈ range 19,
    (∑ k ∈ range (gnu (lm m)), (tens (vU j m k) (vV j (18 - m) k) + tens (vV j m k) (vU j (18 - m) k)) + mat2 m (gRe j (lm m))) := by
  rw [G1, G0, sum_comm, Gc, ← sum_sub_distrib]
  --> ⊢ ∑ x ∈ range 19, (∑ x_1 ∈ range (grk j), ∑ a ∈ range (gnT (lm x)), ∑ b ∈ range (gnT (lm x)), gT j x_1 (lm x) a b • ∑ c ∈ range 13, ∑ d ∈ range 13, gZ j x_1 c d • gPP j x a b c d - ∑ p ∈ range (nor (lm x)), ∑ q ∈ range (nor (lm x)), gc j (lm x) p q • oo x p q) = …
  refine rsum fun m hm => ?_
  --> m : ℕ;  hm : m < 19
  --> ⊢ ∑ x ∈ range (grk j), ∑ a ∈ range (gnT (lm m)), ∑ b ∈ range (gnT (lm m)), gT j x (lm m) a b • ∑ c ∈ range 13, ∑ d ∈ range 13, gZ j x c d • gPP j m a b c d - ∑ p ∈ range (nor (lm m)), ∑ q ∈ range (nor (lm m)), gc j (lm m) p q • oo m p q = … + (mat2 m) (gRe j (lm m))
  obtain ⟨h1, h2⟩ := F.1 _ (lm_lt hm)
  --> h1 : npr (lm m) ≤ gnU (lm m)
  --> h2 : ∀ j < 2, ∀ a < gnT (lm m), ∀ c < 13, gix j (lm m) a c < 2 * gnU (lm m) ∧ dla ((1024 * lm m + gix j (lm m) a c) / 2) = gla j (lm m) a ∧ dlb ((1024 * lm m + gix j (lm m) a c) / 2) = glb j c ∧ pc (1024 * lm m + gix j (lm m) a c) = gzc j c
  replace h2 := h2 j hj
  --> h2 : ∀ a < gnT (lm m), ∀ c < 13, gix j (lm m) a c < 2 * gnU (lm m) ∧ dla ((1024 * lm m + gix j (lm m) a c) / 2) = gla j (lm m) a ∧ dlb ((1024 * lm m + gix j (lm m) a c) / 2) = glb j c ∧ pc (1024 * lm m + gix j (lm m) a c) = gzc j c
  have hb := lm_bar hm
  --> hb : lm (18 - m) = lm m
  have e1 : ∀ p q, oo m p q = mat2 m fun x y => oce (lm m) p x * oce (lm m) q y := fun p q => by
    --> p q : ℕ  ⊢ oo m p q = (mat2 m) fun x y => oce (lm m) p x * oce (lm m) q y
    rw [oo, orb_ext (n := 2 * gnU (lm m)) (by omega), orb_ext (n := 2 * gnU (lm m)) (by rw [hb]; omega), hb, mat2_tens]
  have e2 : ∀ a < gnT (lm m), ∀ b < gnT (lm m), ∀ c < 13, ∀ d < 13, gPP j m a b c d = mat2 m fun x y => if gix j (lm m) a c = x then if gix j (lm m) b d = y then 1 else 0 else 0 := by
    intro a ha b hb' c hc d hd
    --> a : ℕ;  ha : a < gnT (lm m);  b : ℕ;  hb' : b < gnT (lm m);  c : ℕ;  hc : c < 13;  d : ℕ;  hd : d < 13
    obtain ⟨a1, a2, a3, a4⟩ := h2 a ha c hc
    --> a1 : gix j (lm m) a c < 2 * gnU (lm m)
    --> a2 : dla ((1024 * lm m + gix j (lm m) a c) / 2) = gla j (lm m) a
    --> a3 : dlb ((1024 * lm m + gix j (lm m) a c) / 2) = glb j c
    --> a4 : pc (1024 * lm m + gix j (lm m) a c) = gzc j c
    obtain ⟨b1, b2, b3, b4⟩ := h2 b hb' d hd
    --> b1 : gix j (lm m) b d < 2 * gnU (lm m)
    --> b2 : dla ((1024 * lm m + gix j (lm m) b d) / 2) = gla j (lm m) b
    --> b3 : dlb ((1024 * lm m + gix j (lm m) b d) / 2) = glb j d
    --> b4 : pc (1024 * lm m + gix j (lm m) b d) = gzc j d
    have : gPP j m a b c d = pp2 m (gix j (lm m) a c) (gix j (lm m) b d) := by
      rw [gPP, pp2, gP_bar hm]; /-> ⊢ sg (gP j m a c, gP j (18 - m) b d) = sg (prm m (1024 * lm m + gix j (lm m) a c), prm (18 - m) (1024 * lm m + gix j (lm m) b d)) -/ simp only [gP, prm, pa, pb, a2, a3, a4, b2, b3, b4, gta, gzb, hb]
    simp [mat2, this, a1, b1]
  rw [rsum fun s _ => rsum fun a ha => rsum fun b hb => congrArg _ (rsum fun c hc => rsum fun d hd => congrArg _ (e2 a ha b hb c hc d hd))]
  --> ⊢ (∑ i ∈ range (grk j), ∑ i_1 ∈ range (gnT (lm m)), ∑ i_2 ∈ range (gnT (lm m)), gT j i (lm m) i_1 i_2 • ∑ i_3 ∈ range 13, ∑ i_4 ∈ range 13, gZ j i i_3 i_4 • (mat2 m) fun x y => if gix j (lm m) i_1 i_3 = x then if gix j (lm m) i_2 i_4 = y then 1 else 0 else 0) - … = …
  simp only [e1, vU, vV, hb, mat2_tens, ← map_smul (mat2 m), ← map_sum (mat2 m), ← map_add (mat2 m), ← map_sub (mat2 m)]
  congr 1; ext x y
  --> x y : ℕ  ⊢ (long)
  simp only [Pi.sub_apply, Pi.add_apply, Finset.sum_apply, Pi.smul_apply, smul_eq_mul, gRe, add_sub_cancel]
  congr 1
  --> ⊢ (∑ x_1 ∈ range (grk j), ∑ x_2 ∈ range (gnT (lm m)), ∑ x_3 ∈ range (gnT (lm m)), gT j x_1 (lm m) x_2 x_3 * ∑ x_4 ∈ range 13, ∑ x_5 ∈ range 13, gZ j x_1 x_4 x_5 * if gix j (lm m) x_2 x_4 = x then if gix j (lm m) x_3 x_5 = y then 1 else 0 else 0) = gGG j (lm m) x y
  · rw [gGG, sum_comm]; refine rsum fun a _ => ?_
    --> a : ℕ;  x✝ : a < gnT (lm m)
    --> ⊢ (∑ x_1 ∈ range (grk j), ∑ x_2 ∈ range (gnT (lm m)), gT j x_1 (lm m) a x_2 * ∑ x_3 ∈ range 13, ∑ x_4 ∈ range 13, gZ j x_1 x_3 x_4 * if gix j (lm m) a x_3 = x then if gix j (lm m) x_2 x_4 = y then 1 else 0 else 0) = ∑ c ∈ range 13, if gix j (lm m) a c = x then ∑ b ∈ range (gnT (lm m)), ∑ d ∈ range 13, if gix j (lm m) b d = y then ∑ s ∈ range (grk j), gT j s (lm m) a b * gZ j s c d else 0 else 0
    simp only [mul_sum]
    --> ⊢ ∑ x_1 ∈ range (grk j), ∑ x_2 ∈ range (gnT (lm m)), ∑ x_3 ∈ range 13, ∑ i ∈ range 13, gT j x_1 (lm m) a x_2 * (gZ j x_1 x_3 i * if gix j (lm m) a x_3 = x then if gix j (lm m) x_2 i = y then 1 else 0 else 0) = …
    rw [sum_comm, rsum fun b _ => sum_comm, sum_comm]; refine rsum fun c _ => ?_
    --> c : ℕ;  x✝ : c < 13
    --> ⊢ ∑ x_1 ∈ range (gnT (lm m)), ∑ x_2 ∈ range (grk j), ∑ i ∈ range 13, gT j x_2 (lm m) a x_1 * (gZ j x_2 c i * if gix j (lm m) a c = x then if gix j (lm m) x_1 i = y then 1 else 0 else 0) = …
    split_ifs
    --> h✝ : gix j (lm m) a c = x
    --> ⊢ ∑ x ∈ range (gnT (lm m)), ∑ x_1 ∈ range (grk j), ∑ x_2 ∈ range 13, gT j x_1 (lm m) a x * (gZ j x_1 c x_2 * if gix j (lm m) x x_2 = y then 1 else 0) = …
    · refine rsum fun b _ => ?_
      --> b : ℕ;  x✝ : b < gnT (lm m)
      --> ⊢ ∑ x ∈ range (grk j), ∑ x_1 ∈ range 13, gT j x (lm m) a b * (gZ j x c x_1 * if gix j (lm m) b x_1 = y then 1 else 0) = …
      rw [sum_comm]; refine rsum fun d _ => ?_
      --> d : ℕ;  x✝ : d < 13
      --> ⊢ ∑ x ∈ range (grk j), gT j x (lm m) a b * (gZ j x c d * if gix j (lm m) b d = y then 1 else 0) = …
      split_ifs <;> simp
    --> h✝ : ¬gix j (lm m) a c = x
    --> ⊢ ∑ x ∈ range (gnT (lm m)), ∑ x_1 ∈ range (grk j), ∑ x_2 ∈ range 13, gT j x_1 (lm m) a x * (gZ j x_1 c x_2 * 0) = 0
    · simp
  --> ⊢ ∑ x_1 ∈ range (nor (lm m)), ∑ x_2 ∈ range (nor (lm m)), gc j (lm m) x_1 x_2 * (oce (lm m) x_1 x * oce (lm m) x_2 y) = ∑ p ∈ range (nor (lm m)), oce (lm m) p x * ∑ q ∈ range (nor (lm m)), gc j (lm m) p q * oce (lm m) q y
  · simp only [mul_sum]; /-> ⊢ … = ∑ x_1 ∈ range (nor (lm m)), ∑ i ∈ range (nor (lm m)), oce (lm m) x_1 x * (gc j (lm m) x_1 i * oce (lm m) i y) -/ exact rsum fun p _ => rsum fun q _ => by ring

/-- `x ≤ √(a b)` -/
def CSle (x a b : ℝ) : Prop := 0 ≤ a ∧ 0 ≤ b ∧ ∀ t : ℝ, 0 ≤ t → 2 * t * x ≤ t ^ 2 * a + b
theorem CSle.add {x a b y c d} (h : CSle x a b) (k : CSle y c d) : CSle (x + y) (a + c) (b + d) :=
  ⟨add_nonneg h.1 k.1, add_nonneg h.2.1 k.2.1, fun t ht => by linarith [h.2.2 t ht, k.2.2 t ht]⟩
theorem CSle.mono {x a b y} (h : CSle x a b) (k : y ≤ x) : CSle y a b := ⟨h.1, h.2.1, fun t ht => by nlinarith [h.2.2 t ht]⟩
theorem CSle.mul (a b : ℝ) : CSle (a * b) (a ^ 2) (b ^ 2) := ⟨sq_nonneg _, sq_nonneg _, fun t _ => by nlinarith [sq_nonneg (t * a - b)]⟩
section
variable {E : Type*} [SeminormedAddCommGroup E]
theorem CSle.nadd {x y : E} {a b c d} (h : CSle ‖x‖ a b) (k : CSle ‖y‖ c d) : CSle ‖x + y‖ (a + c) (b + d) := (h.add k).mono (norm_add_le _ _)
theorem CSle.nsum {n} {x : ℕ → E} {a b : ℕ → ℝ} (h : ∀ i, CSle ‖x i‖ (a i) (b i)) : CSle ‖∑ i ∈ range n, x i‖ (∑ i ∈ range n, a i) (∑ i ∈ range n, b i) := by
  induction n with
  --> ⊢ CSle ‖∑ i ∈ range 0, x i‖ (∑ i ∈ range 0, a i) (∑ i ∈ range 0, b i)
  | zero => simp [CSle]
  --> ih : CSle ‖∑ i ∈ range n, x i‖ (∑ i ∈ range n, a i) (∑ i ∈ range n, b i)
  --> ⊢ CSle ‖∑ i ∈ range (n + 1), x i‖ (∑ i ∈ range (n + 1), a i) (∑ i ∈ range (n + 1), b i)
  | succ n ih => simp only [sum_range_succ]; /-> ⊢ CSle ‖∑ i ∈ range n, x i + x n‖ (∑ i ∈ range n, a i + a n) (∑ i ∈ range n, b i + b n) -/ exact ih.nadd (h n)
def gPen (j : ℕ) (n : V1 → ℝ) : ℝ := ∑ m ∈ range 19, ∑ k ∈ range (gnu (lm m)), n (vU j m k) ^ 2
theorem gem_bound [NormedSpace ℝ E] (F : Gem.Facts) {j} (hj : j < 2) (A : V2 →ₗ[ℝ] E) (n1 n2 : V1 → ℝ)
    (h1 : ∀ u v, ‖A (tens u v)‖ ≤ √(SS v v) * n1 u) (h2 : ∀ u v, ‖A (tens u v)‖ ≤ √(SS u u) * n2 v) (h3 : ∀ u v, ‖A (tens u v)‖ ≤ √(SS u u) * √(SS v v)) :
    ‖A (G1 j)‖ ^ 2 / gN j ≤ gPen j n1 + gPen j n2 + 0.000001 := by
  have c : ∀ v b, CSle (√(SS v v) * b) (SS v v) (b ^ 2) := fun v b => by simpa only [sq_sqrt (SS_nonneg v)] using CSle.mul √(SS v v) b
  have vv : ∀ m, ∑ k ∈ range (gnu (lm m)), SS (vV j m k) (vV j m k) = gvv (lm m) j := fun m => by simp only [vV, SS_comb, if_true]; /-> m : ℕ  ⊢ ∑ k ∈ range (gnu (lm m)), ∑ i ∈ range (2 * gnU (lm m)), gV j (lm m) k i * ∑ j_1 ∈ range (2 * gnU (lm m)), gV j (lm m) k j_1 * pS (lm m) (1024 * lm m + i) (1024 * lm m + j_1) = gvv (lm m) j -/ rfl
  have r : ‖∑ m ∈ range 19, A (mat2 m (gRe j (lm m)))‖ ≤ (1000 * ∑ m ∈ range 19, gres (lm m) j) * 0.001 := by
    refine (norm_sum_le_of_le _ (n := fun m => gres (lm m) j) fun m hm => ?_).trans (by linarith)
    --> m : ℕ;  hm : m ∈ range 19  ⊢ ‖A ((mat2 m) (gRe j (lm m)))‖ ≤ gres (lm m) j
    simp only [mat2, LinearMap.coe_mk, AddHom.coe_mk, map_sum, map_smul]
    --> ⊢ ‖∑ x ∈ range (2 * gnU (lm m)), ∑ x_1 ∈ range (2 * gnU (lm m)), gRe j (lm m) x x_1 • A (pp2 m x x_1)‖ ≤ gres (lm m) j
    refine norm_sum_le_of_le _ fun x _ => norm_sum_le_of_le _ fun y _ => ?_
    --> x : ℕ;  x✝¹ : x ∈ range (2 * gnU (lm m));  y : ℕ;  x✝ : y ∈ range (2 * gnU (lm m))  ⊢ (long)
    rw [norm_smul, pp2, ← tens_sg]
    refine mul_le_mul_of_nonneg_left ((h3 _ _).trans_eq ?_) (abs_nonneg _)
    --> ⊢ √((SS (sg (prm m (1024 * lm m + x)))) (sg (prm m (1024 * lm m + x)))) * √((SS (sg (prm (18 - m) (1024 * lm m + y)))) (sg (prm (18 - m) (1024 * lm m + y)))) = (fun x => √(pS (lm m) (1024 * lm m + x) (1024 * lm m + x))) x * (fun x => √(pS (lm m) (1024 * lm m + x) (1024 * lm m + x))) y
    simp only [SS, bil_sg, pov, if_true, prm, lm_eq, lm_bar (mem_range.1 hm), pS]
  have k := (CSle.nsum (n := 19) fun m => CSle.nsum (n := gnu (lm m)) fun k =>
    ((c _ _).mono (h1 (vU j m k) (vV j (18 - m) k))).nadd ((c _ _).mono (h2 (vV j m k) (vU j (18 - m) k)))).nadd ((CSle.mul _ _).mono r)
  have k : CSle ‖A (G1 j)‖ (gN j) (gPen j n1 + gPen j n2 + 0.000001) := by
    convert k using 1
    --> ⊢ ‖A (G1 j)‖ = ‖∑ i ∈ range 19, ∑ i_1 ∈ range (gnu (lm i)), (A ((tens (vU j i i_1)) (vV j (18 - i) i_1)) + A ((tens (vV j i i_1)) (vU j (18 - i) i_1))) + ∑ m ∈ range 19, A ((mat2 m) (gRe j (lm m)))‖
    · simp only [G1_eq F hj, map_sum, map_add, sum_add_distrib]
    --> ⊢ gN j = ∑ i ∈ range 19, ∑ i_1 ∈ range (gnu (lm i)), ((SS (vV j (18 - i) i_1)) (vV j (18 - i) i_1) + (SS (vV j i i_1)) (vV j i i_1)) + (1000 * ∑ m ∈ range 19, gres (lm m) j) ^ 2
    · simp only [gN, sum_add_distrib, vv, two_mul]; congr 2
      --> ⊢ ∑ m ∈ range 19, gvv (lm m) j = ∑ x ∈ range 19, ∑ x_1 ∈ range (gnu (lm x)), (SS (vV j (18 - x) x_1)) (vV j (18 - x) x_1)
      exact (rsum fun m hm => by rw [← lm_bar hm, vv]).symm
    --> ⊢ gPen j n1 + gPen j n2 + 1e-6 = ∑ i ∈ range 19, ∑ i_1 ∈ range (gnu (lm i)), (n1 (vU j i i_1) ^ 2 + n2 (vU j (18 - i) i_1) ^ 2) + 1e-3 ^ 2
    · simp only [gPen, sum_add_distrib]; congr 1
      --> ⊢ ∑ m ∈ range 19, ∑ k ∈ range (gnu (lm m)), n1 (vU j m k) ^ 2 + ∑ m ∈ range 19, ∑ k ∈ range (gnu (lm m)), n2 (vU j m k) ^ 2 = ∑ m ∈ range 19, ∑ k ∈ range (gnu (lm m)), n1 (vU j m k) ^ 2 + ∑ x ∈ range 19, ∑ x_1 ∈ range (gnu (lm x)), n2 (vU j (18 - x) x_1) ^ 2
      · congr 1; /-> ⊢ ∑ m ∈ range 19, ∑ k ∈ range (gnu (lm m)), n2 (vU j m k) ^ 2 = ∑ x ∈ range 19, ∑ x_1 ∈ range (gnu (lm x)), n2 (vU j (18 - x) x_1) ^ 2 -/ exact (refl19 fun m hm => by rw [lm_bar hm]).symm
      --> ⊢ 1e-6 = 1e-3 ^ 2
      · norm_num
  have p := F.2.1 j hj
  --> p : 0 < gN j
  have := k.2.2 (‖A (G1 j)‖ / gN j) (by positivity)
  --> this : 2 * (‖A (G1 j)‖ / gN j) * ‖A (G1 j)‖ ≤ (‖A (G1 j)‖ / gN j) ^ 2 * gN j + (gPen j n1 + gPen j n2 + 1e-6)
  have e : (‖A (G1 j)‖ / gN j) ^ 2 * gN j = ‖A (G1 j)‖ ^ 2 / gN j := by field_simp
  rw [e] at this; /-> this : 2 * (‖A (G1 j)‖ / gN j) * ‖A (G1 j)‖ ≤ ‖A (G1 j)‖ ^ 2 / gN j + (gPen j n1 + gPen j n2 + 1e-6) -/ linear_combination this
end
end
end

-- Module Onb
section
noncomputable section
open Numerics Finset Real QM

def ybl (n : ℕ) (M : ℕ → ℕ → ℝ) (u v : ℕ → ℝ) : ℝ := ∑ i ∈ range n, u i * ∑ j ∈ range n, v j * M i j
theorem ybl_eq (n M u v) : ybl n M u v = ∑ i ∈ range n, ∑ j ∈ range n, u i * (v j * M i j) := by
  simp only [ybl, mul_sum]
theorem yVl_eq (l c u i) : (yVz l (yk u) c i : ℝ) = yVl l c u 0 i + 67108864 * yVl l c u 1 i := by
  have : yVz l (yk u) c i = yVl l c u 0 i + 67108864 * yVl l c u 1 i := (Nat.mod_add_div _ _).symm
  rw [this]; push_cast; /-> ⊢ ↑(yVl l c u 0 i) + 67108864 * ↑(yVl l c u 1 i) = ↑(yVl l c u 0 i) + 67108864 * ↑(yVl l c u 1 i) -/ rfl
theorem ydiv {n j : ℕ} (h : j < n) (r : ℕ) : (r * n + j) / n = r ∧ (r * n + j) % n = j := by
  rw [add_comm, Nat.add_mul_div_right _ _ (by omega), Nat.add_mul_mod_self_right, Nat.div_eq_of_lt h, Nat.mod_eq_of_lt h]; simp
theorem ydM_eq {q u a b} (h : q < 9) (k : u < 6) (A : a < 4) (B : b < 2) (l i d) : ydM l ((i * 9 + q) * 4 + a) ((d * 6 + u) * 2 + b) = ∑ j ∈ range (oN l), yMl l i q a j * yVl l d u b j :=
  sum_congr rfl fun j hj => by simp only [yMF, yVf, ydiv (mem_range.1 hj), ydiv h, ydiv k, ydiv A, ydiv B]
theorem ydW_eq {q u a b} (h : q < 9) (k : u < 6) (A : a < 7) (B : b < 2) (l i d) : ydW l ((i * 9 + q) * 7 + a) ((d * 6 + u) * 2 + b) = ∑ j ∈ range (oN l), yWl l i q a j * yVl l d u b j :=
  sum_congr rfl fun j hj => by simp only [yWf, yVf, ydiv (mem_range.1 hj), ydiv h, ydiv k, ydiv A, ydiv B]
theorem ylr6 : ∀ q < 9, yl q < 6 ∧ yr q < 6 := by intro q h; /-> q : ℕ;  h : q < 9 -/ interval_cases q <;> simp [yl, yr]
theorem yw_eq {q} (hq : q < 9) (l i d) : (yw l i q d 0 + 67108864 * (yw l i q d 1 + 67108864 * (yw l i q d 2 + 67108864 * (yw l i q d 3 + 67108864 * yw l i q d 4))) : ℝ)
    = ∑ j ∈ range (oN l), yVz l (yk (yr q)) d j * yMv l i q j := by
  simp only [yw, Nat.reduceEqDiff, ↓reduceIte, Nat.reduceSub]
  simp (disch := decide) only [ydM_eq hq (ylr6 q hq).2]
  simp only [Nat.cast_sum, mul_sum, ← sum_add_distrib]
  --> ⊢ ∑ x ∈ range (oN l), (↑(yMl l i q 0 x * yVl l d (yr q) 0 x) + 67108864 * (↑(yMl l i q 1 x * yVl l d (yr q) 0 x + yMl l i q 0 x * yVl l d (yr q) 1 x) + 67108864 * (↑(yMl l i q 2 x * yVl l d (yr q) 0 x + yMl l i q 1 x * yVl l d (yr q) 1 x) + 67108864 * (↑(yMl l i q 3 x * yVl l d (yr q) 0 x + yMl l i q 2 x * yVl l d (yr q) 1 x) + 67108864 * ↑(yMl l i q 3 x * yVl l d (yr q) 1 x))))) = …
  refine rsum fun j _ => ?_
  --> j : ℕ;  x✝ : j < oN l
  --> ⊢ ↑(yMl l i q 0 j * yVl l d (yr q) 0 j) + 67108864 * (↑(yMl l i q 1 j * yVl l d (yr q) 0 j + yMl l i q 0 j * yVl l d (yr q) 1 j) + 67108864 * (↑(yMl l i q 2 j * yVl l d (yr q) 0 j + yMl l i q 1 j * yVl l d (yr q) 1 j) + 67108864 * (↑(yMl l i q 3 j * yVl l d (yr q) 0 j + yMl l i q 2 j * yVl l d (yr q) 1 j) + 67108864 * ↑(yMl l i q 3 j * yVl l d (yr q) 1 j)))) = …
  rw [yVl_eq, yMv]; push_cast; ring
theorem yWl_eq {q} (hq : q < 9) (l i d) : (yWl l d q 0 i + 67108864 * (yWl l d q 1 i + 67108864 * (yWl l d q 2 i + 67108864 * (yWl l d q 3 i + 67108864 * (yWl l d q 4 i + 67108864 * (yWl l d q 5 i + 67108864 * yWl l d q 6 i))))) : ℝ)
    = ∑ j ∈ range (oN l), yVz l (yk (yr q)) d j * yMv l i q j := by
  have h (n : ℕ) : (n : ℝ) = (n % 67108864 : ℕ) + 67108864 * ((n / 67108864 % 67108864 : ℕ) + 67108864 * (n / 67108864 / 67108864 : ℕ)) := by
    norm_cast; /-> ⊢ n = n % 67108864 + 67108864 * (n / 67108864 % 67108864 + 67108864 * (n / 67108864 / 67108864)) -/ rw [Nat.mod_add_div, Nat.mod_add_div]
  rw [← yw_eq hq, h (yw l i q d 0), h (yw l i q d 1), h (yw l i q d 2), h (yw l i q d 3), h (yw l i q d 4)]
  simp only [yWl, Nat.reduceLT, ↓reduceIte, Nat.reduceSub, and_true, and_false, false_and, lt_self_iff_false, Nat.cast_add, Nat.cast_zero]
  ring
theorem yP_eq {q} (hq : q < 9) (l d c) : yP l d q c = ybl (oN l) (fun i j => yMv l i q j) (fun i => yVz l (yk (yl q)) c i) (fun i => yVz l (yk (yr q)) d i) := by
  simp only [ybl, ← yWl_eq hq]
  --> ⊢ yP l d q c = ∑ x ∈ range (oN l), ↑(yVz l (yk (yl q)) c x) * (↑(yWl l d q 0 x) + 67108864 * (↑(yWl l d q 1 x) + 67108864 * (↑(yWl l d q 2 x) + 67108864 * (↑(yWl l d q 3 x) + 67108864 * (↑(yWl l d q 4 x) + 67108864 * (↑(yWl l d q 5 x) + 67108864 * ↑(yWl l d q 6 x)))))))
  simp only [yP, yp, Nat.reduceEqDiff, ↓reduceIte, Nat.reduceSub]
  simp (disch := decide) only [ydW_eq hq (ylr6 q hq).1]
  simp only [Nat.cast_sum, mul_sum, ← sum_add_distrib]
  refine rsum fun j _ => ?_
  --> j : ℕ;  x✝ : j < oN l  ⊢ (long)
  rw [yVl_eq]; push_cast; ring
def yxv (l u c i : ℕ) : ℝ := nv (yVz l (yk u) (c + 1) i)
theorem yQ_eq {q} (hq : q < 9) (l c d) : yQ l q c d = ybl (oN l) (fun i j => yMv l i q j - 2251799813685248 * 4503599627370497) (yxv l (yl q) c) (yxv l (yr q) d) := by
  have h (j i) : yVz l j 0 i = 2251799813685248 := if_pos rfl
  rw [yQ, mul_assoc, ySv, ySv, sum_mul_sum]
  --> ⊢ yP l (d + 1) q (c + 1) - yP l (d + 1) q 0 - yP l 0 q (c + 1) + yP l 0 q 0 - 2251799813685248 * 4503599627370497 * ∑ i ∈ range (oN l), ∑ j ∈ range (oN l), nv (yVz l (yk (yl q)) (c + 1) i) * nv (yVz l (yk (yr q)) (d + 1) j) = …
  simp only [yP_eq hq, ybl_eq, mul_sum, ← sum_add_distrib, ← sum_sub_distrib, h, yxv, nv]
  refine rsum fun i _ => rsum fun j _ => ?_
  --> i : ℕ;  x✝¹ : i < oN l;  j : ℕ;  x✝ : j < oN l  ⊢ (long)
  push_cast; ring

theorem ovl_sw (l a b c A B C t z) : ovl l A B C a b c t z = ovl l a b c A B C t z := by
  rw [ovl, ovl, axl, axl, add_comm A, add_comm B]; congr 5; /-> ⊢ B * b * (C - c) ^ 2 + t * (B * (C - z) ^ 2 + b * (c - z) ^ 2) = b * B * (c - C) ^ 2 + t * (b * (c - z) ^ 2 + B * (C - z) ^ 2) -/ ring
theorem ovr_sw (l a b c A B C t z) : ovr l A B C a b c t z = ovr l a b c A B C t z := by
  rw [ovr, ovr, ovl_sw, add_comm A, add_comm B, add_comm (B * _)]
theorem kinl_sw (l a b c A B C) : kinl l A B C a b c = kinl l a b c A B C := by
  simp only [kinl]; rw [ovl_sw, add_comm A, add_comm B]; /-> ⊢ ovl l a b c A B C 0 0 * ((↑l + 1) * (2 * A * a / (a + A)) + B * b / (b + B) * (1 - 2 * (B * b / (b + B)) * (C - c) ^ 2)) = ovl l a b c A B C 0 0 * ((↑l + 1) * (2 * a * A / (a + A)) + b * B / (b + B) * (1 - 2 * (b * B / (b + B)) * (c - C) ^ 2)) -/ ring
theorem ovl_ng (l a b c A B C t z) : ovl l a b (-c) A B (-C) t z = ovl l a b c A B C t (-z) := by
  rw [ovl, ovl, axl, axl]; congr 5; /-> ⊢ b * B * (-c - -C) ^ 2 + t * (b * (-c - z) ^ 2 + B * (-C - z) ^ 2) = b * B * (c - C) ^ 2 + t * (b * (c - -z) ^ 2 + B * (C - -z) ^ 2) -/ ring
theorem ovr_ng (l a b c A B C t z) : ovr l a b (-c) A B (-C) t z = ovr l a b c A B C t (-z) := by
  rw [ovr, ovr, ovl_ng]; congr 5; /-> ⊢ (b * (-c - z) + B * (-C - z)) ^ 2 = (b * (c - -z) + B * (C - -z)) ^ 2 -/ ring
theorem kinl_ng (l a b c A B C) : kinl l a b (-c) A B (-C) = kinl l a b c A B C := by
  simp only [kinl, ovl_ng, neg_zero, show (-c - -C) ^ 2 = (c - C) ^ 2 by ring]
theorem kin2_ng (l a b c A B C) : kin2 l a b (-c) A B (-C) = kin2 l a b c A B C := by
  simp only [kin2, ovl_ng, neg_zero, show (-c - -C) ^ 2 = (c - C) ^ 2 by ring]
theorem dK_ng (b c B C) : dK b (-c) B C = dK b c B (-C) := by
  rw [dK, dK]; congr 4; /-> ⊢ (-c - C) ^ 2 = (c - -C) ^ 2 -/ ring
theorem dC_ng (b c B C) : dC b (-c) B C = -dC b c B (-C) := by
  rw [dC, dC]; ring
theorem wz_ng : wz 1 = -wz 0 := by simp [wz, sgn_eq]
theorem oSW_ng (l a b c A B C) : oSW l a b (-c) A B (-C) = oSW l a b c A B C := by
  simp only [oSW, sum_range_succ, sum_range_zero, zero_add, dK_ng, dC_ng, ovl_ng, wz_ng, neg_neg, neg_zero]; /-> ⊢ 0.8 * dK B C 58e-4 (-wz 0) * ovl l a b c (A + 58e-4) (B + 58e-4) (dC B C 58e-4 (-wz 0)) 0 0 + 0.8 * dK B C 58e-4 (wz 0) * ovl l a b c (A + 58e-4) (B + 58e-4) (dC B C 58e-4 (wz 0)) 0 0 = 0.8 * dK B C 58e-4 (wz 0) * ovl l a b c (A + 58e-4) (B + 58e-4) (dC B C 58e-4 (wz 0)) 0 0 + 0.8 * dK B C 58e-4 (-wz 0) * ovl l a b c (A + 58e-4) (B + 58e-4) (dC B C 58e-4 (-wz 0)) 0 0 -/ exact add_comm _ _
theorem oTW_ng (l a b c A B C) : oTW l a b (-c) A B (-C) = oTW l a b c A B C := by
  simp only [oTW, sum_range_succ, sum_range_zero, zero_add, dK_ng, dC_ng, kinl_ng, wz_ng, neg_neg]; /-> ⊢ 0.8 * dK B C 58e-4 (-wz 0) * kinl l a b c (A + 58e-4) (B + 58e-4) (dC B C 58e-4 (-wz 0)) + 0.8 * dK B C 58e-4 (wz 0) * kinl l a b c (A + 58e-4) (B + 58e-4) (dC B C 58e-4 (wz 0)) = 0.8 * dK B C 58e-4 (wz 0) * kinl l a b c (A + 58e-4) (B + 58e-4) (dC B C 58e-4 (wz 0)) + 0.8 * dK B C 58e-4 (-wz 0) * kinl l a b c (A + 58e-4) (B + 58e-4) (dC B C 58e-4 (-wz 0)) -/ exact add_comm _ _
theorem oWW_ng (l a b c A B C) : oWW l a b (-c) A B (-C) = oWW l a b c A B C := by
  simp only [oWW, sum_range_succ, sum_range_zero, zero_add, dK_ng, dC_ng, oSW_ng, wz_ng, neg_neg]; /-> ⊢ 0.8 * dK b c 58e-4 (-wz 0) * oSW l (a + 58e-4) (b + 58e-4) (dC b c 58e-4 (-wz 0)) A B C + 0.8 * dK b c 58e-4 (wz 0) * oSW l (a + 58e-4) (b + 58e-4) (dC b c 58e-4 (wz 0)) A B C = 0.8 * dK b c 58e-4 (wz 0) * oSW l (a + 58e-4) (b + 58e-4) (dC b c 58e-4 (wz 0)) A B C + 0.8 * dK b c 58e-4 (-wz 0) * oSW l (a + 58e-4) (b + 58e-4) (dC b c 58e-4 (-wz 0)) A B C -/ exact add_comm _ _
theorem oM_sw {k} (h : k < 8 ∨ k = 15) (l i j) : oM k l j i = oM k l i j := by
  have g (a b c A B C : ℝ) : oMf k l A B C a b c = oMf k l a b c A B C := by
    rcases h with h | h <;>
    simp only [oMf, h, Nat.reduceEqDiff, ↓reduceIte, ovl_sw l a b c A B C, ovr_sw l a b c A B C, kinl_sw l a b c A B C]
  exact g ..
theorem oM_fl (k l i j) : oM k l (flp i) (flp j) = oMf k l (pa (1024 * l + i)) (pb (1024 * l + i)) (-pc (1024 * l + i)) (pa (1024 * l + j)) (pb (1024 * l + j)) (-pc (1024 * l + j)) := by
  simp only [oM, ← flp_add, pa_flp, pb_flp, pc_flp]
theorem oM_ng {k} (h : 8 ≤ k) (l i j) : oM k l (flp i) (flp j) = oM k l i j := by
  rw [oM_fl]
  --> ⊢ oMf k l (pa (1024 * l + i)) (pb (1024 * l + i)) (-pc (1024 * l + i)) (pa (1024 * l + j)) (pb (1024 * l + j)) (-pc (1024 * l + j)) = oM k l i j
  simp only [oM, oMf, show ¬k < 4 by omega, show ¬k < 8 by omega, ↓reduceIte, ovl_ng, kinl_ng, kin2_ng, oSW_ng, oTW_ng, oWW_ng, neg_zero]
theorem oM_od {k} (h : k = 0 ∨ k = 2 ∨ k = 4 ∨ k = 6 ∨ k = 11 ∨ k = 13) (l i j) : oM (k + 1) l (flp i) (flp j) = oM k l i j := by
  rw [oM_fl]
  --> ⊢ oMf (k + 1) l (pa (1024 * l + i)) (pb (1024 * l + i)) (-pc (1024 * l + i)) (pa (1024 * l + j)) (pb (1024 * l + j)) (-pc (1024 * l + j)) = oM k l i j
  rcases h with rfl | rfl | rfl | rfl | rfl | rfl <;>
  simp only [oM, oMf, Nat.reduceAdd, Nat.reduceSub, Nat.reduceLT, Nat.reduceEqDiff, lt_self_iff_false, ↓reduceIte, ovl_ng, kinl_ng, ovr_ng, neg_zero, nz, nq, neg_neg]
theorem yMp_eq (l I k j) : yMp l I k j = oM (k + 8) l (2 * I) j := by
  simp only [yMp, yMg, yS, yT, yW, oM, oMf, show ¬k + 8 < 4 by omega, show ¬k + 8 < 8 by omega, ↓reduceIte]
theorem ycan (f : ℕ → ℕ → ℝ) (h : ∀ i j, f (flp i) (flp j) = f i j) (i j) : f (2 * (i / 2)) (ycj 4 i j) = f i j := by
  rw [ycj, if_neg (lt_irrefl _)]; split_ifs with a
  --> a : i % 2 = 0  ⊢ f (2 * (i / 2)) j = f i j
  · congr 1; /-> ⊢ 2 * (i / 2) = i -/ omega
  --> a : ¬i % 2 = 0  ⊢ f (2 * (i / 2)) (flp j) = f i j
  · rw [← h i]; congr 1; unfold flp; /-> ⊢ 2 * (i / 2) = i + 1 - 2 * (i % 2) -/ omega
theorem yMa_eq {q i j} (h : q < 4) (g : ¬i < j) (l) : yMa l i j q = oM (2 * q) l i j := by
  have a := ycan (fun i j => ovl l (pa (1024 * l + i)) (pb (1024 * l + i)) (pc (1024 * l + i)) (pa (1024 * l + j)) (pb (1024 * l + j)) (pc (1024 * l + j)) 0 0)
    (fun i j => by simp only [← flp_add, pa_flp, pb_flp, pc_flp, ovl_ng, neg_zero]) i j
  --> a : ovl l (pa (1024 * l + 2 * (i / 2))) (pb (1024 * l + 2 * (i / 2))) (pc (1024 * l + 2 * (i / 2))) (pa (1024 * l + ycj 4 i j)) (pb (1024 * l + ycj 4 i j)) (pc (1024 * l + ycj 4 i j)) 0 0 = ovl l (pa (1024 * l + i)) (pb (1024 * l + i)) (pc (1024 * l + i)) (pa (1024 * l + j)) (pb (1024 * l + j)) (pc (1024 * l + j)) 0 0
  have b := ycan (fun i j => kinl l (pa (1024 * l + i)) (pb (1024 * l + i)) (pc (1024 * l + i)) (pa (1024 * l + j)) (pb (1024 * l + j)) (pc (1024 * l + j)))
    (fun i j => by simp only [← flp_add, pa_flp, pb_flp, pc_flp, kinl_ng]) i j
  --> b : kinl l (pa (1024 * l + 2 * (i / 2))) (pb (1024 * l + 2 * (i / 2))) (pc (1024 * l + 2 * (i / 2))) (pa (1024 * l + ycj 4 i j)) (pb (1024 * l + ycj 4 i j)) (pc (1024 * l + ycj 4 i j)) = kinl l (pa (1024 * l + i)) (pb (1024 * l + i)) (pc (1024 * l + i)) (pa (1024 * l + j)) (pb (1024 * l + j)) (pc (1024 * l + j))
  beta_reduce at a b
  have c (i) : (1024 * l + 2 * (i / 2)) / 2 = (1024 * l + i) / 2 := by omega
  have d (i) : pa (1024 * l + 2 * (i / 2)) = pa (1024 * l + i) := by rw [pa, c, pa]
  have e (i) : pb (1024 * l + 2 * (i / 2)) = pb (1024 * l + i) := by rw [pb, c, pb]
  have f (x t d s : ℝ) : (-x + t * -d) / s = -((x + t * d) / s) := by ring
  simp only [yMa, yS, yT, a, b]
  simp only [g, yMe, yMf, ytr, yip, show ¬i / 2 < j / 2 by omega, ↓reduceIte, d, e, mul_one_div, f, oM, oMf, show 2 * q < 8 by omega,
    show 2 * q < 4 ↔ q < 2 by omega]
  split_ifs
  --> h✝ : q < 2  ⊢ (long)
  · refine congrArg _ (congrArg _ (congrArg _ (rsum fun t _ => ?_)))
    --> t : ℕ;  x✝ : t < kn 2  ⊢ (long)
    simp only [ovl, axl, mul_assoc, neg_div, show q % 2 = q by omega]
  --> h✝ : ¬q < 2  ⊢ (long)
  · refine congrArg _ (congrArg _ (rsum fun t _ => ?_))
    --> t : ℕ;  x✝ : t < kn 2  ⊢ (long)
    simp only [ovr, ovl, axl, mul_assoc, neg_div, show 2 * (q % 2) = 2 * q - 4 by omega, Nat.cast_add, Nat.cast_one]
theorem yMq_eq {q} (h : q < 9) (l i j) : yMq l q i j = oM (yk q) l i j := by
  rw [yMq]; split_ifs with a
  --> a : q < 4  ⊢ yMa l (yci q i j) (ycj q i j) q = oM (yk q) l i j
  · rw [yk, if_pos (by omega), yci, ycj, if_pos a, if_pos a]; split_ifs with b
    --> b : i < j  ⊢ yMa l j i q = oM (2 * q) l i j
    · rw [yMa_eq a (by omega), oM_sw (by omega)]
    --> b : ¬i < j  ⊢ yMa l i j q = oM (2 * q) l i j
    · exact yMa_eq a b l
  --> a : ¬q < 4  ⊢ yMp l (i / 2) (yk q - 8) (ycj 4 i j) = oM (yk q) l i j
  · have : 8 ≤ yk q := by revert q; /-> ⊢ ∀ {q : ℕ}, q < 9 → ¬q < 4 → 8 ≤ yk q -/ decide
    rw [yMp_eq, Nat.sub_add_cancel this]; /-> ⊢ oM (yk q) l (2 * (i / 2)) (ycj 4 i j) = oM (yk q) l i j -/ exact ycan _ (oM_ng this l) i j

def YA (l : ℕ) : Prop := ∀ c, c < ync l → osig l c < ync l ∧ (∀ i, i < oN l → 24769797950537728 ≤ yV9 l c i) ∧
  ∀ u, u < 6 → ∑ i ∈ range (oN l), |nv (yVz l (yk u) (c + 1) i)| ≤ 18014398509481984
def YB (l : ℕ) : Prop := ∀ i, i < oN l → ∀ q, q < 9 → ∀ j, j < oN l → |yMs l q i j * 4503599627370496 - (yMv l i q j - 2251799813685248 * ((4503599627370497 : ℕ) : ℝ))| ≤ 1
def YC (l : ℕ) : Prop := psd (oon l) fun c d => yG l c d - if c = d then (oon l : ℝ) * 3932160 * orr l c ^ 2 else 0
def yxw (l u c : ℕ) (r : ℝ) (i : ℕ) : ℝ := r * ys l (yk u) i * yxv l u c i
theorem yerr {l q c d} (A : YA l) (B : YB l) (hq : q < 9) (hc : c < ync l) (hd : d < ync l) (r s : ℝ) :
    |ybl (oN l) (oM (yk q) l) (yxw l (yl q) c r) (yxw l (yr q) d s) - r * s / 274877906944 / 4503599627370496 * yQ l q c d| ≤ 262144 * |r * s| := by
  have a := (A c hc).2.2 (yl q) (by revert q; /-> ⊢ ∀ {q : ℕ}, q < 9 → yl q < 6 -/ decide)
  --> a : ∑ i ∈ range (oN l), |nv (yVz l (yk (yl q)) (c + 1) i)| ≤ 18014398509481984
  have b := (A d hd).2.2 (yr q) (by clear a; revert q; /-> ⊢ ∀ {q : ℕ}, q < 9 → yr q < 6 -/ decide)
  --> b : ∑ i ∈ range (oN l), |nv (yVz l (yk (yr q)) (d + 1) i)| ≤ 18014398509481984
  have e : ybl (oN l) (oM (yk q) l) (yxw l (yl q) c r) (yxw l (yr q) d s) - r * s / 274877906944 / 4503599627370496 * yQ l q c d =
      (∑ i ∈ range (oN l), ∑ j ∈ range (oN l), yxv l (yl q) c i * yxv l (yr q) d j *
      (yMs l q i j * 4503599627370496 - (yMv l i q j - 2251799813685248 * ((4503599627370497 : ℕ) : ℝ)))) / 2 ^ 90 * (r * s) := by
    simp only [yQ_eq hq, ybl_eq, mul_sum, sum_mul, sum_div, ← sum_sub_distrib, yMs, yMq_eq hq, yxw]
    refine rsum fun i _ => rsum fun j _ => ?_
    --> i : ℕ;  x✝¹ : i < oN l;  j : ℕ;  x✝ : j < oN l
    --> ⊢ r * ys l (yk (yl q)) i * yxv l (yl q) c i * (s * ys l (yk (yr q)) j * yxv l (yr q) d j * oM (yk q) l i j) - … * (yxv l (yl q) c i * (yxv l (yr q) d j * (yMv l i q j - 2251799813685248 * 4503599627370497))) = yxv l (yl q) c i * yxv l (yr q) d j * (274877906944 * ys l (yk (yl q)) i * oM (yk q) l i j * ys l (yk (yr q)) j * 4503599627370496 - …) / 2 ^ 90 * (r * s)
    push_cast; /-> ⊢ … = yxv l (yl q) c i * yxv l (yr q) d j * (… - (yMv l i q j - 2251799813685248 * 4503599627370497)) / 2 ^ 90 * (r * s) -/ ring
  rw [e, abs_mul _ (r * s)]; refine mul_le_mul_of_nonneg_right ?_ (abs_nonneg _)
  --> ⊢ |(∑ i ∈ range (oN l), ∑ j ∈ range (oN l), yxv l (yl q) c i * yxv l (yr q) d j * (yMs l q i j * 4503599627370496 - (yMv l i q j - 2251799813685248 * ↑4503599627370497))) / 2 ^ 90| ≤ 262144
  rw [abs_div, div_le_iff₀ (by positivity)]
  --> ⊢ |∑ i ∈ range (oN l), …| ≤ 262144 * |2 ^ 90|
  refine le_trans ?_ ((mul_le_mul a b (by positivity) (by norm_num)).trans (by norm_num))
  --> ⊢ … ≤ (∑ i ∈ range (oN l), |nv (yVz l (yk (yl q)) (c + 1) i)|) * ∑ i ∈ range (oN l), |nv (yVz l (yk (yr q)) (d + 1) i)|
  rw [sum_mul_sum]
  --> ⊢ … ≤ ∑ i ∈ range (oN l), ∑ j ∈ range (oN l), |nv (yVz l (yk (yl q)) (c + 1) i)| * |nv (yVz l (yk (yr q)) (d + 1) j)|
  refine (abs_sum_le_sum_abs _ _).trans (sum_le_sum fun i hi => (abs_sum_le_sum_abs _ _).trans (sum_le_sum fun j hj => ?_))
  --> i : ℕ;  hi : i ∈ range (oN l);  j : ℕ;  hj : j ∈ range (oN l)
  --> ⊢ |yxv l (yl q) c i * yxv l (yr q) d j * (yMs l q i j * 4503599627370496 - (yMv l i q j - 2251799813685248 * ↑4503599627370497))| ≤ |nv (yVz l (yk (yl q)) (c + 1) i)| * |nv (yVz l (yk (yr q)) (d + 1) j)|
  rw [abs_mul, abs_mul]
  --> ⊢ |yxv l (yl q) c i| * |yxv l (yr q) d j| * |yMs l q i j * 4503599627370496 - …| ≤ …
  exact mul_le_of_le_one_right (by positivity) (B i (mem_range.1 hi) q hq j (mem_range.1 hj))
def ytm (l k c d : ℕ) : ℝ := ybl (oN l) (oM k l) (ovc l (oleft k) c) (ovc l (oright k) d)
theorem yxw_ev {l u c i} (A : YA l) (hu : u < 6) (hc : c < ync l) (hi : i < oN l) : ovc l (yk u) c i = yxw l u c (orr l c) i := by
  have : yk u < 9 ∨ yk u = 9 := by revert u; /-> ⊢ ∀ {u : ℕ}, u < 6 → yk u < 9 ∨ yk u = 9 -/ decide
  rw [yxw, yxv, yVz, if_neg (Nat.succ_ne_zero c), Nat.add_sub_cancel, ovc]
  --> ⊢ (if yk u < 9 then ocf l (yk u) c i else if yk u = 9 then ∑ A ∈ range 4, nq A / 12 * ocf l A c i else ∑ a ∈ range (onb l), oF l a c * opr l a i + ∑ A ∈ range 4, 1.1 * nq A * ocf l (A + 4) c i) = orr l c * ys l (yk u) i * nv (if yk u = 9 then yV9 l c i - 24769797950537728 else yVn l (yk u) c i)
  rcases this with h | h
  --> h : yk u < 9
  · rw [if_pos h, if_neg h.ne, ocf]
  --> h : yk u = 9
  · simp only [h, lt_self_iff_false, ↓reduceIte, nv, Nat.cast_sub ((A c hc).2.1 i hi)]
    --> ⊢ … = orr l c * ys l 9 i * (↑(yV9 l c i) - ↑24769797950537728 - 2251799813685248)
    simp only [sum_range_succ, sum_range_zero, ocf, nv, ys, nq, yV9, Nat.reduceEqDiff, Nat.reduceLT, lt_self_iff_false, Nat.reduceDiv, ↓reduceIte]
    push_cast; ring
theorem yxw_od {u} (hu : u < 4) (l c i) : ovc l (yk u + 1) c (flp i) = yxw l u (osig l c) (orr l c) i := by
  have : yk u = 2 * u := if_pos (by omega)
  rw [yxw, yxv, yVz, if_neg (Nat.succ_ne_zero _), Nat.add_sub_cancel, ovc, this, if_pos (by omega), if_neg (by omega), ocf, ys, if_neg (by omega), ys, if_neg (by omega),
    yVn, if_neg (by omega), yVn, if_pos (by omega), flp_flp, flp_half, show (2 * u + 1) / 4 = 2 * u / 4 by omega, show (2 * u + 1) / 2 = 2 * u / 2 by omega]
theorem ytm_ev {l c d} (A : YA l) (B : YB l) (hc : c < ync l) (hd : d < ync l) (q k) (hq : q < 9 ∧ yk q = k) :
    |ytm l k c d - orr l c * orr l d / 274877906944 / 4503599627370496 * yQ l q c d| ≤ 262144 * |orr l c * orr l d| := by
  obtain ⟨hq, rfl⟩ := hq
  --> hq : q < 9  ⊢ |ytm l (yk q) c d - …| ≤ 262144 * |orr l c * orr l d|
  obtain ⟨a, b, e, f⟩ : oleft (yk q) = yk (yl q) ∧ oright (yk q) = yk (yr q) ∧ yl q < 6 ∧ yr q < 6 := by revert q; /-> ⊢ ∀ q < 9, oleft (yk q) = yk (yl q) ∧ oright (yk q) = yk (yr q) ∧ yl q < 6 ∧ yr q < 6 -/ decide
  refine le_of_eq_of_le (congrArg (fun x => |x - _|) ?_) (yerr A B hq hc hd _ _)
  --> ⊢ ytm l (yk q) c d = ybl (oN l) (oM (yk q) l) (yxw l (yl q) c (orr l c)) (yxw l (yr q) d (orr l d))
  rw [ytm, ybl_eq, ybl_eq, a, b]
  --> ⊢ ∑ i ∈ range (oN l), ∑ j ∈ range (oN l), ovc l (yk (yl q)) c i * (ovc l (yk (yr q)) d j * oM (yk q) l i j) = ∑ i ∈ range (oN l), ∑ j ∈ range (oN l), yxw l (yl q) c (orr l c) i * (yxw l (yr q) d (orr l d) j * oM (yk q) l i j)
  exact rsum fun i hi => rsum fun j hj => by rw [yxw_ev A e hc hi, yxw_ev A f hd hj]
theorem ytm_od {l c d} (A : YA l) (B : YB l) (hc : c < ync l) (hd : d < ync l) (q k) (hq : q < 9 ∧ yr q < 4 ∧ yk q + 1 = k) :
    |ytm l k c d - orr l c * orr l d / 274877906944 / 4503599627370496 * yQ l q (osig l c) (osig l d)| ≤ 262144 * |orr l c * orr l d| := by
  obtain ⟨hq, f, rfl⟩ := hq
  --> hq : q < 9;  f : yr q < 4  ⊢ |ytm l (yk q + 1) c d - …| ≤ 262144 * |orr l c * orr l d|
  obtain ⟨a, b, e⟩ : oleft (yk q + 1) = yk (yl q) + 1 ∧ oright (yk q + 1) = yk (yr q) + 1 ∧ yl q < 4 := by revert q; /-> ⊢ ∀ q < 9, yr q < 4 → oleft (yk q + 1) = yk (yl q) + 1 ∧ oright (yk q + 1) = yk (yr q) + 1 ∧ yl q < 4 -/ decide
  have g := oM_od (k := yk q) (by clear a b e; interval_cases q <;> revert f <;> decide) l
  --> g : ∀ (i j : ℕ), oM (yk q + 1) l (flp i) (flp j) = oM (yk q) l i j
  refine le_of_eq_of_le (congrArg (fun x => |x - _|) ?_) (yerr A B hq (A c hc).1 (A d hd).1 _ _)
  --> ⊢ ytm l (yk q + 1) c d = ybl (oN l) (oM (yk q) l) (yxw l (yl q) (osig l c) (orr l c)) (yxw l (yr q) (osig l d) (orr l d))
  rw [ytm, ybl_eq, ybl_eq, a, b, oN, ← sum_flp]
  --> ⊢ ∑ i ∈ range (2 * onB l), ∑ j ∈ range (2 * onB l), ovc l (yk (yl q) + 1) c (flp i) * (ovc l (yk (yr q) + 1) d j * oM (yk q + 1) l (flp i) j) = ∑ i ∈ range (2 * onB l), ∑ j ∈ range (2 * onB l), yxw l (yl q) (osig l c) (orr l c) i * (yxw l (yr q) (osig l d) (orr l d) j * oM (yk q) l i j)
  refine rsum fun i _ => ?_
  --> i : ℕ;  x✝ : i < 2 * onB l
  --> ⊢ ∑ j ∈ range (2 * onB l), ovc l (yk (yl q) + 1) c (flp i) * (ovc l (yk (yr q) + 1) d j * oM (yk q + 1) l (flp i) j) = ∑ j ∈ range (2 * onB l), yxw l (yl q) (osig l c) (orr l c) i * (yxw l (yr q) (osig l d) (orr l d) j * oM (yk q) l i j)
  rw [← sum_flp]
  --> ⊢ ∑ i_1 ∈ range (2 * onB l), ovc l (yk (yl q) + 1) c (flp i) * (ovc l (yk (yr q) + 1) d (flp i_1) * oM (yk q + 1) l (flp i) (flp i_1)) = …
  exact rsum fun j _ => by rw [yxw_od e, yxw_od f, g]
theorem yVV_eq {u} (h : u < 3) (l c i) : yVV l c u i = ovc l (u + 8) c i := by
  rw [yVV]; split_ifs with a
  --> a : u < 2  ⊢ ovc l (u + 8) c i = ovc l (u + 8) c i
  · rfl
  --> a : ¬u < 2
  --> ⊢ (∑ a ∈ range (onb l), if a < nor l ∨ c = onx l + a then oF l a c * ypr l a i else 0) + ∑ A ∈ range 4, 1.1 * nq A * ocf l (A + 4) c i = ovc l (u + 8) c i
  rw [ovc, if_neg (by omega), if_neg (by omega)]
  --> ⊢ … = ∑ a ∈ range (onb l), oF l a c * opr l a i + ∑ A ∈ range 4, 1.1 * nq A * ocf l (A + 4) c i
  refine congrArg (· + _) (rsum fun a _ => ?_)
  --> a : ℕ;  x✝ : a < onb l
  --> ⊢ (if a < nor l ∨ c = onx l + a then oF l a c * ypr l a i else 0) = oF l a c * opr l a i
  split_ifs with b
  --> b : a < nor l ∨ c = onx l + a  ⊢ oF l a c * ypr l a i = oF l a c * opr l a i
  · rfl
  --> b : ¬(a < nor l ∨ c = onx l + a)  ⊢ 0 = oF l a c * opr l a i
  rw [oF, if_neg (by omega), if_neg (by omega), Nat.cast_zero, zero_mul]
theorem ysum2 (n) (f : ℕ → ℝ) : ∑ i ∈ range (2 * n), f i = ∑ i ∈ range n, (f (2 * i) + f (2 * i + 1)) := …  -- left out, as it's much like another proof
theorem ybl_par {k} (h : 8 ≤ k) (l u v) : ybl (oN l) (oM k l) u v = ∑ i ∈ range (onB l), ∑ j ∈ range (onB l),
    (oM k l (2 * i) (2 * j) * (u (2 * i) * v (2 * j) + u (2 * i + 1) * v (2 * j + 1)) + oM k l (2 * i) (2 * j + 1) * (u (2 * i) * v (2 * j + 1) + u (2 * i + 1) * v (2 * j))) := by
  simp only [ybl_eq, oN, ysum2, ← sum_add_distrib]
  --> ⊢ ∑ x ∈ range (onB l), ∑ x_1 ∈ range (onB l), (u (2 * x) * (v (2 * x_1) * oM k l (2 * x) (2 * x_1)) + u (2 * x) * (v (2 * x_1 + 1) * oM k l (2 * x) (2 * x_1 + 1)) + (u (2 * x + 1) * (v (2 * x_1) * oM k l (2 * x + 1) (2 * x_1)) + u (2 * x + 1) * (v (2 * x_1 + 1) * oM k l (2 * x + 1) (2 * x_1 + 1)))) = …
  refine rsum fun i _ => rsum fun j _ => ?_
  --> i : ℕ;  x✝¹ : i < onB l;  j : ℕ;  x✝ : j < onB l
  --> ⊢ u (2 * i) * (v (2 * j) * oM k l (2 * i) (2 * j)) + u (2 * i) * (v (2 * j + 1) * oM k l (2 * i) (2 * j + 1)) + (u (2 * i + 1) * (v (2 * j) * oM k l (2 * i + 1) (2 * j)) + u (2 * i + 1) * (v (2 * j + 1) * oM k l (2 * i + 1) (2 * j + 1))) = … + …
  have a (i) : flp (2 * i) = 2 * i + 1 := by unfold flp; /-> ⊢ 2 * i + 1 - 2 * (2 * i % 2) = 2 * i + 1 -/ omega
  have b (i) : flp (2 * i + 1) = 2 * i := by unfold flp; /-> ⊢ 2 * i + 1 + 1 - 2 * ((2 * i + 1) % 2) = 2 * i -/ omega
  rw [← oM_ng h l (2 * i + 1) (2 * j), ← oM_ng h l (2 * i + 1) (2 * j + 1), a, b, b]; /-> ⊢ … + (u (2 * i + 1) * (v (2 * j) * oM k l (2 * i) (2 * j + 1)) + u (2 * i + 1) * (v (2 * j + 1) * oM k l (2 * i) (2 * j))) = … -/ ring
theorem yR_eq (l c d) : yR l c d = ytm l 17 c d + ytm l 15 d c + ytm l 10 c d := by
  have : ytm l 15 d c = ybl (oN l) (oM 15 l) (ovc l 10 c) (ovc l 9 d) := by
    rw [ytm, ybl_eq, ybl_eq, sum_comm]
    --> ⊢ ∑ y ∈ range (oN l), ∑ x ∈ range (oN l), ovc l (oleft 15) d x * (ovc l (oright 15) c y * oM 15 l x y) = ∑ i ∈ range (oN l), ∑ j ∈ range (oN l), ovc l 10 c i * (ovc l 9 d j * oM 15 l i j)
    exact rsum fun i _ => rsum fun j _ => by rw [oM_sw (.inr rfl)]; /-> i : ℕ;  x✝¹ : i < oN l;  j : ℕ;  x✝ : j < oN l  ⊢ ovc l (oleft 15) d j * (ovc l (oright 15) c i * oM 15 l i j) = ovc l 10 c i * (ovc l 9 d j * oM 15 l i j) -/ exact mul_left_comm ..
  rw [this, ytm, ytm, ybl_par (by decide), ybl_par (by decide), ybl_par (by decide)]
  simp (disch := decide) only [yR, yZ, sum_range_succ, sum_range_zero, zero_add, ← sum_add_distrib, mul_sum, sum_div, yVp, yMr, yMp_eq, yVV_eq, yu, oleft, oright,
    Nat.reduceEqDiff, Nat.reduceLT, lt_self_iff_false, ↓reduceIte, Nat.reduceAdd, sgn_eq]
  exact rsum fun i _ => rsum fun j _ => by ring
theorem ypsd {n : ℕ} {G H : ℕ → ℕ → ℝ} {r : ℕ → ℝ} (T : ℕ → ℕ → ℝ) (P : psd n fun c d => G c d - if c = d then (n : ℝ) * 3932160 * r c ^ 2 else 0)
    (h : ∀ c < n, ∀ d < n, |H c d - G c d - (T d c - T c d)| ≤ 3932160 * |r c * r d|) : psd n H := by
  intro x
  have a : ∑ c ∈ range n, ∑ d ∈ range n, (x c * G c d * x d - 3932160 * (x c * r c) ^ 2 + ((x c * x d * T d c + 1966080 * (x c * r c) ^ 2) - (x d * x c * T c d + 1966080 * (x d * r d) ^ 2)))
      ≤ ∑ c ∈ range n, ∑ d ∈ range n, x c * H c d * x d := by
    refine sum_le_sum fun c hc => sum_le_sum fun d hd => ?_
    --> c : ℕ;  hc : c ∈ range n;  d : ℕ;  hd : d ∈ range n  ⊢ … + … ≤ x c * H c d * x d
    have e := mul_le_mul_of_nonneg_right (h c (mem_range.1 hc) d (mem_range.1 hd)) (abs_nonneg (x c * x d))
    --> e : |H c d - G c d - (T d c - T c d)| * |x c * x d| ≤ 3932160 * |r c * r d| * |x c * x d|
    rw [mul_assoc, ← abs_mul, ← abs_mul] at e
    --> e : |(H c d - G c d - (T d c - T c d)) * (x c * x d)| ≤ 3932160 * |r c * r d * (x c * x d)|
    have f : |r c * r d * (x c * x d)| ≤ ((x c * r c) ^ 2 + (x d * r d) ^ 2) / 2 :=
      abs_le.2 ⟨by linarith [sq_nonneg (x c * r c + x d * r d)], by linarith [sq_nonneg (x c * r c - x d * r d)]⟩
    linarith [(abs_le.1 e).1]
  refine (P x).trans (le_of_eq_of_le ?_ a)
  --> ⊢ ∑ i ∈ range n, ∑ j ∈ range n, x i * (fun c d => G c d - if c = d then ↑n * 3932160 * r c ^ 2 else 0) i j * x j = ∑ c ∈ range n, ∑ d ∈ range n, (x c * G c d * x d - 3932160 * (x c * r c) ^ 2 + (x c * x d * T d c + 1966080 * (x c * r c) ^ 2 - (x d * x c * T c d + 1966080 * (x d * r d) ^ 2)))
  have b (f g : ℕ → ℕ → ℝ) : ∑ c ∈ range n, ∑ d ∈ range n, (f c d + (g c d - g d c)) = ∑ c ∈ range n, ∑ d ∈ range n, f c d := by
    simp only [sum_add_distrib, sum_sub_distrib]; rw [sum_comm (f := g)]; /-> ⊢ ∑ x ∈ range n, ∑ x_1 ∈ range n, f x x_1 + (∑ y ∈ range n, ∑ x ∈ range n, g x y - ∑ x ∈ range n, ∑ x_1 ∈ range n, g x_1 x) = ∑ x ∈ range n, ∑ x_1 ∈ range n, f x x_1 -/ ring
  rw [b _ fun c d => x c * x d * T d c + 1966080 * (x c * r c) ^ 2]
  --> ⊢ … = ∑ c ∈ range n, ∑ d ∈ range n, (x c * G c d * x d - 3932160 * (x c * r c) ^ 2)
  refine rsum fun c hc => ?_
  --> c : ℕ;  hc : c < n  ⊢ ∑ j ∈ range n, x c * … c j * x j = …
  simp only [mul_sub, sub_mul, sum_sub_distrib, mul_ite, ite_mul, mul_zero, zero_mul, sum_ite_eq, mem_range, hc, if_true, sum_const, card_range, nsmul_eq_mul]; /-> ⊢ ∑ x_1 ∈ range n, x c * G c x_1 * x x_1 - x c * (↑n * 3932160 * r c ^ 2) * x c = ∑ x_1 ∈ range n, x c * G c x_1 * x x_1 - ↑n * (3932160 * (x c * r c) ^ 2) -/ ring
def OnePsd (l : ℕ) : Prop := psd (oon l) fun c d => oL l c d - ∑ k ∈ range 18, ∑ i ∈ range (oN l), ovc l (oleft k) c i *
  ∑ j ∈ range (oN l), ovc l (oright k) d j * oM k l i j
theorem onePsd_of {l} (A : YA l) (B : YB l) (C : YC l) : OnePsd l := by
  refine ypsd (H := fun c d => oL l c d - ∑ k ∈ range 18, ytm l k c d) (ytm l 15) C fun c hc d hd => ?_
  --> c : ℕ;  hc : c < oon l;  d : ℕ;  hd : d < oon l
  --> ⊢ |oL l c d - ∑ k ∈ range 18, ytm l k c d - yG l c d - (ytm l 15 d c - ytm l 15 c d)| ≤ 3932160 * |orr l c * orr l d|
  have hc : c < ync l := Nat.lt_add_right _ hc
  have hd : d < ync l := Nat.lt_add_right _ hd
  have e (q k h) := abs_le.1 (ytm_ev A B hc hd q k h)
  --> e : ∀ (q k : ℕ), q < 9 ∧ yk q = k → -(262144 * |orr l c * orr l d|) ≤ ytm l k c d - orr l c * orr l d / 274877906944 / 4503599627370496 * yQ l q c d ∧ ytm l k c d - orr l c * orr l d / 274877906944 / 4503599627370496 * yQ l q c d ≤ 262144 * |orr l c * orr l d|
  have o (q k h) := abs_le.1 (ytm_od A B hc hd q k h)
  --> o : ∀ (q k : ℕ), q < 9 ∧ yr q < 4 ∧ yk q + 1 = k → -(262144 * |orr l c * orr l d|) ≤ ytm l k c d - orr l c * orr l d / 274877906944 / 4503599627370496 * yQ l q (osig l c) (osig l d) ∧ ytm l k c d - orr l c * orr l d / 274877906944 / 4503599627370496 * yQ l q (osig l c) (osig l d) ≤ 262144 * |orr l c * orr l d|
  simp only [yG, yR_eq, sum_range_succ, sum_range_zero, yr, Nat.reduceLT, Nat.reduceSub, lt_self_iff_false, ↓reduceIte]
  obtain ⟨_, _⟩ := e 0 0 (by decide)
  --> left✝ : -(262144 * |orr l c * orr l d|) ≤ ytm l 0 c d - orr l c * orr l d / 274877906944 / 4503599627370496 * yQ l 0 c d
  --> right✝ : ytm l 0 c d - orr l c * orr l d / 274877906944 / 4503599627370496 * yQ l 0 c d ≤ 262144 * |orr l c * orr l d|
  --> ⊢ (long)
  obtain ⟨_, _⟩ := o 0 1 (by decide)
  --> left✝ : -(262144 * |orr l c * orr l d|) ≤ ytm l 1 c d - … * yQ l 0 (osig l c) (osig l d)
  --> right✝ : ytm l 1 c d - … * yQ l 0 (osig l c) (osig l d) ≤ 262144 * |orr l c * orr l d|  ⊢ (long)
  obtain ⟨_, _⟩ := e 1 2 (by decide)
  --> left✝ : -(262144 * |orr l c * orr l d|) ≤ ytm l 2 c d - … * yQ l 1 c d
  --> right✝ : ytm l 2 c d - orr l c * orr l d / 274877906944 / 4503599627370496 * yQ l 1 c d ≤ 262144 * |orr l c * orr l d|
  --> ⊢ (long)
  obtain ⟨_, _⟩ := o 1 3 (by decide)
  --> left✝ : -(262144 * |orr l c * orr l d|) ≤ ytm l 3 c d - … * yQ l 1 (osig l c) (osig l d)
  --> right✝ : ytm l 3 c d - … * yQ l 1 (osig l c) (osig l d) ≤ 262144 * |orr l c * orr l d|  ⊢ (long)
  obtain ⟨_, _⟩ := e 2 4 (by decide)
  --> left✝ : -(262144 * |orr l c * orr l d|) ≤ ytm l 4 c d - … * yQ l 2 c d
  --> right✝ : ytm l 4 c d - orr l c * orr l d / 274877906944 / 4503599627370496 * yQ l 2 c d ≤ 262144 * |orr l c * orr l d|
  --> ⊢ (long)
  obtain ⟨_, _⟩ := o 2 5 (by decide)
  --> left✝ : -(262144 * |orr l c * orr l d|) ≤ ytm l 5 c d - … * yQ l 2 (osig l c) (osig l d)
  --> right✝ : ytm l 5 c d - … * yQ l 2 (osig l c) (osig l d) ≤ 262144 * |orr l c * orr l d|  ⊢ (long)
  obtain ⟨_, _⟩ := e 3 6 (by decide)
  --> left✝ : -(262144 * |orr l c * orr l d|) ≤ ytm l 6 c d - … * yQ l 3 c d
  --> right✝ : ytm l 6 c d - orr l c * orr l d / 274877906944 / 4503599627370496 * yQ l 3 c d ≤ 262144 * |orr l c * orr l d|
  --> ⊢ (long)
  obtain ⟨_, _⟩ := o 3 7 (by decide)
  --> left✝ : -(262144 * |orr l c * orr l d|) ≤ ytm l 7 c d - … * yQ l 3 (osig l c) (osig l d)
  --> right✝ : ytm l 7 c d - … * yQ l 3 (osig l c) (osig l d) ≤ 262144 * |orr l c * orr l d|  ⊢ (long)
  obtain ⟨_, _⟩ := e 4 8 (by decide)
  --> left✝ : -(262144 * |orr l c * orr l d|) ≤ ytm l 8 c d - … * yQ l 4 c d
  --> right✝ : ytm l 8 c d - orr l c * orr l d / 274877906944 / 4503599627370496 * yQ l 4 c d ≤ 262144 * |orr l c * orr l d|
  --> ⊢ (long)
  obtain ⟨_, _⟩ := e 5 9 (by decide)
  --> left✝ : -(262144 * |orr l c * orr l d|) ≤ ytm l 9 c d - … * yQ l 5 c d
  --> right✝ : ytm l 9 c d - orr l c * orr l d / 274877906944 / 4503599627370496 * yQ l 5 c d ≤ 262144 * |orr l c * orr l d|
  --> ⊢ (long)
  obtain ⟨_, _⟩ := e 6 11 (by decide)
  --> left✝ : -(262144 * |orr l c * orr l d|) ≤ ytm l 11 c d - … * yQ l 6 c d
  --> right✝ : ytm l 11 c d - orr l c * orr l d / 274877906944 / 4503599627370496 * yQ l 6 c d ≤ 262144 * |orr l c * orr l d|
  --> ⊢ (long)
  obtain ⟨_, _⟩ := o 6 12 (by decide)
  --> left✝ : -(262144 * |orr l c * orr l d|) ≤ ytm l 12 c d - … * yQ l 6 (osig l c) (osig l d)
  --> right✝ : ytm l 12 c d - … * yQ l 6 (osig l c) (osig l d) ≤ 262144 * |orr l c * orr l d|  ⊢ (long)
  obtain ⟨_, _⟩ := e 7 13 (by decide)
  --> left✝ : -(262144 * |orr l c * orr l d|) ≤ ytm l 13 c d - … * yQ l 7 c d
  --> right✝ : ytm l 13 c d - orr l c * orr l d / 274877906944 / 4503599627370496 * yQ l 7 c d ≤ 262144 * |orr l c * orr l d|
  --> ⊢ (long)
  obtain ⟨_, _⟩ := o 7 14 (by decide)
  --> left✝ : -(262144 * |orr l c * orr l d|) ≤ ytm l 14 c d - … * yQ l 7 (osig l c) (osig l d)
  --> right✝ : ytm l 14 c d - … * yQ l 7 (osig l c) (osig l d) ≤ 262144 * |orr l c * orr l d|  ⊢ (long)
  obtain ⟨_, _⟩ := e 8 16 (by decide)
  --> left✝ : -(262144 * |orr l c * orr l d|) ≤ ytm l 16 c d - … * yQ l 8 c d
  --> right✝ : ytm l 16 c d - orr l c * orr l d / 274877906944 / 4503599627370496 * yQ l 8 c d ≤ 262144 * |orr l c * orr l d|
  --> ⊢ (long)
  clear e o
  rw [abs_le]; constructor <;> linarith
end
end

-- Module One
def One.Facts : Prop :=
  (∀ «l» : ℕ, «l» < (10 : ℕ) → ((Numerics.«gnU» «l») ≤ (Numerics.«onB» «l»))) ∧
  (∀ «c» : ℕ, «c» < (Numerics.«ync» (0 : ℕ)) → (((Numerics.«osig» (0 : ℕ) «c») < (Numerics.«ync» (0 : ℕ))) ∧ ((∀ «i» : ℕ, «i» < (Numerics.«oN» (0 : ℕ)) → ((24769797950537728 : ℕ) ≤ … (the rest restates the numerics in Lean)
section
noncomputable section
open Numerics Finset Real QM

def pM (k : ℕ) (p q : Pr) : ℝ := if p.m = q.m then oMf k p.m.natAbs p.a p.b p.c q.a q.b q.c else 0
theorem wz_eq (e) : wz e = (-1) ^ e * 2.3 := by rw [wz, sgn_eq]
def oBM (k : ℕ) (u v : V1) : ℝ :=
  if k < 4 then nq k / 12 * ((1 + 1056 * ke 2) * bil pk1 u v + 0.72 * SS u v + 132 * bil (pks (nz k)) u v)
  else if k < 8 then 12.1 * nq (k - 4) * (ke 2 * SS u v + bil (pkr (nz (k - 4))) u v)
  else if k = 8 then SS u (WL v) + SS (WL u) (WL v) / 0.07
  else if k = 9 then (bil pk2 u v + 1.44 * bil pk1 u v + 0.5184 * SS u v) / 0.07
  else if k = 10 then SS u v / 0.07 else if k < 15 then -24.2 * nq (k - 11) * SS u v
  else if k = 15 then -2 * (bil pk1 u v + 0.72 * SS u v) / 0.07
  else if k = 16 then 2 * (bil pk1 u (WL v) + 0.72 * SS u (WL v)) / 0.07 else -2 * SS u (WL v) / 0.07
theorem WL_sg (p) : WL (sg p) = ∑ e ∈ range 2, (0.8 * dK p.b p.c 0.0058 (wz e)) • sg (wPr (wz e) p) := by
  simp only [WL, lc_sg, wz_eq]
theorem oBM_eq (k u v) : bil (pM k) u v = oBM k u v := by
  induction u, v using bi_ind with
  | h p q =>
    --> p q : Pr  ⊢ ((bil (pM k)) (sg p)) (sg q) = oBM k (sg p) (sg q)
    have e : ∀ v, SS (WL (sg p)) v = ∑ e ∈ range 2, 0.8 * dK p.b p.c 0.0058 (wz e) * SS (sg (wPr (wz e) p)) v := fun v => by
      --> v : V1
      --> ⊢ (SS (WL (sg p))) v = ∑ e ∈ range 2, 0.8 * dK p.b p.c 58e-4 (wz e) * (SS (sg (wPr (wz e) p))) v
      simp only [WL_sg, map_sum, map_smul, LinearMap.sum_apply, LinearMap.smul_apply, smul_eq_mul]
    rw [oBM, e]
    simp only [WL_sg, map_sum, map_smul, smul_eq_mul, SS, bil_sg, pM, pks, pkr, pov, por, pk1, pk2, wPr]
    by_cases h : p.m = q.m
    --> h : p.m = q.m  ⊢ (long)
    · simp only [eq_true h, if_true, oMf, oWW, oSW, oTW]
    --> h : ¬p.m = q.m  ⊢ (long)
    · simp [h]
  | l c u v w a b =>
    --> c : ℝ;  w : Pr →₀ ℝ;  a : ((bil (pM k)) u) w = oBM k u w;  b : ((bil (pM k)) v) w = oBM k v w
    --> ⊢ ((bil (pM k)) (c • u + v)) w = oBM k (c • u + v) w
    simp only [map_add, map_smul, LinearMap.add_apply, LinearMap.smul_apply, smul_eq_mul, a, b, oBM]
    simp only [mul_ite, ite_add_ite]; repeat' first | refine if_congr Iff.rfl ?_ ?_ | ring
  | r c u v w a b =>
    --> c : ℝ;  w : Pr →₀ ℝ;  a : ((bil (pM k)) w) u = oBM k w u;  b : ((bil (pM k)) w) v = oBM k w v
    --> ⊢ ((bil (pM k)) w) (c • u + v) = oBM k w (c • u + v)
    simp only [map_add, map_smul, LinearMap.add_apply, LinearMap.smul_apply, smul_eq_mul, a, b, oBM]
    simp only [mul_ite, ite_add_ite]; repeat' first | refine if_congr Iff.rfl ?_ ?_ | ring
theorem oBM_symm (K : KerOK) {k} (hk : k < 8) (u v) : oBM k u v = oBM k v u := by
  simp only [oBM, hk, if_true]
  --> ⊢ (if k < 4 then nq k / 12 * ((1 + 1056 * ke 2) * ((bil pk1) u) v + 0.72 * (SS u) v + 132 * ((bil (pks (nz k))) u) v) else 12.1 * nq (k - 4) * (ke 2 * (SS u) v + ((bil (pkr (nz (k - 4)))) u) v)) = if k < 4 then nq k / 12 * ((1 + 1056 * ke 2) * ((bil pk1) v) u + 0.72 * (SS v) u + 132 * ((bil (pks (nz k))) v) u) else 12.1 * nq (k - 4) * (ke 2 * (SS v) u + ((bil (pkr (nz (k - 4)))) v) u)
  rw [SS_symm u v, pk1_form, pk1_form, form₁_comm, (pks_int K _ u v).uniq (pks_int K _ v u) fun _ => by rw [mul_comm (lc har u _)],
    (pkr_int K _ u v).uniq (pkr_int K _ v u) fun _ => by rw [mul_comm (lc har u _)]]
theorem pM_prm (k m i j) : pM k (prm m (1024 * lm m + i)) (prm m (1024 * lm m + j)) = oM k (lm m) i j := by
  simp only [pM, prm, if_true, lm_eq, oM]

def Vf (x : Space) : ℝ := Wf x - ∑ A ∈ range 4, nq A * (1 / ‖x - onz (nz A)‖)
@[fun_prop] theorem Vf_weight : Weight Vf := by unfold Vf; /-> ⊢ Weight fun x => Wf x - ∑ A ∈ range 4, nq A * (1 / ‖x - onz (nz A)‖) -/ fun_prop
def oPhi (m a : ℕ) : V1 := comb m (lm m) (oN (lm m)) (opr (lm m) a)
def oVec (j m c : ℕ) : V1 := comb m (lm m) (oN (lm m)) (ovc (lm m) j c)
def oY (X : ℕ → ℕ → ℝ) (j : ℕ) : V1 := ∑ m ∈ range 19, ∑ c ∈ range (oon (lm m)), X m c • oVec j m c

theorem one_all (K : KerOK) {u : Space → ℝ} (hu : Trial u) (Y : ℕ → V1)
    (h : ∀ A < 4, ∀ q ∈ hydrogenShells 10, IU har (stf (nz A) q) (Y A) = ∫ x, stf (nz A) q x * u x)
    (h9 : ∀ L : V1 →ₗ[ℝ] ℝ, L (Y 9) = ∑ A ∈ range 4, nq A / 12 * L (Y A)) :
    2 * (IU har u (Y 10) - ∑ A ∈ range 4, 1.1 * nq A * IU har u (Y (A + 4))) - ∑ k ∈ range 18, oBM k (Y (oleft k)) (Y (oright k)) ≤
      form₁ Vf u u + 0.79 * ∫ x, u x ^ 2 := by
  have e := (HasInt.mk' fun x => Vf x * u x ^ 2).uniq ((HasInt.mk' fun x => Wf x * u x ^ 2).add
    (HasInt.sum (s := range 4) fun A _ => (HasInt.mk' fun x => 1 / ‖x - onz (nz A)‖ * u x ^ 2).mul (-nq A))) fun x => by
      --> x : Space
      --> ⊢ Vf x * u x ^ 2 = Wf x * u x ^ 2 + ∑ i ∈ range 4, -nq i * (1 / ‖x - onz (nz i)‖ * u x ^ 2)
      simp only [Vf, sum_range_succ, sum_range_zero]; /-> ⊢ (Wf x - (0 + nq 0 * (1 / ‖x - onz (nz 0)‖) + nq 1 * (1 / ‖x - onz (nz 1)‖) + nq 2 * (1 / ‖x - onz (nz 2)‖) + nq 3 * (1 / ‖x - onz (nz 3)‖))) * u x ^ 2 = Wf x * u x ^ 2 + (0 + -nq 0 * (1 / ‖x - onz (nz 0)‖ * u x ^ 2) + -nq 1 * (1 / ‖x - onz (nz 1)‖ * u x ^ 2) + -nq 2 * (1 / ‖x - onz (nz 2)‖ * u x ^ 2) + -nq 3 * (1 / ‖x - onz (nz 3)‖ * u x ^ 2)) -/ ring
  --> e : ∫ (x : Space), Vf x * u x ^ 2 = (∫ (x : Space), Wf x * u x ^ 2) + ∑ i ∈ range 4, -nq i * ∫ (x : Space), 1 / ‖x - onz (nz i)‖ * u x ^ 2
  have a0 := one_nuc K _ hu _ (Y 4) (h 0 (by omega))
  --> a0 : 2 * ((IU thar u) (Y 0) + 0.72 * (IU har u) (Y 0) - 13.2 * (IU har u) (Y 4)) - ((1 + 1056 * ke 2) * ((bil pk1) (Y 0)) (Y 0) + 0.72 * (SS (Y 0)) (Y 0) + 132 * ((bil (pks (nz 0))) (Y 0)) (Y 0)) + 290.4 * (SS (Y 0)) (Y 4) - 145.2 * (ke 2 * (SS (Y 4)) (Y 4) + ((bil (pkr (nz 0))) (Y 4)) (Y 4)) ≤ (form₁ 0 u u + 0.72 * ∫ (x : Space), u x ^ 2) - 12 * ∫ (x : Space), 1 / ‖x - onz (nz 0)‖ * u x ^ 2
  have a1 := one_nuc K _ hu _ (Y 5) (h 1 (by omega))
  --> a1 : 2 * ((IU thar u) (Y 1) + 0.72 * (IU har u) (Y 1) - 13.2 * (IU har u) (Y 5)) - ((1 + 1056 * ke 2) * ((bil pk1) (Y 1)) (Y 1) + 0.72 * (SS (Y 1)) (Y 1) + 132 * ((bil (pks (nz 1))) (Y 1)) (Y 1)) + 290.4 * (SS (Y 1)) (Y 5) - 145.2 * (ke 2 * (SS (Y 5)) (Y 5) + ((bil (pkr (nz 1))) (Y 5)) (Y 5)) ≤ (form₁ 0 u u + 0.72 * ∫ (x : Space), u x ^ 2) - 12 * ∫ (x : Space), 1 / ‖x - onz (nz 1)‖ * u x ^ 2
  have a2 := one_nuc K _ hu _ (Y 6) (h 2 (by omega))
  --> a2 : 2 * ((IU thar u) (Y 2) + 0.72 * (IU har u) (Y 2) - 13.2 * (IU har u) (Y 6)) - ((1 + 1056 * ke 2) * ((bil pk1) (Y 2)) (Y 2) + 0.72 * (SS (Y 2)) (Y 2) + 132 * ((bil (pks (nz 2))) (Y 2)) (Y 2)) + 290.4 * (SS (Y 2)) (Y 6) - 145.2 * (ke 2 * (SS (Y 6)) (Y 6) + ((bil (pkr (nz 2))) (Y 6)) (Y 6)) ≤ (form₁ 0 u u + 0.72 * ∫ (x : Space), u x ^ 2) - 12 * ∫ (x : Space), 1 / ‖x - onz (nz 2)‖ * u x ^ 2
  have a3 := one_nuc K _ hu _ (Y 7) (h 3 (by omega))
  --> a3 : 2 * ((IU thar u) (Y 3) + 0.72 * (IU har u) (Y 3) - 13.2 * (IU har u) (Y 7)) - ((1 + 1056 * ke 2) * ((bil pk1) (Y 3)) (Y 3) + 0.72 * (SS (Y 3)) (Y 3) + 132 * ((bil (pks (nz 3))) (Y 3)) (Y 3)) + 290.4 * (SS (Y 3)) (Y 7) - 145.2 * (ke 2 * (SS (Y 7)) (Y 7) + ((bil (pkr (nz 3))) (Y 7)) (Y 7)) ≤ (form₁ 0 u u + 0.72 * ∫ (x : Space), u x ^ 2) - 12 * ∫ (x : Space), 1 / ‖x - onz (nz 3)‖ * u x ^ 2
  have r := one_rest hu (Y 8) (Y 9) (Y 10)
  rw [h9 (IU har u), h9 (IU thar u)] at r
  rw [form₁_split Vf_weight hu, e]
  --> ⊢ … ≤ form₁ 0 u u + ((∫ (x : Space), Wf x * u x ^ 2) + ∑ i ∈ range 4, -nq i * ∫ (x : Space), 1 / ‖x - onz (nz i)‖ * u x ^ 2) + 0.79 * ∫ (x : Space), u x ^ 2
  simp only [sum_range_succ, sum_range_zero, oBM, oleft, oright, nq, Nat.reduceLT, Nat.reduceEqDiff, Nat.reduceSub, Nat.reduceAdd, ↓reduceIte,
    show (0.07 : ℝ) = 7 / 100 by norm_num] at r ⊢
  linarith

theorem comb_app (L : V1 →ₗ[ℝ] ℝ) (m h n c) : L (comb m h n c) = ∑ i ∈ range n, c i * L (sg (prm m (1024 * h + i))) := by
  simp only [comb, map_sum, map_smul, smul_eq_mul]
theorem comb_sum (L : V1 →ₗ[ℝ] ℝ) (m h n) (s : Finset ℕ) (a : ℕ → ℝ) (c : ℕ → ℕ → ℝ) :
    L (comb m h n fun i => ∑ A ∈ s, a A * c A i) = ∑ A ∈ s, a A * L (comb m h n (c A)) := by
  simp only [comb_app, sum_mul, mul_sum, mul_assoc]; /-> ⊢ ∑ x ∈ range n, ∑ x_1 ∈ s, a x_1 * (c x_1 x * L (sg (prm m (1024 * h + x)))) = ∑ x ∈ s, ∑ i ∈ range n, a x * (c x i * L (sg (prm m (1024 * h + i)))) -/ exact sum_comm
theorem oY_app (L : V1 →ₗ[ℝ] ℝ) (X j) : L (oY X j) = ∑ m ∈ range 19, ∑ c ∈ range (oon (lm m)), X m c * L (oVec j m c) := by
  simp only [oY, map_sum, map_smul, smul_eq_mul]
theorem oY_sum (L : V1 →ₗ[ℝ] ℝ) (X) (a : ℕ → ℝ) (j : ℕ → ℕ) : ∑ A ∈ range 4, a A * L (oY X (j A)) =
    ∑ m ∈ range 19, ∑ c ∈ range (oon (lm m)), X m c * ∑ A ∈ range 4, a A * L (oVec (j A) m c) := by
  simp only [oY_app, mul_sum]; rw [sum_comm]; refine rsum fun m _ => ?_
  --> m : ℕ;  x✝ : m < 19
  --> ⊢ ∑ x ∈ range 4, ∑ i ∈ range (oon (lm m)), a x * (X m i * L (oVec (j x) m i)) = ∑ x ∈ range (oon (lm m)), ∑ i ∈ range 4, X m x * (a i * L (oVec (j i) m x))
  rw [sum_comm]; /-> ⊢ ∑ y ∈ range (oon (lm m)), ∑ x ∈ range 4, a x * (X m y * L (oVec (j x) m y)) = … -/ exact rsum fun _ _ => rsum fun _ _ => by ring
theorem oVec_lt {j} (h : j < 9) (m c) : oVec j m c = comb m (lm m) (oN (lm m)) (ocf (lm m) j c) := by
  unfold oVec; congr 1; funext i; /-> i : ℕ  ⊢ ovc (lm m) j c i = ocf (lm m) j c i -/ rw [ovc, if_pos h]

theorem yVl_e0 : yVl_0 = yVl 0 := by
  delta yVl_0 yVl
  --> ⊢ (fun c u a i => ylim (yVz 0 (yk u) c i) a) = fun c u a i => ylim (yVz 0 (yk u) c i) a
  with_reducible rfl
theorem yVf_e0 : yVf_0 = yVf 0 := by
  delta yVf_0 yVf
  --> ⊢ (fun x => yVl_0 (x / oN 0 / 2 / 6) (x / oN 0 / 2 % 6) (x / oN 0 % 2) (x % oN 0)) = fun x => yVl 0 (x / oN 0 / 2 / 6) (x / oN 0 / 2 % 6) (x / oN 0 % 2) (x % oN 0)
  rewrite [yVl_e0]
  --> ⊢ (fun x => …) = fun x => yVl 0 (x / oN 0 / 2 / 6) (x / oN 0 / 2 % 6) (x / oN 0 % 2) (x % oN 0)
  with_reducible rfl
theorem ySv_e0 : ySv_0 = ySv 0 := by
  delta ySv_0 ySv
  --> ⊢ (fun c u => ∑ i ∈ range (oN 0), nv (yVz 0 (yk u) (c + 1) i)) = fun c u => ∑ i ∈ range (oN 0), nv (yVz 0 (yk u) (c + 1) i)
  with_reducible rfl
theorem yS_e0 : yS_0 = yS 0 := by
  delta yS_0 yS
  --> ⊢ (fun I j => ovl 0 (pa (1024 * 0 + 2 * I)) (pb (1024 * 0 + 2 * I)) (pc (1024 * 0 + 2 * I)) (pa (1024 * 0 + j)) (pb (1024 * 0 + j)) (pc (1024 * 0 + j)) 0 0) = fun I j => ovl 0 (pa (1024 * 0 + 2 * I)) (pb (1024 * 0 + 2 * I)) (pc (1024 * 0 + 2 * I)) (pa (1024 * 0 + j)) (pb (1024 * 0 + j)) (pc (1024 * 0 + j)) 0 0
  with_reducible rfl
theorem yT_e0 : yT_0 = yT 0 := by
  delta yT_0 yT
  --> ⊢ (fun I j => kinl 0 (pa (1024 * 0 + 2 * I)) (pb (1024 * 0 + 2 * I)) (pc (1024 * 0 + 2 * I)) (pa (1024 * 0 + j)) (pb (1024 * 0 + j)) (pc (1024 * 0 + j))) = fun I j => kinl 0 (pa (1024 * 0 + 2 * I)) (pb (1024 * 0 + 2 * I)) (pc (1024 * 0 + 2 * I)) (pa (1024 * 0 + j)) (pb (1024 * 0 + j)) (pc (1024 * 0 + j))
  with_reducible rfl
theorem yW_e0 : yW_0 = yW 0 := by
  delta yW_0 yW
  --> ⊢ (fun I j => oSW 0 (pa (1024 * 0 + 2 * I)) (pb (1024 * 0 + 2 * I)) (pc (1024 * 0 + 2 * I)) (pa (1024 * 0 + j)) (pb (1024 * 0 + j)) (pc (1024 * 0 + j))) = fun I j => oSW 0 (pa (1024 * 0 + 2 * I)) (pb (1024 * 0 + 2 * I)) (pc (1024 * 0 + 2 * I)) (pa (1024 * 0 + j)) (pb (1024 * 0 + j)) (pc (1024 * 0 + j))
  with_reducible rfl
theorem yMp_e0 : yMp_0 = yMp 0 := by
  delta yMp_0 yMp
  --> ⊢ (fun I k j => yMg (k + 8) 0 (yS_0 I j) (yT_0 I j) (yW_0 I j) (pa (1024 * 0 + 2 * I)) (pb (1024 * 0 + 2 * I)) (pc (1024 * 0 + 2 * I)) (pa (1024 * 0 + j)) (pb (1024 * 0 + j)) (pc (1024 * 0 + j))) = fun I k j => yMg (k + 8) 0 (yS 0 I j) (yT 0 I j) (yW 0 I j) (pa (1024 * 0 + 2 * I)) (pb (1024 * 0 + 2 * I)) (pc (1024 * 0 + 2 * I)) (pa (1024 * 0 + j)) (pb (1024 * 0 + j)) (pc (1024 * 0 + j))
  rewrite [yS_e0, yT_e0, yW_e0]
  --> ⊢ (fun I k j => …) = fun I k j => yMg (k + 8) 0 (yS 0 I j) (yT 0 I j) (yW 0 I j) (pa (1024 * 0 + 2 * I)) (pb (1024 * 0 + 2 * I)) (pc (1024 * 0 + 2 * I)) (pa (1024 * 0 + j)) (pb (1024 * 0 + j)) (pc (1024 * 0 + j))
  with_reducible rfl
theorem yip_e0 : yip_0 = yip 0 := by
  delta yip_0 yip
  --> ⊢ (fun I J t => if I < J then 0 else 1 / (pb (1024 * 0 + 2 * I) + pb (1024 * 0 + 2 * J) + kt 2 t)) = fun I J t => if I < J then 0 else 1 / (pb (1024 * 0 + 2 * I) + pb (1024 * 0 + 2 * J) + kt 2 t)
  with_reducible rfl
theorem ytr_e0 : ytr_0 = ytr 0 := by
  delta ytr_0 ytr
  --> ⊢ (fun I J t => if I < J then 0 else kc 2 t * (π * ↑(Nat.factorial 0) / (pa (1024 * 0 + 2 * I) + pa (1024 * 0 + 2 * J) + kt 2 t) ^ (0 + 1)) * √(π * yip_0 I J t)) = fun I J t => if I < J then 0 else kc 2 t * (π * ↑(Nat.factorial 0) / (pa (1024 * 0 + 2 * I) + pa (1024 * 0 + 2 * J) + kt 2 t) ^ (0 + 1)) * √(π * yip 0 I J t)
  rewrite [yip_e0]
  --> ⊢ (fun I J t => …) = fun I J t => if I < J then 0 else kc 2 t * (π * ↑(Nat.factorial 0) / (pa (1024 * 0 + 2 * I) + pa (1024 * 0 + 2 * J) + kt 2 t) ^ (0 + 1)) * √(π * yip 0 I J t)
  with_reducible rfl
theorem yMf_e0 : yMf_0 = yMf 0 := by
  delta yMf_0 yMf
  rewrite [yip_e0, ytr_e0]
  with_reducible rfl
theorem yMe_e0 : yMe_0 = yMe 0 := by
  delta yMe_0 yMe
  --> ⊢ (fun q I J S T a b c B C z => yMf_0 q I J S T a (-(b * B * (c - C) ^ 2)) (-(b * (c - z) ^ 2 + B * (C - z) ^ 2)) ((b * (c - z) + B * (C - z)) ^ 2)) = fun q I J S T a b c B C z => yMf 0 q I J S T a (-(b * B * (c - C) ^ 2)) (-(b * (c - z) ^ 2 + B * (C - z) ^ 2)) ((b * (c - z) + B * (C - z)) ^ 2)
  rewrite [yMf_e0]
  --> ⊢ (fun q I J S T a b c B C z => …) = fun q I J S T a b c B C z => yMf 0 q I J S T a (-(b * B * (c - C) ^ 2)) (-(b * (c - z) ^ 2 + B * (C - z) ^ 2)) ((b * (c - z) + B * (C - z)) ^ 2)
  with_reducible rfl
theorem yMa_e0 : yMa_0 = yMa 0 := by
  delta yMa_0 yMa
  rewrite [yMe_e0, yS_e0, yT_e0]
  with_reducible rfl
theorem yMq_e0 : yMq_0 = yMq 0 := by
  delta yMq_0 yMq
  --> ⊢ (fun q i j => if q < 4 then yMa_0 (yci q i j) (ycj q i j) q else yMp_0 (i / 2) (yk q - 8) (ycj 4 i j)) = fun q i j => if q < 4 then yMa 0 (yci q i j) (ycj q i j) q else yMp 0 (i / 2) (yk q - 8) (ycj 4 i j)
  rewrite [yMa_e0, yMp_e0]
  --> ⊢ (fun q i j => …) = fun q i j => if q < 4 then yMa 0 (yci q i j) (ycj q i j) q else yMp 0 (i / 2) (yk q - 8) (ycj 4 i j)
  with_reducible rfl
theorem yMs_e0 : yMs_0 = yMs 0 := by
  delta yMs_0 yMs
  --> ⊢ (fun q i j => 274877906944 * ys 0 (yk (yl q)) i * yMq_0 q i j * ys 0 (yk (yr q)) j) = fun q i j => 274877906944 * ys 0 (yk (yl q)) i * yMq 0 q i j * ys 0 (yk (yr q)) j
  rewrite [yMq_e0]
  --> ⊢ (fun q i j => …) = fun q i j => 274877906944 * ys 0 (yk (yl q)) i * yMq 0 q i j * ys 0 (yk (yr q)) j
  with_reducible rfl
theorem yMh_e0 : yMh_0 = yMh 0 := by
  delta yMh_0 yMh
  --> ⊢ (fun i q j => if yci q i j = i then nrd (yMs_0 q i j + 1e-4) else 0) = fun i q j => if yci q i j = i then nrd (yMs 0 q i j + 1e-4) else 0
  rewrite [yMs_e0]
  --> ⊢ (fun i q j => …) = fun i q j => if yci q i j = i then nrd (yMs 0 q i j + 1e-4) else 0
  with_reducible rfl
theorem yMo_e0 : yMo_0 = yMo 0 := by
  delta yMo_0 yMo
  --> ⊢ (fun i q j => if yci q i j = i then nrd ((yMs_0 q i j - nv (yMh_0 i q j)) * 4503599627370496) else 0) = fun i q j => if yci q i j = i then nrd ((yMs 0 q i j - nv (yMh 0 i q j)) * 4503599627370496) else 0
  rewrite [yMh_e0, yMs_e0]
  --> ⊢ (fun i q j => …) = fun i q j => if yci q i j = i then nrd ((yMs 0 q i j - nv (yMh 0 i q j)) * 4503599627370496) else 0
  with_reducible rfl
theorem yMl_e0 : yMl_0 = yMl 0 := by
  delta yMl_0 yMl
  --> ⊢ (fun i q a j => ylim (if a < 2 then yMo_0 (yci q i j) q (ycj q i j) else yMh_0 (yci q i j) q (ycj q i j)) a) = fun i q a j => ylim (if a < 2 then yMo 0 (yci q i j) q (ycj q i j) else yMh 0 (yci q i j) q (ycj q i j)) a
  rewrite [yMh_e0, yMo_e0]
  --> ⊢ (fun i q a j => …) = fun i q a j => ylim (if a < 2 then yMo 0 (yci q i j) q (ycj q i j) else yMh 0 (yci q i j) q (ycj q i j)) a
  with_reducible rfl
theorem yMF_e0 : yMF_0 = yMF 0 := by
  delta yMF_0 yMF
  --> ⊢ (fun x => yMl_0 (x / oN 0 / 4 / 9) (x / oN 0 / 4 % 9) (x / oN 0 % 4) (x % oN 0)) = fun x => yMl 0 (x / oN 0 / 4 / 9) (x / oN 0 / 4 % 9) (x / oN 0 % 4) (x % oN 0)
  rewrite [yMl_e0]
  --> ⊢ (fun x => …) = fun x => yMl 0 (x / oN 0 / 4 / 9) (x / oN 0 / 4 % 9) (x / oN 0 % 4) (x % oN 0)
  with_reducible rfl
theorem ydM_e0 : ydM_0 = ydM 0 := by
  delta ydM_0 ydM
  --> ⊢ (fun r s => have a := r * oN 0; have b := s * oN 0; ∑ j ∈ range (oN 0), yMF_0 (a + j) * yVf_0 (b + j)) = fun r s => have a := r * oN 0; have b := s * oN 0; ∑ j ∈ range (oN 0), yMF 0 (a + j) * yVf 0 (b + j)
  rewrite [yMF_e0, yVf_e0]
  --> ⊢ (fun r s => …) = fun r s => have a := r * oN 0; have b := s * oN 0; ∑ j ∈ range (oN 0), yMF 0 (a + j) * yVf 0 (b + j)
  with_reducible rfl
theorem yMv_e0 : yMv_0 = yMv 0 := by
  delta yMv_0 yMv
  --> ⊢ (fun i q j => ↑(yMl_0 i q 0 j + 67108864 * yMl_0 i q 1 j) + 4503599627370496 * ↑(yMl_0 i q 2 j + 67108864 * yMl_0 i q 3 j)) = fun i q j => ↑(yMl 0 i q 0 j + 67108864 * yMl 0 i q 1 j) + 4503599627370496 * ↑(yMl 0 i q 2 j + 67108864 * yMl 0 i q 3 j)
  rewrite [yMl_e0]
  --> ⊢ (fun i q j => …) = fun i q j => ↑(yMl 0 i q 0 j + 67108864 * yMl 0 i q 1 j) + 4503599627370496 * ↑(yMl 0 i q 2 j + 67108864 * yMl 0 i q 3 j)
  with_reducible rfl
theorem yw_e0 : yw_0 = yw 0 := by
  delta yw_0 yw
  --> ⊢ (fun i q d e => have u := (d * 6 + yr q) * 2; have f := (i * 9 + q) * 4; if e = 0 then ydM_0 (f + 0) (u + 0) else if e = 4 then ydM_0 (f + 3) (u + 1) else ydM_0 (f + e) (u + 0) + ydM_0 (f + (e - 1)) (u + 1)) = fun i q d e => have u := (d * 6 + yr q) * 2; have f := (i * 9 + q) * 4; if e = 0 then ydM 0 (f + 0) (u + 0) else if e = 4 then ydM 0 (f + 3) (u + 1) else ydM 0 (f + e) (u + 0) + ydM 0 (f + (e - 1)) (u + 1)
  rewrite [ydM_e0]
  --> ⊢ (fun i q d e => …) = fun i q d e => have u := (d * 6 + yr q) * 2; have f := (i * 9 + q) * 4; if e = 0 then ydM 0 (f + 0) (u + 0) else if e = 4 then ydM 0 (f + 3) (u + 1) else ydM 0 (f + e) (u + 0) + ydM 0 (f + (e - 1)) (u + 1)
  with_reducible rfl
theorem yWl_e0 : yWl_0 = yWl 0 := by
  delta yWl_0 yWl
  rewrite [yw_e0]
  with_reducible rfl
theorem yWf_e0 : yWf_0 = yWf 0 := by
  delta yWf_0 yWf
  rewrite [yWl_e0]
  with_reducible rfl
theorem ydW_e0 : ydW_0 = ydW 0 := by
  delta ydW_0 ydW
  --> ⊢ (fun r s => have a := r * oN 0; have b := s * oN 0; ∑ j ∈ range (oN 0), yWf_0 (a + j) * yVf_0 (b + j)) = fun r s => have a := r * oN 0; have b := s * oN 0; ∑ j ∈ range (oN 0), yWf 0 (a + j) * yVf 0 (b + j)
  rewrite [yVf_e0, yWf_e0]
  --> ⊢ (fun r s => …) = fun r s => have a := r * oN 0; have b := s * oN 0; ∑ j ∈ range (oN 0), yWf 0 (a + j) * yVf 0 (b + j)
  with_reducible rfl
theorem yp_e0 : yp_0 = yp 0 := by
  delta yp_0 yp
  rewrite [ydW_e0]
  with_reducible rfl
theorem yP_e0 : yP_0 = yP 0 := by
  delta yP_0 yP
  rewrite [yp_e0]
  with_reducible rfl
theorem yQ_e0 : yQ_0 = yQ 0 := by
  delta yQ_0 yQ
  --> ⊢ (fun q c d => yP_0 (d + 1) q (c + 1) - yP_0 (d + 1) q 0 - yP_0 0 q (c + 1) + yP_0 0 q 0 - 2251799813685248 * 4503599627370497 * ySv_0 c (yl q) * ySv_0 d (yr q)) = fun q c d => yP 0 (d + 1) q (c + 1) - yP 0 (d + 1) q 0 - yP 0 0 q (c + 1) + yP 0 0 q 0 - 2251799813685248 * 4503599627370497 * ySv 0 c (yl q) * ySv 0 d (yr q)
  rewrite [yP_e0, ySv_e0]
  --> ⊢ (fun q c d => …) = fun q c d => yP 0 (d + 1) q (c + 1) - yP 0 (d + 1) q 0 - yP 0 0 q (c + 1) + yP 0 0 q 0 - 2251799813685248 * 4503599627370497 * ySv 0 c (yl q) * ySv 0 d (yr q)
  with_reducible rfl
theorem ypr_e0 : ypr_0 = ypr 0 := by
  delta ypr_0 ypr
  --> ⊢ (fun a i => opr 0 a i) = fun a i => opr 0 a i
  with_reducible rfl
theorem yVV_e0 : yVV_0 = yVV 0 := by
  delta yVV_0 yVV
  rewrite [ypr_e0]
  with_reducible rfl
theorem yVp_e0 : yVp_0 = yVp 0 := by
  delta yVp_0 yVp
  rewrite [yVV_e0]
  with_reducible rfl
theorem yMr_e0 : yMr_0 = yMr 0 := by
  delta yMr_0 yMr
  rewrite [yMp_e0]
  with_reducible rfl
theorem yZ_e0 : yZ_0 = yZ 0 := by
  delta yZ_0 yZ
  --> ⊢ (fun d p I => ∑ u ∈ range 3, ∑ J ∈ range (onB 0), yMr_0 I p u J * yVp_0 d u p J) = fun d p I => ∑ u ∈ range 3, ∑ J ∈ range (onB 0), yMr 0 I p u J * yVp 0 d u p J
  rewrite [yMr_e0, yVp_e0]
  --> ⊢ (fun d p I => …) = fun d p I => ∑ u ∈ range 3, ∑ J ∈ range (onB 0), yMr 0 I p u J * yVp 0 d u p J
  with_reducible rfl
theorem yR_e0 : yR_0 = yR 0 := by
  delta yR_0 yR
  rewrite [yVp_e0, yZ_e0]
  with_reducible rfl
theorem yG_e0 : yG_0 = yG 0 := by
  delta yG_0 yG
  rewrite [yQ_e0, yR_e0]
  with_reducible rfl
theorem onePsd_0 (F : One.Facts) : OnePsd 0 := by
  have a := F.2.1
  --> a : ∀ c < ync 0, osig 0 c < ync 0 ∧ (∀ i < oN 0, 24769797950537728 ≤ yV9 0 c i) ∧ ∀ u < 6, ∑ i ∈ range (oN 0), |nv (yVz 0 (yk u) (c + 1) i)| ≤ 18014398509481984
  have b := F.2.2.1
  --> b : ∀ i < oN 0, ∀ q < 9, ∀ j < oN 0, |yMs_0 q i j * 4503599627370496 - (yMv_0 i q j - 2251799813685248 * 4503599627370497)| ≤ 1
  have c := F.2.2.2.1
  --> c : psd (oon 0) fun c d => yG_0 c d - if c = d then ↑(oon 0) * 3932160 * orr 0 c ^ 2 else 0
  rewrite [yMs_e0, yMv_e0] at b
  --> b : ∀ i < oN 0, ∀ q < 9, ∀ j < oN 0, |yMs 0 q i j * 4503599627370496 - (yMv 0 i q j - 2251799813685248 * 4503599627370497)| ≤ 1
  rewrite [yG_e0] at c
  --> c : psd (oon 0) fun c d => yG 0 c d - if c = d then ↑(oon 0) * 3932160 * orr 0 c ^ 2 else 0
  refine onePsd_of ?_ ?_ ?_
  --> ⊢ YA 0
  · unfold YA; /-> ⊢ ∀ c < ync 0, osig 0 c < ync 0 ∧ (∀ i < oN 0, 24769797950537728 ≤ yV9 0 c i) ∧ ∀ u < 6, ∑ i ∈ range (oN 0), |nv (yVz 0 (yk u) (c + 1) i)| ≤ 18014398509481984 -/ with_reducible exact a
  --> ⊢ YB 0
  · unfold YB; rewrite [Nat.cast_ofNat]; /-> ⊢ ∀ i < oN 0, ∀ q < 9, ∀ j < oN 0, |yMs 0 q i j * 4503599627370496 - (yMv 0 i q j - 2251799813685248 * 4503599627370497)| ≤ 1 -/ with_reducible exact b
  --> ⊢ YC 0
  · unfold YC; /-> ⊢ psd (oon 0) fun c d => yG 0 c d - if c = d then ↑(oon 0) * 3932160 * orr 0 c ^ 2 else 0 -/ with_reducible exact c

-- Left out here: 34 repetitive declarations (yVl_e1, yVf_e1, ySv_e1, …, yG_e1).
theorem onePsd_1 (F : One.Facts) : OnePsd 1 := by
  have a := F.2.2.2.2.1
  --> a : ∀ c < ync 1, osig 1 c < ync 1 ∧ (∀ i < oN 1, 24769797950537728 ≤ yV9 1 c i) ∧ ∀ u < 6, ∑ i ∈ range (oN 1), |nv (yVz 1 (yk u) (c + 1) i)| ≤ 18014398509481984
  have b := F.2.2.2.2.2.1
  --> b : ∀ i < oN 1, ∀ q < 9, ∀ j < oN 1, |yMs_1 q i j * 4503599627370496 - (yMv_1 i q j - 2251799813685248 * 4503599627370497)| ≤ 1
  have c := F.2.2.2.2.2.2.1
  --> c : psd (oon 1) fun c d => yG_1 c d - if c = d then ↑(oon 1) * 3932160 * orr 1 c ^ 2 else 0
  rewrite [yMs_e1, yMv_e1] at b
  --> b : ∀ i < oN 1, ∀ q < 9, ∀ j < oN 1, |yMs 1 q i j * 4503599627370496 - (yMv 1 i q j - 2251799813685248 * 4503599627370497)| ≤ 1
  rewrite [yG_e1] at c
  --> c : psd (oon 1) fun c d => yG 1 c d - if c = d then ↑(oon 1) * 3932160 * orr 1 c ^ 2 else 0
  refine onePsd_of ?_ ?_ ?_
  --> ⊢ YA 1
  · unfold YA; /-> ⊢ ∀ c < ync 1, osig 1 c < ync 1 ∧ (∀ i < oN 1, 24769797950537728 ≤ yV9 1 c i) ∧ ∀ u < 6, ∑ i ∈ range (oN 1), |nv (yVz 1 (yk u) (c + 1) i)| ≤ 18014398509481984 -/ with_reducible exact a
  --> ⊢ YB 1
  · unfold YB; rewrite [Nat.cast_ofNat]; /-> ⊢ ∀ i < oN 1, ∀ q < 9, ∀ j < oN 1, |yMs 1 q i j * 4503599627370496 - (yMv 1 i q j - 2251799813685248 * 4503599627370497)| ≤ 1 -/ with_reducible exact b
  --> ⊢ YC 1
  · unfold YC; /-> ⊢ psd (oon 1) fun c d => yG 1 c d - if c = d then ↑(oon 1) * 3932160 * orr 1 c ^ 2 else 0 -/ with_reducible exact c

-- Left out here: 34 repetitive declarations (yVl_e2, yVf_e2, ySv_e2, …, yG_e2).
theorem onePsd_2 (F : One.Facts) : OnePsd 2 := by
  have a := F.2.2.2.2.2.2.2.1
  --> a : ∀ c < ync 2, osig 2 c < ync 2 ∧ (∀ i < oN 2, 24769797950537728 ≤ yV9 2 c i) ∧ ∀ u < 6, ∑ i ∈ range (oN 2), |nv (yVz 2 (yk u) (c + 1) i)| ≤ 18014398509481984
  have b := F.2.2.2.2.2.2.2.2.1
  --> b : ∀ i < oN 2, ∀ q < 9, ∀ j < oN 2, |yMs_2 q i j * 4503599627370496 - (yMv_2 i q j - 2251799813685248 * 4503599627370497)| ≤ 1
  have c := F.2.2.2.2.2.2.2.2.2.1
  --> c : psd (oon 2) fun c d => yG_2 c d - if c = d then ↑(oon 2) * 3932160 * orr 2 c ^ 2 else 0
  rewrite [yMs_e2, yMv_e2] at b
  --> b : ∀ i < oN 2, ∀ q < 9, ∀ j < oN 2, |yMs 2 q i j * 4503599627370496 - (yMv 2 i q j - 2251799813685248 * 4503599627370497)| ≤ 1
  rewrite [yG_e2] at c
  --> c : psd (oon 2) fun c d => yG 2 c d - if c = d then ↑(oon 2) * 3932160 * orr 2 c ^ 2 else 0
  refine onePsd_of ?_ ?_ ?_
  --> ⊢ YA 2
  · unfold YA; /-> ⊢ ∀ c < ync 2, osig 2 c < ync 2 ∧ (∀ i < oN 2, 24769797950537728 ≤ yV9 2 c i) ∧ ∀ u < 6, ∑ i ∈ range (oN 2), |nv (yVz 2 (yk u) (c + 1) i)| ≤ 18014398509481984 -/ with_reducible exact a
  --> ⊢ YB 2
  · unfold YB; rewrite [Nat.cast_ofNat]; /-> ⊢ ∀ i < oN 2, ∀ q < 9, ∀ j < oN 2, |yMs 2 q i j * 4503599627370496 - (yMv 2 i q j - 2251799813685248 * 4503599627370497)| ≤ 1 -/ with_reducible exact b
  --> ⊢ YC 2
  · unfold YC; /-> ⊢ psd (oon 2) fun c d => yG 2 c d - if c = d then ↑(oon 2) * 3932160 * orr 2 c ^ 2 else 0 -/ with_reducible exact c

-- Left out here: 34 repetitive declarations (yVl_e3, yVf_e3, ySv_e3, …, yG_e3).
theorem onePsd_3 (F : One.Facts) : OnePsd 3 := by
  have a := F.2.2.2.2.2.2.2.2.2.2.1
  --> a : ∀ c < ync 3, osig 3 c < ync 3 ∧ (∀ i < oN 3, 24769797950537728 ≤ yV9 3 c i) ∧ ∀ u < 6, ∑ i ∈ range (oN 3), |nv (yVz 3 (yk u) (c + 1) i)| ≤ 18014398509481984
  have b := F.2.2.2.2.2.2.2.2.2.2.2.1
  --> b : ∀ i < oN 3, ∀ q < 9, ∀ j < oN 3, |yMs_3 q i j * 4503599627370496 - (yMv_3 i q j - 2251799813685248 * 4503599627370497)| ≤ 1
  have c := F.2.2.2.2.2.2.2.2.2.2.2.2.1
  --> c : psd (oon 3) fun c d => yG_3 c d - if c = d then ↑(oon 3) * 3932160 * orr 3 c ^ 2 else 0
  rewrite [yMs_e3, yMv_e3] at b
  --> b : ∀ i < oN 3, ∀ q < 9, ∀ j < oN 3, |yMs 3 q i j * 4503599627370496 - (yMv 3 i q j - 2251799813685248 * 4503599627370497)| ≤ 1
  rewrite [yG_e3] at c
  --> c : psd (oon 3) fun c d => yG 3 c d - if c = d then ↑(oon 3) * 3932160 * orr 3 c ^ 2 else 0
  refine onePsd_of ?_ ?_ ?_
  --> ⊢ YA 3
  · unfold YA; /-> ⊢ ∀ c < ync 3, osig 3 c < ync 3 ∧ (∀ i < oN 3, 24769797950537728 ≤ yV9 3 c i) ∧ ∀ u < 6, ∑ i ∈ range (oN 3), |nv (yVz 3 (yk u) (c + 1) i)| ≤ 18014398509481984 -/ with_reducible exact a
  --> ⊢ YB 3
  · unfold YB; rewrite [Nat.cast_ofNat]; /-> ⊢ ∀ i < oN 3, ∀ q < 9, ∀ j < oN 3, |yMs 3 q i j * 4503599627370496 - (yMv 3 i q j - 2251799813685248 * 4503599627370497)| ≤ 1 -/ with_reducible exact b
  --> ⊢ YC 3
  · unfold YC; /-> ⊢ psd (oon 3) fun c d => yG 3 c d - if c = d then ↑(oon 3) * 3932160 * orr 3 c ^ 2 else 0 -/ with_reducible exact c

-- Left out here: 210 repetitive declarations (yVl_e4, yVf_e4, ySv_e4, …, onePsd_9).

theorem onePsd (F : One.Facts) {l} (h : l < 10) : OnePsd l := by
  interval_cases l
  --> h : 0 < 10  ⊢ OnePsd 0
  exacts [onePsd_0 F, onePsd_1 F, onePsd_2 F, onePsd_3 F, onePsd_4 F, onePsd_5 F, onePsd_6 F, onePsd_7 F, onePsd_8 F, onePsd_9 F]

theorem one_psd (K : KerOK) (F : One.Facts) (X : ℕ → ℕ → ℝ) : ∑ k ∈ range 18, oBM k (oY X (oleft k)) (oY X (oright k)) ≤
    ∑ m ∈ range 19, ∑ c ∈ range (oon (lm m)), ∑ d ∈ range (oon (lm m)), X m c * oL (lm m) c d * X m d := by
  have e : ∀ k a b, oBM k (oY X a) (oY X b) = ∑ m ∈ range 19, ∑ c ∈ range (oon (lm m)), ∑ d ∈ range (oon (lm m)),
      X m c * bil (pM k) (oVec a m c) (oVec b m d) * X m d := fun k a b => by
    --> k a b : ℕ
    --> ⊢ oBM k (oY X a) (oY X b) = ∑ m ∈ range 19, ∑ c ∈ range (oon (lm m)), ∑ d ∈ range (oon (lm m)), X m c * ((bil (pM k)) (oVec a m c)) (oVec b m d) * X m d
    rw [← oBM_eq, ← LinearMap.flip_apply, oY_app]
    --> ⊢ ∑ m ∈ range 19, ∑ c ∈ range (oon (lm m)), X m c * ((bil (pM k)).flip (oY X b)) (oVec a m c) = …
    refine rsum fun m hm => rsum fun c _ => ?_
    --> m : ℕ;  hm : m < 19;  c : ℕ;  x✝ : c < oon (lm m)
    --> ⊢ X m c * ((bil (pM k)).flip (oY X b)) (oVec a m c) = ∑ d ∈ range (oon (lm m)), X m c * ((bil (pM k)) (oVec a m c)) (oVec b m d) * X m d
    rw [LinearMap.flip_apply, oY_app, sum_eq_single_of_mem m (mem_range.2 hm), mul_sum]
    --> ⊢ ∑ i ∈ range (oon (lm m)), X m c * (X m i * ((bil (pM k)) (oVec a m c)) (oVec b m i)) = …
    · exact rsum fun _ _ => by ring
    --> ⊢ ∀ b_1 ∈ range 19, b_1 ≠ m → ∑ c_1 ∈ range (oon (lm b_1)), X b_1 c_1 * ((bil (pM k)) (oVec a m c)) (oVec b b_1 c_1) = 0
    · intro M _ h; /-> M : ℕ;  a✝ : M ∈ range 19;  h : M ≠ m  ⊢ ∑ c_1 ∈ range (oon (lm M)), X M c_1 * ((bil (pM k)) (oVec a m c)) (oVec b M c_1) = 0 -/ simp [oVec, comb, pM, prm, h.symm]
  simp only [e]; rw [sum_comm]
  --> ⊢ ∑ y ∈ range 19, ∑ x ∈ range 18, ∑ c ∈ range (oon (lm y)), ∑ d ∈ range (oon (lm y)), X y c * ((bil (pM x)) (oVec (oleft x) y c)) (oVec (oright x) y d) * X y d ≤ …
  refine sum_le_sum fun m hm => sub_nonneg.1 ((onePsd F (lm_lt (mem_range.1 hm)) (X m)).trans_eq ?_)
  --> m : ℕ;  hm : m ∈ range 19
  --> ⊢ ∑ i ∈ range (oon (lm m)), ∑ j ∈ range (oon (lm m)), X m i * (fun c d => oL (lm m) c d - ∑ k ∈ range 18, ∑ i ∈ range (oN (lm m)), ovc (lm m) (oleft k) c i * ∑ j ∈ range (oN (lm m)), ovc (lm m) (oright k) d j * oM k (lm m) i j) i j * X m j = … - ∑ x ∈ range 18, ∑ c ∈ range (oon (lm m)), ∑ d ∈ range (oon (lm m)), X m c * ((bil (pM x)) (oVec (oleft x) m c)) (oVec (oright x) m d) * X m d
  rw [sum_comm (s := range 18), ← sum_sub_distrib]; refine rsum fun c _ => ?_
  --> c : ℕ;  x✝ : c < oon (lm m)
  --> ⊢ ∑ j ∈ range (oon (lm m)), X m c * … c j * X m j = … - ∑ x ∈ range 18, …
  rw [sum_comm (s := range 18), ← sum_sub_distrib]; refine rsum fun d _ => ?_
  --> d : ℕ;  x✝ : d < oon (lm m)
  --> ⊢ X m c * … c d * X m d = X m c * oL (lm m) c d * X m d - ∑ x ∈ range 18, …
  rw [← sum_mul, ← mul_sum, ← sub_mul, ← mul_sub]; dsimp only
  --> ⊢ X m c * (oL (lm m) c d - …) * X m d = X m c * (oL (lm m) c d - ∑ i ∈ range 18, ((bil (pM i)) (oVec (oleft i) m c)) (oVec (oright i) m d)) * X m d
  refine congrArg (fun t => X m c * (oL (lm m) c d - t) * X m d) (rsum fun k _ => ?_)
  --> k : ℕ;  x✝ : k < 18  ⊢ … = ((bil (pM k)) (oVec (oleft k) m c)) (oVec (oright k) m d)
  rw [oVec, oVec, bil_comb]
  --> ⊢ … = ∑ i ∈ range (oN (lm m)), ovc (lm m) (oleft k) c i * ∑ j ∈ range (oN (lm m)), ovc (lm m) (oright k) d j * pM k (prm m (1024 * lm m + i)) (prm m (1024 * lm m + j))
  refine rsum fun i _ => congrArg _ (rsum fun j _ => congrArg _ ?_)
  --> i : ℕ;  x✝¹ : i < oN (lm m);  j : ℕ;  x✝ : j < oN (lm m)
  --> ⊢ oM k (lm m) i j = pM k (prm m (1024 * lm m + i)) (prm m (1024 * lm m + j))
  rw [pM_prm]

def oX (x : (Σ _ : ℕ, ℕ) → ℝ) (β : ℕ → ℕ → ℝ) (m c : ℕ) : ℝ := if c < onx (lm m) then x ⟨m, c⟩ else β m (c - onx (lm m))
def oIx : Finset (Σ _ : ℕ, ℕ) := (range 19).sigma fun m => range (onx (lm m))
theorem oX_sum (x β m) (f : ℕ → ℝ) : ∑ c ∈ range (oon (lm m)), oX x β m c * f c =
    ∑ c ∈ range (onx (lm m)), x ⟨m, c⟩ * f c + ∑ a ∈ range (onb (lm m)), β m a * f (onx (lm m) + a) := by
  rw [oon, sum_range_add]
  --> ⊢ ∑ x_1 ∈ range (onx (lm m)), oX x β m x_1 * f x_1 + ∑ x_1 ∈ range (onb (lm m)), oX x β m (onx (lm m) + x_1) * f (onx (lm m) + x_1) = …
  exact congrArg₂ _ (rsum fun c h => by rw [oX, if_pos h]) (rsum fun a _ => by simp [oX])

theorem one_key (K : KerOK) (F : One.Facts) {u : Space → ℝ} (hu : Trial u) (x : (Σ _ : ℕ, ℕ) → ℝ) (β : ℕ → ℕ → ℝ) (hβ : ∀ m a, IU har u (oPhi m a) = β m a)
    (h : ∀ j ∈ range 4 ×ˢ hydrogenShells 10, ∑ i ∈ oIx, x i * IU har (stf (nz j.1) j.2) (oVec j.1 i.1 i.2) = (∫ x, stf (nz j.1) j.2 x * u x) -
      ∑ m ∈ range 19, ∑ a ∈ range (onb (lm m)), β m a * IU har (stf (nz j.1) j.2) (oVec j.1 m (onx (lm m) + a))) :
    0.000000000000001 * ∑ i ∈ oIx, x i ^ 2 + ∑ m ∈ range 19, ∑ a ∈ range (onb (lm m)), ∑ b ∈ range (onb (lm m)), oH (lm m) a b * (β m a * β m b) ≤
      form₁ Vf u u + 0.79 * ∫ x, u x ^ 2 := by
  refine le_trans ?_ (one_all K hu (oY (oX x β)) (fun A hA q hq => ?_) fun L => ?_)
  --> ⊢ … ≤ 2 * ((IU har u) (oY (oX x β) 10) - ∑ A ∈ range 4, 1.1 * nq A * (IU har u) (oY (oX x β) (A + 4))) - ∑ k ∈ range 18, oBM k (oY (oX x β) (oleft k)) (oY (oX x β) (oright k))
  · refine le_trans (le_of_eq ?_) (sub_le_sub_left (one_psd K F _) _)
    --> ⊢ … = … - ∑ m ∈ range 19, ∑ c ∈ range (oon (lm m)), ∑ d ∈ range (oon (lm m)), oX x β m c * oL (lm m) c d * oX x β m d
    rw [oY_sum _ _ (fun A => 1.1 * nq A) (· + 4), oY_app, oIx, sum_sigma, ← sum_sub_distrib, mul_sum, mul_sum, ← sum_sub_distrib, ← sum_add_distrib]
    refine rsum fun m _ => ?_
    --> m : ℕ;  x✝ : m < 19
    --> ⊢ 1e-15 * ∑ s ∈ range (onx (lm m)), x ⟨m, s⟩ ^ 2 + … = 2 * (∑ c ∈ range (oon (lm m)), oX x β m c * (IU har u) (oVec 10 m c) - ∑ c ∈ range (oon (lm m)), oX x β m c * ∑ A ∈ range 4, 1.1 * nq A * (IU har u) (oVec (A + 4) m c)) - …
    have e1 : ∀ c, IU har u (oVec 10 m c) - ∑ A ∈ range 4, 1.1 * nq A * IU har u (oVec (A + 4) m c) = ∑ a ∈ range (onb (lm m)), oF (lm m) a c * β m a := fun c => by
      --> c : ℕ  ⊢ (IU har u) (oVec 10 m c) - … = ∑ a ∈ range (onb (lm m)), oF (lm m) a c * β m a
      rw [rsum (n := 4) fun A h => by rw [oVec_lt (by omega : A + 4 < 9)], sub_eq_iff_eq_add]
      --> ⊢ (IU har u) (oVec 10 m c) = … + ∑ i ∈ range 4, 1.1 * nq i * (IU har u) (comb m (lm m) (oN (lm m)) (ocf (lm m) (i + 4) c))
      simp only [← hβ, oPhi, ← comb_sum]
      --> ⊢ (IU har u) (oVec 10 m c) = (IU har u) (comb m (lm m) (oN (lm m)) fun i => ∑ A ∈ range (onb (lm m)), oF (lm m) A c * opr (lm m) A i) + (IU har u) (comb m (lm m) (oN (lm m)) fun i => ∑ A ∈ range 4, 1.1 * nq A * ocf (lm m) (A + 4) c i)
      simp only [oVec, comb_app, ← sum_add_distrib, ← add_mul]; /-> ⊢ ∑ i ∈ range (oN (lm m)), ovc (lm m) 10 c i * (IU har u) (sg (prm m (1024 * lm m + i))) = ∑ x ∈ range (oN (lm m)), (∑ A ∈ range (onb (lm m)), oF (lm m) A c * opr (lm m) A x + ∑ A ∈ range 4, 1.1 * nq A * ocf (lm m) (A + 4) c x) * (IU har u) (sg (prm m (1024 * lm m + x))) -/ exact rsum fun i _ => by simp [ovc]
    have e2 : ∀ c < onx (lm m), ∑ d ∈ range (oon (lm m)), oL (lm m) c d * oX x β m d = -0.000000000000001 * x ⟨m, c⟩ := fun c h => by
      --> c : ℕ;  h : c < onx (lm m)
      --> ⊢ ∑ d ∈ range (oon (lm m)), oL (lm m) c d * oX x β m d = -1e-15 * x ⟨m, c⟩
      have : c < oon (lm m) := by unfold oon; /-> ⊢ c < onx (lm m) + onb (lm m) -/ omega
      simp only [oL, h, if_true, ite_mul, zero_mul, sum_ite_eq, mem_range, this]; /-> ⊢ -1e-15 * oX x β m c = -1e-15 * x ⟨m, c⟩ -/ rw [oX, if_pos h]
    have e3 : ∀ a, ∑ d ∈ range (oon (lm m)), oL (lm m) (onx (lm m) + a) d * oX x β m d =
        2 * ∑ d ∈ range (oon (lm m)), oX x β m d * oF (lm m) a d - ∑ b ∈ range (onb (lm m)), β m b * oH (lm m) a b := fun a => by
      --> a : ℕ
      --> ⊢ ∑ d ∈ range (oon (lm m)), oL (lm m) (onx (lm m) + a) d * oX x β m d = 2 * ∑ d ∈ range (oon (lm m)), oX x β m d * oF (lm m) a d - ∑ b ∈ range (onb (lm m)), β m b * oH (lm m) a b
      have := oX_sum x β m fun d => if d < onx (lm m) then 0 else oH (lm m) a (d - onx (lm m))
      --> this : (∑ c ∈ range (oon (lm m)), oX x β m c * if c < onx (lm m) then 0 else oH (lm m) a (c - onx (lm m))) = (∑ c ∈ range (onx (lm m)), x ⟨m, c⟩ * if c < onx (lm m) then 0 else oH (lm m) a (c - onx (lm m))) + ∑ a_1 ∈ range (onb (lm m)), β m a_1 * if onx (lm m) + a_1 < onx (lm m) then 0 else oH (lm m) a (onx (lm m) + a_1 - onx (lm m))
      rw [sum_eq_zero (s := range (onx _)) fun c h => by rw [if_pos (mem_range.1 h), mul_zero]] at this
      --> this : (∑ c ∈ range (oon (lm m)), oX x β m c * if c < onx (lm m) then 0 else oH (lm m) a (c - onx (lm m))) = 0 + ∑ a_1 ∈ range (onb (lm m)), β m a_1 * if onx (lm m) + a_1 < onx (lm m) then 0 else oH (lm m) a (onx (lm m) + a_1 - onx (lm m))
      have n : ∀ a b : ℕ, ¬a + b < a := by omega
      simp only [oL, n, if_false, Nat.add_sub_cancel_left, zero_add] at this ⊢
      --> this : … = ∑ x ∈ range (onb (lm m)), β m x * oH (lm m) a x
      --> ⊢ ∑ x_1 ∈ range (oon (lm m)), (2 * oF (lm m) a x_1 - if x_1 < onx (lm m) then 0 else oH (lm m) a (x_1 - onx (lm m))) * oX x β m x_1 = …
      rw [← this, mul_sum, ← sum_sub_distrib]; /-> ⊢ … = ∑ x_1 ∈ range (oon (lm m)), (2 * (oX x β m x_1 * oF (lm m) a x_1) - oX x β m x_1 * if x_1 < onx (lm m) then 0 else oH (lm m) a (x_1 - onx (lm m))) -/ exact rsum fun _ _ => by ring
    rw [← sum_sub_distrib]; simp only [← mul_sub, e1]
    --> ⊢ … = 2 * ∑ x_1 ∈ range (oon (lm m)), oX x β m x_1 * ∑ a ∈ range (onb (lm m)), oF (lm m) a x_1 * β m a - …
    simp only [mul_assoc (oX x β m _), ← mul_sum]
    --> ⊢ … = … - ∑ x_1 ∈ range (oon (lm m)), oX x β m x_1 * ∑ i ∈ range (oon (lm m)), oL (lm m) x_1 i * oX x β m i
    rw [oX_sum x β m fun c => ∑ d ∈ range (oon (lm m)), oL (lm m) c d * oX x β m d]
    --> ⊢ … = … - (∑ c ∈ range (onx (lm m)), x ⟨m, c⟩ * ∑ d ∈ range (oon (lm m)), oL (lm m) c d * oX x β m d + ∑ a ∈ range (onb (lm m)), β m a * ∑ d ∈ range (oon (lm m)), oL (lm m) (onx (lm m) + a) d * oX x β m d)
    have e4 : ∑ c ∈ range (onx (lm m)), x ⟨m, c⟩ * ∑ d ∈ range (oon (lm m)), oL (lm m) c d * oX x β m d = -0.000000000000001 * ∑ c ∈ range (onx (lm m)), x ⟨m, c⟩ ^ 2 := by
      rw [mul_sum]; /-> ⊢ … = ∑ i ∈ range (onx (lm m)), -1e-15 * x ⟨m, i⟩ ^ 2 -/ exact rsum fun c h => by rw [e2 c h]; /-> c : ℕ;  h : c < onx (lm m)  ⊢ x ⟨m, c⟩ * (-1e-15 * x ⟨m, c⟩) = -1e-15 * x ⟨m, c⟩ ^ 2 -/ ring
    have e5 : ∑ a ∈ range (onb (lm m)), β m a * ∑ d ∈ range (oon (lm m)), oL (lm m) (onx (lm m) + a) d * oX x β m d =
        2 * ∑ c ∈ range (oon (lm m)), oX x β m c * ∑ a ∈ range (onb (lm m)), oF (lm m) a c * β m a -
        ∑ a ∈ range (onb (lm m)), ∑ b ∈ range (onb (lm m)), oH (lm m) a b * (β m a * β m b) := by
      simp only [e3, mul_sub, sum_sub_distrib]; simp only [mul_sum]; rw [sum_comm]
      --> ⊢ ∑ y ∈ range (oon (lm m)), ∑ x_1 ∈ range (onb (lm m)), β m x_1 * (2 * (oX x β m y * oF (lm m) x_1 y)) - ∑ x ∈ range (onb (lm m)), ∑ i ∈ range (onb (lm m)), β m x * (β m i * oH (lm m) x i) = ∑ x_1 ∈ range (oon (lm m)), ∑ i ∈ range (onb (lm m)), 2 * (oX x β m x_1 * (oF (lm m) i x_1 * β m i)) - …
      exact congrArg₂ _ (rsum fun _ _ => rsum fun _ _ => by ring) (rsum fun _ _ => rsum fun _ _ => by ring)
    rw [e4, e5]; /-> ⊢ … = … - (-1e-15 * ∑ c ∈ range (onx (lm m)), x ⟨m, c⟩ ^ 2 + (2 * ∑ c ∈ range (oon (lm m)), oX x β m c * ∑ a ∈ range (onb (lm m)), oF (lm m) a c * β m a - ∑ a ∈ range (onb (lm m)), ∑ b ∈ range (onb (lm m)), oH (lm m) a b * (β m a * β m b))) -/ ring
  --> A : ℕ;  hA : A < 4;  q : ℕ × ℤ × ℕ;  hq : q ∈ hydrogenShells 10
  --> ⊢ (IU har (stf (nz A) q)) (oY (oX x β) A) = ∫ (x : Space), stf (nz A) q x * u x
  · have := h (A, q) (mem_product.2 ⟨mem_range.2 hA, hq⟩)
    --> this : ∑ i ∈ oIx, x i * (IU har (stf (nz (A, q).1) (A, q).2)) (oVec (A, q).1 i.fst i.snd) = (∫ (x : Space), stf (nz (A, q).1) (A, q).2 x * u x) - ∑ m ∈ range 19, ∑ a ∈ range (onb (lm m)), β m a * (IU har (stf (nz (A, q).1) (A, q).2)) (oVec (A, q).1 m (onx (lm m) + a))
    rw [oIx, sum_sigma] at this
    --> this : ∑ a ∈ range 19, ∑ s ∈ range (onx (lm a)), x ⟨a, s⟩ * … (oVec (A, q).1 ⟨a, s⟩.fst ⟨a, s⟩.snd) = …
    simp only [oY_app, oX_sum, sum_add_distrib] at this ⊢; linarith
  --> L : V1 →ₗ[ℝ] ℝ  ⊢ L (oY (oX x β) 9) = ∑ A ∈ range 4, nq A / 12 * L (oY (oX x β) A)
  · rw [oY_sum _ _ (fun A => nq A / 12) fun A => A, oY_app]
    --> ⊢ ∑ m ∈ range 19, ∑ c ∈ range (oon (lm m)), oX x β m c * L (oVec 9 m c) = ∑ m ∈ range 19, ∑ c ∈ range (oon (lm m)), oX x β m c * ∑ A ∈ range 4, nq A / 12 * L (oVec A m c)
    refine rsum fun m _ => rsum fun c _ => congrArg _ ?_
    --> m : ℕ;  x✝¹ : m < 19;  c : ℕ;  x✝ : c < oon (lm m)
    --> ⊢ L (oVec 9 m c) = ∑ A ∈ range 4, nq A / 12 * L (oVec A m c)
    rw [rsum (n := 4) fun A h => by rw [oVec_lt (by omega : A < 9)], ← comb_sum]; /-> ⊢ L (oVec 9 m c) = L (comb m (lm m) (oN (lm m)) fun i => ∑ A ∈ range 4, nq A / 12 * ocf (lm m) A c i) -/ rfl

theorem one_body (K : KerOK) (F : One.Facts) {u : Space → ℝ} (hu : Trial u) :
    ∑ m ∈ range 19, ∑ a ∈ range (onb (lm m)), ∑ b ∈ range (onb (lm m)), oH (lm m) a b * (IU har u (oPhi m a) * IU har u (oPhi m b)) ≤
      form₁ Vf u u + 0.79 * ∫ x, u x ^ 2 := by
  have c : #oIx = #(range 4 ×ˢ hydrogenShells 10) := by
    rw [oIx, card_sigma, card_product]; simp only [card_range]; /-> ⊢ ∑ x ∈ range 19, onx (lm x) = 4 * #(hydrogenShells 10) -/ decide +kernel
  obtain ⟨x, hx⟩ := square_solve _ _ c (fun j i => IU har (stf (nz j.1) j.2) (oVec j.1 i.1 i.2)) (fun x h => by
    --> x : (_ : ℕ) × ℕ → ℝ
    --> h : ∀ j ∈ range 4 ×ˢ hydrogenShells 10, ∑ i ∈ oIx, x i * (IU har (stf (nz j.1) j.2)) (oVec j.1 i.fst i.snd) = 0
    --> ⊢ ∀ i ∈ oIx, x i = 0
    have z : Trial fun x : Space => (0 : ℝ) := by simpa using (by fun_prop : Trial fun x => 0 * u x)
    have := one_key K F z x (fun _ _ => 0) (fun m a => by rw [← (IU_har (by fun_prop) _).2]; simp) (fun j hj => by simpa using h j hj)
    --> this : 1e-15 * ∑ i ∈ oIx, x i ^ 2 + ∑ m ∈ range 19, ∑ a ∈ range (onb (lm m)), ∑ b ∈ range (onb (lm m)), oH (lm m) a b * (0 * 0) ≤ (form₁ Vf (fun x => 0) fun x => 0) + 0.79 * ∫ (x : Space), 0 ^ 2
    have f : form₁ Vf (fun _ => 0) (fun _ => 0) = 0 := by simpa using form₁_const_mul (V := Vf) (φ := u) (ψ := fun _ => 0) 0
    --> f : (form₁ Vf (fun x => 0) fun x => 0) = 0
    simp only [f, mul_zero, sum_const_zero, ne_eq, OfNat.ofNat_ne_zero, not_false_eq_true, zero_pow, integral_zero] at this
    --> this : 1e-15 * ∑ i ∈ oIx, x i ^ 2 + 0 ≤ 0 + 0
    intro i hi
    --> i : (_ : ℕ) × ℕ;  hi : i ∈ oIx
    have t := single_le_sum (f := fun i => x i ^ 2) (fun _ _ => sq_nonneg _) hi
    --> t : x i ^ 2 ≤ ∑ x_1 ∈ oIx, x x_1 ^ 2
    exact pow_eq_zero_iff two_ne_zero |>.1 (le_antisymm (by linarith) (sq_nonneg _)))
    fun j => (∫ x, stf (nz j.1) j.2 x * u x) - ∑ m ∈ range 19, ∑ a ∈ range (onb (lm m)), IU har u (oPhi m a) * IU har (stf (nz j.1) j.2) (oVec j.1 m (onx (lm m) + a))
  --> x : (_ : ℕ) × ℕ → ℝ
  --> hx : ∀ j ∈ range 4 ×ˢ hydrogenShells 10, ∑ i ∈ oIx, x i * (IU har (stf (nz j.1) j.2)) (oVec j.1 i.fst i.snd) = (∫ (x : Space), stf (nz j.1) j.2 x * u x) - ∑ m ∈ range 19, ∑ a ∈ range (onb (lm m)), (IU har u) (oPhi m a) * (IU har (stf (nz j.1) j.2)) (oVec j.1 m (onx (lm m) + a))
  exact (le_add_of_nonneg_left (by positivity)).trans (one_key K F hu x _ (fun _ _ => rfl) hx)
end
end

-- Module Fk
section
noncomputable section
open Numerics Finset Real QM ComplexConjugate

def sN0 (s : ℕ) : ℝ := if s = 0 then 6 else 4
structure Sys (E : Type) [AddCommGroup E] [Module ℝ E] where
  B : E →ₗ[ℝ] E →ₗ[ℝ] ℝ
  a : ℕ → V1 →ₗ[ℝ] E →ₗ[ℝ] E
  c : ℕ → V1 →ₗ[ℝ] E →ₗ[ℝ] E
  N : ℕ → E →ₗ[ℝ] E
  v : E
  symm : ∀ x y, B x y = B y x
  pos : ∀ x, 0 ≤ B x x
  adj : ∀ s f x y, B (c s f x) y = B x (a s f y)
  aa : ∀ s f t g x, a s f (a t g x) = -a t g (a s f x)
  cc : ∀ s f t g x, c s f (c t g x) = -c t g (c s f x)
  ac : ∀ s f t g x, a s f (c t g x) = (if s = t then SS f g else 0) • x - c t g (a s f x)
  Npos : ∀ s x, 0 ≤ B x (N s x)
  Na : ∀ s t f x, N s (a t f x) = a t f (N s x) - if t = s then a t f x else 0
  Nc : ∀ s t f x, N s (c t f x) = c t f (N s x) + if t = s then c t f x else 0
  Nv : ∀ s < 2, N s v = sN0 s • v
  one : B v v = 1
def Sys.a2 {E : Type} [AddCommGroup E] [Module ℝ E] (S : Sys E) (s t : ℕ) : V2 →ₗ[ℝ] E := lc fun p => S.a t (sg p.2) (S.a s (sg p.1) S.v)

def re1 : V1 →ₗ[ℝ] V1 := (1 / 2 : ℝ) • (LinearMap.id + bar1)
def im1 : V1 →ₗ[ℝ] V1 := (1 / 2 : ℝ) • (LinearMap.id - bar1)
theorem bar1_bar1 (u : V1) : bar1 (bar1 u) = u := by
  induction u using lin_ind with
  --> p : Pr  ⊢ bar1 (bar1 (sg p)) = sg p
  | h p => simp [bar1, Pr.bar]
  --> c : ℝ;  u v : Pr →₀ ℝ;  a : bar1 (bar1 u) = u;  b : bar1 (bar1 v) = v
  --> ⊢ bar1 (bar1 (c • u + v)) = c • u + v
  | l c u v a b => simp [a, b]
theorem SS_reim (f g : V1) : SS (re1 f) (im1 g) = 0 ∧ SS (im1 f) (re1 g) = 0 ∧ SS f g = SS (re1 f) (re1 g) + SS (im1 f) (im1 g) := by
  have h := SS_bar f (bar1 g); rw [bar1_bar1] at h
  --> h : (SS (bar1 f)) g = (SS f) (bar1 g)
  simp only [re1, im1, LinearMap.smul_apply, LinearMap.add_apply, LinearMap.sub_apply, LinearMap.id_apply, map_smul, map_add, map_sub, SS_bar, h, smul_eq_mul]
  --> ⊢ 1 / 2 * (1 / 2 * ((SS f) g + (SS f) (bar1 g)) - 1 / 2 * ((SS f) (bar1 g) + (SS f) g)) = 0 ∧ 1 / 2 * (1 / 2 * ((SS f) g - (SS f) (bar1 g)) + 1 / 2 * ((SS f) (bar1 g) - (SS f) g)) = 0 ∧ (SS f) g = 1 / 2 * (1 / 2 * ((SS f) g + (SS f) (bar1 g)) + 1 / 2 * ((SS f) (bar1 g) + (SS f) g)) + 1 / 2 * (1 / 2 * ((SS f) g - (SS f) (bar1 g)) - 1 / 2 * ((SS f) (bar1 g) - (SS f) g))
  refine ⟨?_, ?_, ?_⟩ <;> ring
theorem har_reim (f : V1) (x) : lc har (re1 f) x = (lc chi f x).re ∧ lc har (im1 f) x = (lc chi f x).im := by
  simp only [re1, im1, LinearMap.smul_apply, LinearMap.add_apply, LinearMap.sub_apply, LinearMap.id_apply, map_smul, map_add, map_sub, Pi.smul_apply, Pi.add_apply, Pi.sub_apply]
  --> ⊢ (1 / 2) • ((lc har) f x + (lc har) (bar1 f) x) = ((lc chi) f x).re ∧ (1 / 2) • ((lc har) f x - (lc har) (bar1 f) x) = ((lc chi) f x).im
  simp only [lhar_eq, chi_bar1, Complex.conj_re, Complex.conj_im, smul_eq_mul]
  --> ⊢ 1 / 2 * (((lc chi) f x).re + ((lc chi) f x).im + (((lc chi) f x).re + -((lc chi) f x).im)) = ((lc chi) f x).re ∧ 1 / 2 * (((lc chi) f x).re + ((lc chi) f x).im - (((lc chi) f x).re + -((lc chi) f x).im)) = ((lc chi) f x).im
  constructor <;> ring
def fkd (s : ℕ) : V1 →ₗ[ℝ] Fock →ₗ[ℝ] Fock := lc fun p => Fock.destroy s (har p)
def fkc (s : ℕ) : V1 →ₗ[ℝ] Fock →ₗ[ℝ] Fock := lc fun p => Fock.create s (har p)
theorem lhar_sum (f : V1) : lc har f = fun y => ∑ p ∈ f.support, f p * har p y := by
  ext; /-> x✝ : Space  ⊢ (lc har) f x✝ = ∑ p ∈ f.support, f p * har p x✝ -/ simp [lc, Finsupp.linearCombination_apply, Finsupp.sum]
theorem fkd_eq (s f Φ) : fkd s f Φ = Fock.destroy s (lc har f) Φ := by
  rw [lhar_sum, Fock.destroy_sum s Φ fun p _ => by fun_prop]; /-> ⊢ ((fkd s) f) Φ = ∑ a ∈ f.support, f a • (Fock.destroy s (har a)) Φ -/ simp [fkd, lc, Finsupp.linearCombination_apply, Finsupp.sum]
theorem fkc_eq (s f Φ) : fkc s f Φ = Fock.create s (lc har f) Φ := by
  rw [lhar_sum, Fock.create_sum s Φ fun p _ => by fun_prop]; /-> ⊢ ((fkc s) f) Φ = ∑ a ∈ f.support, f a • (Fock.create s (har a)) Φ -/ simp [fkc, lc, Finsupp.linearCombination_apply, Finsupp.sum]
def cplx {E : Type} [AddCommGroup E] [Module ℝ E] (d : V1 →ₗ[ℝ] E →ₗ[ℝ] E) (e : ℝ) : V1 →ₗ[ℝ] E × E →ₗ[ℝ] E × E :=
  LinearMap.mk₂ ℝ (fun f x => (d (re1 f) x.1 - e • d (im1 f) x.2, e • d (im1 f) x.1 + d (re1 f) x.2))
    (by intros; ext <;> simp <;> module) (by intros; ext <;> simp <;> module) (by intros; ext <;> simp <;> module) (by intros; /-> m✝ : V1;  n✝ : E × E  ⊢ ((d (re1 m✝)) (c✝ • n✝).1 - e • (d (im1 m✝)) (c✝ • n✝).2, e • (d (im1 m✝)) (c✝ • n✝).1 + (d (re1 m✝)) (c✝ • n✝).2) = c✝ • ((d (re1 m✝)) n✝.1 - e • (d (im1 m✝)) n✝.2, e • (d (im1 m✝)) n✝.1 + (d (re1 m✝)) n✝.2) -/ ext <;> simp <;> module)
theorem cplx_eq {E : Type} [AddCommGroup E] [Module ℝ E] (d : V1 →ₗ[ℝ] E →ₗ[ℝ] E) (e : ℝ) (f x) :
    cplx d e f x = (d (re1 f) x.1 - e • d (im1 f) x.2, e • d (im1 f) x.1 + d (re1 f) x.2) := rfl
def Sys.cx {E : Type} [AddCommGroup E] [Module ℝ E] (S : Sys E) : Sys (E × E) where
  B := LinearMap.mk₂ ℝ (fun x y => S.B x.1 y.1 + S.B x.2 y.2) (by intros; simp; ring) (by intros; simp; ring) (by intros; simp; ring) (by intros; simp; /-> c✝ : ℝ;  m✝ n✝ : E × E  ⊢ c✝ * (S.B m✝.1) n✝.1 + c✝ * (S.B m✝.2) n✝.2 = c✝ * ((S.B m✝.1) n✝.1 + (S.B m✝.2) n✝.2) -/ ring)
  a s := cplx (S.a s) 1
  c s := cplx (S.c s) (-1)
  N s := (S.N s).prodMap (S.N s)
  v := (S.v, 0)
  symm x y := congrArg₂ (· + ·) (S.symm ..) (S.symm ..)
  pos x := add_nonneg (S.pos _) (S.pos _)
  adj s f x y := by simp [cplx_eq, S.adj]; /-> ⊢ (S.B x.1) (((S.a s) (re1 f)) y.1) + (S.B x.2) (((S.a s) (im1 f)) y.1) + (-(S.B x.1) (((S.a s) (im1 f)) y.2) + (S.B x.2) (((S.a s) (re1 f)) y.2)) = (S.B x.1) (((S.a s) (re1 f)) y.1) - (S.B x.1) (((S.a s) (im1 f)) y.2) + ((S.B x.2) (((S.a s) (im1 f)) y.1) + (S.B x.2) (((S.a s) (re1 f)) y.2)) -/ ring
  aa s f t g x := by
    --> ⊢ ((cplx (S.a s) 1) f) (((cplx (S.a t) 1) g) x) = -((cplx (S.a t) 1) g) (((cplx (S.a s) 1) f) x)
    have h := fun (u w : V1 →ₗ[ℝ] V1) x => S.aa s (u f) t (w g) x
    --> h : ∀ (u w : V1 →ₗ[ℝ] V1) (x : E), ((S.a s) (u f)) (((S.a t) (w g)) x) = -((S.a t) (w g)) (((S.a s) (u f)) x)
    ext <;> simp only [cplx_eq, map_add, map_sub, map_smul, Prod.neg_mk, h re1 re1, h re1 im1, h im1 re1, h im1 im1] <;> module
  cc s f t g x := by
    --> ⊢ ((cplx (S.c s) (-1)) f) (((cplx (S.c t) (-1)) g) x) = -((cplx (S.c t) (-1)) g) (((cplx (S.c s) (-1)) f) x)
    have h := fun (u w : V1 →ₗ[ℝ] V1) x => S.cc s (u f) t (w g) x
    --> h : ∀ (u w : V1 →ₗ[ℝ] V1) (x : E), ((S.c s) (u f)) (((S.c t) (w g)) x) = -((S.c t) (w g)) (((S.c s) (u f)) x)
    ext <;> simp only [cplx_eq, map_add, map_sub, map_smul, Prod.neg_mk, h re1 re1, h re1 im1, h im1 re1, h im1 im1] <;> module
  ac s f t g x := by
    --> ⊢ ((cplx (S.a s) 1) f) (((cplx (S.c t) (-1)) g) x) = (if s = t then (SS f) g else 0) • x - ((cplx (S.c t) (-1)) g) (((cplx (S.a s) 1) f) x)
    obtain ⟨h1, h2, h3⟩ := SS_reim f g
    --> h1 : (SS (re1 f)) (im1 g) = 0;  h2 : (SS (im1 f)) (re1 g) = 0
    --> h3 : (SS f) g = (SS (re1 f)) (re1 g) + (SS (im1 f)) (im1 g)
    ext <;> simp only [cplx_eq, map_add, map_sub, map_smul, S.ac, h1, h2, h3, Prod.fst_sub, Prod.snd_sub, Prod.smul_fst, Prod.smul_snd] <;> split_ifs <;> module
  Npos s x := add_nonneg (S.Npos ..) (S.Npos ..)
  Na s t f x := by by_cases h : t = s <;> ext <;> simp [cplx_eq, S.Na, h] <;> module
  Nc s t f x := by by_cases h : t = s <;> ext <;> simp [cplx_eq, S.Nc, h] <;> module
  Nv s h := by simp [S.Nv s h]
  one := by simp [S.one]

variable {ψ : Config 10 → ℝ}
def fkS (hψ : Test ψ) (hP : Pauli 6 ψ) (h1 : ∫ x, ψ x ^ 2 = 1) : Sys Fock where
  B := LinearMap.mk₂ ℝ (fun x y : Fock => inner ℝ x y) (fun _ _ _ => inner_add_left ..) (fun _ _ _ => real_inner_smul_left ..) (fun _ _ _ => inner_add_right ..) (fun _ _ _ => real_inner_smul_right ..)
  a := fkd
  c := fkc
  N s := Fock.number s fun _ => 1
  v := Fock.embed 6 ψ
  symm x y := by rw [LinearMap.mk₂_apply, LinearMap.mk₂_apply]; /-> ⊢ inner ℝ x y = inner ℝ y x -/ exact real_inner_comm ..
  pos x := by rw [LinearMap.mk₂_apply]; /-> ⊢ 0 ≤ inner ℝ x x -/ exact real_inner_self_nonneg
  adj s f x y := by rw [LinearMap.mk₂_apply, LinearMap.mk₂_apply, fkd_eq, fkc_eq]; /-> ⊢ inner ℝ ((Fock.create s ((lc har) f)) x) y = inner ℝ x ((Fock.destroy s ((lc har) f)) y) -/ exact Fock.inner_create ..
  aa s f t g x := by simp only [fkd_eq]; /-> ⊢ (Fock.destroy s ((lc har) f)) ((Fock.destroy t ((lc har) g)) x) = -(Fock.destroy t ((lc har) g)) ((Fock.destroy s ((lc har) f)) x) -/ exact Fock.destroy_destroy ..
  cc s f t g x := by simp only [fkc_eq]; /-> ⊢ (Fock.create s ((lc har) f)) ((Fock.create t ((lc har) g)) x) = -(Fock.create t ((lc har) g)) ((Fock.create s ((lc har) f)) x) -/ exact Fock.create_create ..
  ac s f t g x := by simp only [fkc_eq, fkd_eq]; /-> ⊢ (Fock.destroy s ((lc har) f)) ((Fock.create t ((lc har) g)) x) = (if s = t then (SS f) g else 0) • x - (Fock.create t ((lc har) g)) ((Fock.destroy s ((lc har) f)) x) -/ rw [Fock.destroy_create s t x (lhar_trial f).rapid (lhar_trial g).rapid, (SS_int f g).2]
  Npos s x := by
    --> ⊢ 0 ≤ ((LinearMap.mk₂ ℝ (fun x y => inner ℝ x y) ⋯ ⋯ ⋯ ⋯) x) ((Fock.number s fun x => 1) x)
    have := FockSpace.sum_remove_le x (s := (∅ : Finset ℕ)) (f := 0) (v := FockSpace.onSpin s fun _ => 1) (by simp) (FockSpace.Bounded.onSpin ⟨measurable_const, 1, by simp⟩ s) fun u _ => by
      --> u : FockSpace.Label × Space → ℝ;  x✝ : FockSpace.Tame u
      --> ⊢ ∑ i ∈ ∅, (∫ (y : FockSpace.Label × Space), 0 i y * u y) ^ 2 ≤ ∫ (y : FockSpace.Label × Space), FockSpace.onSpin s (fun x => 1) y * u y * u y
      rw [sum_empty]; refine integral_nonneg fun y => ?_
      --> y : FockSpace.Label × Space  ⊢ 0 y ≤ FockSpace.onSpin s (fun x => 1) y * u y * u y
      simp only [FockSpace.onSpin]; /-> ⊢ 0 y ≤ (if y.1.spin = s then 1 else 0) * 1 * u y * u y -/ split_ifs <;> simp [mul_self_nonneg]
    --> this : ∑ i ∈ ∅, inner ℝ ((FockSpace.remove (0 i)) x) ((FockSpace.remove (0 i)) x) ≤ inner ℝ x ((FockSpace.total (FockSpace.onSpin s fun x => 1)) x)
    rw [sum_empty] at this; /-> this : 0 ≤ inner ℝ x ((FockSpace.total (FockSpace.onSpin s fun x => 1)) x) -/ rwa [LinearMap.mk₂_apply]
  Na s t f x := by simp only [fkd_eq]; rw [Fock.number_destroy s t x (lhar_trial f).rapid measurable_const (C := 1) (by simp)]; /-> ⊢ ((Fock.destroy t ((lc har) f)) ((Fock.number s fun x => 1) x) - if t = s then (Fock.destroy t fun y => 1 * (lc har) f y) x else 0) = (Fock.destroy t ((lc har) f)) ((Fock.number s fun x => 1) x) - if t = s then (Fock.destroy t ((lc har) f)) x else 0 -/ simp only [one_mul]
  Nc s t f x := by simp only [fkc_eq]; rw [Fock.number_create s t x (lhar_trial f).rapid measurable_const (C := 1) (by simp)]; /-> ⊢ ((Fock.create t ((lc har) f)) ((Fock.number s fun x => 1) x) + if t = s then (Fock.create t fun y => 1 * (lc har) f y) x else 0) = (Fock.create t ((lc har) f)) ((Fock.number s fun x => 1) x) + if t = s then (Fock.create t ((lc har) f)) x else 0 -/ simp only [one_mul]
  Nv s h := by
    --> ⊢ (Fock.number s fun x => 1) (Fock.embed 6 ψ) = sN0 s • Fock.embed 6 ψ
    rw [Fock.number_embed s hψ.rapid measurable_const (C := 1) (by simp), ← Fock.embed_smul hψ.rapid]
    --> ⊢ (Fock.embed 6 fun x => (∑ i with spin 6 i = s, 1) * ψ x) = Fock.embed 6 fun x => sN0 s * ψ x
    simp only [sum_const, card_spin (by norm_num : 6 ≤ 10)]; /-> ⊢ (Fock.embed 6 fun x => spinCount 10 6 s • 1 * ψ x) = Fock.embed 6 fun x => sN0 s * ψ x -/ interval_cases s <;> simp [spinCount, sN0]
  one := by rw [LinearMap.mk₂_apply, Fock.inner_embed hP hψ.rapid hψ.rapid, ← h1]; /-> ⊢ ∫ (x : Config 10), ψ x * ψ x = ∫ (x : Config 10), ψ x ^ 2 -/ simp only [sq]

theorem fkS_B (hψ : Test ψ) (hP h1 x y) : (fkS hψ hP h1).B x y = inner ℝ x y := by unfold fkS; dsimp only; /-> ⊢ ((LinearMap.mk₂ ℝ (fun x y => inner ℝ x y) fkS._proof_1 fkS._proof_2 fkS._proof_3 fkS._proof_4) x) y = inner ℝ x y -/ rw [LinearMap.mk₂_apply]
theorem fkS_a (hψ : Test ψ) (hP h1) : (fkS hψ hP h1).a = fkd := rfl
theorem fkS_v (hψ : Test ψ) (hP h1) : (fkS hψ hP h1).v = Fock.embed 6 ψ := rfl
theorem Sys.cx_B' {E : Type} [AddCommGroup E] [Module ℝ E] (S : Sys E) (x y) : S.cx.B x y = S.B x.1 y.1 + S.B x.2 y.2 := rfl
theorem Sys.cx_a21 {E : Type} [AddCommGroup E] [Module ℝ E] (S : Sys E) (s t p) : (S.cx.a2 s t (sg p)).1 = (-1:ℝ) • S.a t (im1 (sg p.2)) (S.a s (im1 (sg p.1)) S.v) + S.a t (re1 (sg p.2)) (S.a s (re1 (sg p.1)) S.v) := by
  simp only [Sys.a2, lc_sg, Sys.cx, cplx_eq, map_zero, smul_zero, sub_zero, add_zero, one_smul]; /-> ⊢ … - ((S.a t) (im1 (sg p.2))) (((S.a s) (im1 (sg p.1))) S.v) = -1 • ((S.a t) (im1 (sg p.2))) (((S.a s) (im1 (sg p.1))) S.v) + ((S.a t) (re1 (sg p.2))) (((S.a s) (re1 (sg p.1))) S.v) -/ module
theorem Sys.cx_a22 {E : Type} [AddCommGroup E] [Module ℝ E] (S : Sys E) (s t p) : (S.cx.a2 s t (sg p)).2 = (1:ℝ) • S.a t (im1 (sg p.2)) (S.a s (re1 (sg p.1)) S.v) + S.a t (re1 (sg p.2)) (S.a s (im1 (sg p.1)) S.v) := by
  simp only [Sys.a2, lc_sg, Sys.cx, cplx_eq, map_zero, smul_zero, sub_zero, add_zero, one_smul]
def Vv (r : ℝ) : ℝ := 0.000001 + 1 / r - 0.16 * exp (-0.0058 * r ^ 2)
def prSum (s t : ℕ) (F : Fin 10 → Fin 10 → ℝ) : ℝ := ∑ i with spin 6 i = s, ∑ j with spin 6 j = t ∧ j ≠ i, F i j
def Lf (ψ : Config 10 → ℝ) (s t : ℕ) (q : (Config 2 → ℝ) → ℝ) (Q : ℝ) : Prop :=
  ∃ F, (∀ i j (h : i ≠ j), (Slice.several ![i, j] (Slice.injective_pair h)).Lifts ψ q (F i j)) ∧ Q = prSum s t F
theorem Lf.lin {s t q r Q R} (h : Lf ψ s t q Q) (k : Lf ψ s t r R) (c : ℝ) {p P} (e : ∀ u, p u = c * q u + r u) (E : P = c * Q + R) : Lf ψ s t p P := by
  obtain ⟨F, h, rfl⟩ := h; obtain ⟨G, k, rfl⟩ := k; rw [funext e, E]
  --> F : Fin 10 → Fin 10 → ℝ
  --> h : ∀ (i j : Fin 10) (h : i ≠ j), (Slice.several ![i, j] ⋯).Lifts ψ q (F i j)
  --> G : Fin 10 → Fin 10 → ℝ
  --> k : ∀ (i j : Fin 10) (h : i ≠ j), (Slice.several ![i, j] ⋯).Lifts ψ r (G i j)
  --> E : P = c * prSum s t F + prSum s t G
  --> ⊢ Lf ψ s t (fun x => c * q x + r x) (c * prSum s t F + prSum s t G)
  exact ⟨fun i j => c * F i j + G i j, fun i j n => ((h i j n).const_mul c).add (k i j n), by simp [prSum, sum_add_distrib, mul_sum]⟩
def IPair (f g : V1) (u : Config 2 → ℝ) : ℝ := ∫ y, lc har f (y 0) * lc har g (y 1) * u y
inductive FRep (ψ : Config 10 → ℝ) (s t : ℕ) : ((Config 2 → ℝ) → ℝ) → Fock → Prop
  | b (f g) : FRep ψ s t (IPair f g) (fkd t g (fkd s f (Fock.embed 6 ψ)))
  | l {x y Φ Ψ} (c : ℝ) {z Θ} : FRep ψ s t x Φ → FRep ψ s t y Ψ → (∀ u, z u = c * x u + y u) → Θ = c • Φ + Ψ → FRep ψ s t z Θ
theorem FRep.lf (hψ : Test ψ) (hP : Pauli 6 ψ) {s t x y Φ Ψ} (h : FRep ψ s t x Φ) (k : FRep ψ s t y Ψ) : Lf ψ s t (fun u => x u * y u) (inner ℝ Φ Ψ) := by
  induction h with
  --> c : ℝ;  a✝¹ : FRep ψ s t x✝ Φ✝;  a✝ : FRep ψ s t y✝ Ψ✝
  --> e : ∀ (u : Config 2 → ℝ), z✝ u = c * x✝ u + y✝ u;  E : Θ✝ = c • Φ✝ + Ψ✝
  --> a : Lf ψ s t (fun u => x✝ u * y u) (inner ℝ Φ✝ Ψ);  b : Lf ψ s t (fun u => y✝ u * y u) (inner ℝ Ψ✝ Ψ)
  --> ⊢ Lf ψ s t (fun u => z✝ u * y u) (inner ℝ Θ✝ Ψ)
  | l c _ _ e E a b => exact a.lin b c (fun u => by rw [e]; ring) (by rw [E, inner_add_left, real_inner_smul_left])
  | b f g =>
  --> f g : V1
  --> ⊢ Lf ψ s t (fun u => IPair f g u * y u) (inner ℝ (((fkd t) g) (((fkd s) f) (Fock.embed 6 ψ))) Ψ)
  induction k with
  --> c : ℝ;  a✝¹ : FRep ψ s t x✝ Φ✝;  a✝ : FRep ψ s t y✝ Ψ✝
  --> e : ∀ (u : Config 2 → ℝ), z✝ u = c * x✝ u + y✝ u;  E : Θ✝ = c • Φ✝ + Ψ✝
  --> a : Lf ψ s t (fun u => IPair f g u * x✝ u) (inner ℝ (((fkd t) g) (((fkd s) f) (Fock.embed 6 ψ))) Φ✝)
  --> b : Lf ψ s t (fun u => IPair f g u * y✝ u) (inner ℝ (((fkd t) g) (((fkd s) f) (Fock.embed 6 ψ))) Ψ✝)
  --> ⊢ Lf ψ s t (fun u => IPair f g u * z✝ u) (inner ℝ (((fkd t) g) (((fkd s) f) (Fock.embed 6 ψ))) Θ✝)
  | l c _ _ e E a b => exact a.lin b c (fun u => by rw [e]; ring) (by rw [E, inner_add_right, real_inner_smul_right])
  | b f' g' =>
  --> f' g' : V1
  --> ⊢ Lf ψ s t (fun u => IPair f g u * IPair f' g' u) (inner ℝ … (((fkd t) g') (((fkd s) f') (Fock.embed 6 ψ))))
  have r := fun f => (lhar_trial f).rapid
  --> r : ∀ (f : V1), Rapid ((lc har) f)
  simp only [fkd_eq]
  --> ⊢ Lf ψ s t … (inner ℝ ((Fock.destroy t ((lc har) g)) ((Fock.destroy s ((lc har) f)) (Fock.embed 6 ψ))) ((Fock.destroy t ((lc har) g')) ((Fock.destroy s ((lc har) f')) (Fock.embed 6 ψ))))
  refine ⟨_, fun i j n => ?_, Fock.inner_destroy₂ s t hP hψ.rapid (r f) (r g) (r f') (r g')⟩
  --> i j : Fin 10;  n : i ≠ j
  --> ⊢ (Slice.several ![i, j] ⋯).Lifts ψ … (rdm₂ ψ i j (fun y => (lc har) f (y 0) * (lc har) g (y 1)) fun y => (lc har) f' (y 0) * (lc har) g' (y 1))
  have w : ∀ F G : Space → ℝ, Rapid F → Rapid G → Weight fun y : Config 2 => F (y 0) * G (y 1) := fun F G _ _ => by fun_prop
  rw [← Slice.pair_rdm (h := Slice.injective_pair n)]
  --> ⊢ (Slice.several ![i, j] ⋯).Lifts ψ … ((Slice.several ![i, j] ⋯).rdm ψ … …)
  exact Slice.lifts_overlaps _ hψ.rapid (w _ _ (r f) (r g)) (w _ _ (r f') (r g'))
def fkX (u : Config 2 → ℝ) : V2 →ₗ[ℝ] ℝ := lc fun p => IPair (re1 (sg p.1)) (re1 (sg p.2)) u - IPair (im1 (sg p.1)) (im1 (sg p.2)) u
def fkY (u : Config 2 → ℝ) : V2 →ₗ[ℝ] ℝ := lc fun p => IPair (re1 (sg p.1)) (im1 (sg p.2)) u + IPair (im1 (sg p.1)) (re1 (sg p.2)) u
theorem fk_rep (hψ : Test ψ) (hP h1 s t w) : FRep ψ s t (fun u => fkX u w) ((fkS hψ hP h1).cx.a2 s t w).1 ∧ FRep ψ s t (fun u => fkY u w) ((fkS hψ hP h1).cx.a2 s t w).2 := by
  induction w using lin_ind with
  --> c : ℝ;  u v : Pr × Pr →₀ ℝ
  --> a : FRep ψ s t (fun u_1 => (fkX u_1) u) (((fkS hψ hP h1).cx.a2 s t) u).1 ∧ FRep ψ s t (fun u_1 => (fkY u_1) u) (((fkS hψ hP h1).cx.a2 s t) u).2
  --> b : FRep ψ s t (fun u => (fkX u) v) (((fkS hψ hP h1).cx.a2 s t) v).1 ∧ FRep ψ s t (fun u => (fkY u) v) (((fkS hψ hP h1).cx.a2 s t) v).2
  --> ⊢ FRep ψ s t (fun u_1 => (fkX u_1) (c • u + v)) (((fkS hψ hP h1).cx.a2 s t) (c • u + v)).1 ∧ FRep ψ s t (fun u_1 => (fkY u_1) (c • u + v)) (((fkS hψ hP h1).cx.a2 s t) (c • u + v)).2
  | l c u v a b => exact ⟨.l c a.1 b.1 (by simp) (by simp), .l c a.2 b.2 (by simp) (by simp)⟩
  | h p =>
    --> p : Pr × Pr
    --> ⊢ FRep ψ s t (fun u => (fkX u) (sg p)) (((fkS hψ hP h1).cx.a2 s t) (sg p)).1 ∧ FRep ψ s t (fun u => (fkY u) (sg p)) (((fkS hψ hP h1).cx.a2 s t) (sg p)).2
    refine ⟨.l (-1) (.b (im1 (sg p.1)) (im1 (sg p.2))) (.b (re1 (sg p.1)) (re1 (sg p.2))) (fun u => by rw [fkX, lc_sg]; ring) ?_,
      .l 1 (.b (re1 (sg p.1)) (im1 (sg p.2))) (.b (im1 (sg p.1)) (re1 (sg p.2))) (fun u => by rw [fkY, lc_sg]; ring) ?_⟩
    --> ⊢ … = -1 • ((fkd t) (im1 (sg p.2))) (((fkd s) (im1 (sg p.1))) (Fock.embed 6 ψ)) + ((fkd t) (re1 (sg p.2))) (((fkd s) (re1 (sg p.1))) (Fock.embed 6 ψ))
    · rw [Sys.cx_a21, fkS_a, fkS_v]
    --> ⊢ … = 1 • ((fkd t) (im1 (sg p.2))) (((fkd s) (re1 (sg p.1))) (Fock.embed 6 ψ)) + ((fkd t) (re1 (sg p.2))) (((fkd s) (im1 (sg p.1))) (Fock.embed 6 ψ))
    · rw [Sys.cx_a22, fkS_a, fkS_v]
theorem fk_int {u : Config 2 → ℝ} (hu : Test u) (w) : HasInt (fun y : Config 2 => (lc chi2 w (y 0, y 1)).re * u y) (fkX u w) ∧ HasInt (fun y : Config 2 => (lc chi2 w (y 0, y 1)).im * u y) (fkY u w) := by
  have I : ∀ f g, HasInt (fun y : Config 2 => lc har f (y 0) * lc har g (y 1) * u y) (IPair f g u) := fun f g => by
    --> f g : Pr →₀ ℝ  ⊢ HasInt (fun y => (lc har) f (y 0) * (lc har) g (y 1) * u y) (IPair f g u)
    have := lhar_trial f; have := lhar_trial g; unfold IPair; generalize lc har f = F at *; generalize lc har g = G at *; /-> F : Space → ℝ;  this✝ : Trial F;  G : Space → ℝ;  this : Trial G  ⊢ HasInt (fun y => F (y 0) * G (y 1) * u y) (∫ (y : Config 2), F (y 0) * G (y 1) * u y) -/ exact ⟨by fun_prop, rfl⟩
  induction w using lin_ind with
  --> hu : Test u✝
  --> I : ∀ (f g : Pr →₀ ℝ), HasInt (fun y => (lc har) f (y 0) * (lc har) g (y 1) * u✝ y) (IPair f g u✝)
  --> c : ℝ;  u v : Pr × Pr →₀ ℝ
  --> a : HasInt (fun y => ((lc chi2) u (y 0, y 1)).re * u✝ y) ((fkX u✝) u) ∧ HasInt (fun y => ((lc chi2) u (y 0, y 1)).im * u✝ y) ((fkY u✝) u)
  --> b : HasInt (fun y => ((lc chi2) v (y 0, y 1)).re * u✝ y) ((fkX u✝) v) ∧ HasInt (fun y => ((lc chi2) v (y 0, y 1)).im * u✝ y) ((fkY u✝) v)
  --> ⊢ HasInt (fun y => ((lc chi2) (c • u + v) (y 0, y 1)).re * u✝ y) ((fkX u✝) (c • u + v)) ∧ HasInt (fun y => ((lc chi2) (c • u + v) (y 0, y 1)).im * u✝ y) ((fkY u✝) (c • u + v))
  | l c u v a b => exact ⟨((a.1.mul c).add b.1).cg (fun y => by simp; ring) (by simp), ((a.2.mul c).add b.2).cg (fun y => by simp; ring) (by simp)⟩
  | h p =>
    --> p : Pr × Pr
    --> ⊢ HasInt (fun y => ((lc chi2) (sg p) (y 0, y 1)).re * u y) ((fkX u) (sg p)) ∧ HasInt (fun y => ((lc chi2) (sg p) (y 0, y 1)).im * u y) ((fkY u) (sg p))
    refine ⟨(((I (im1 (sg p.1)) (im1 (sg p.2))).mul (-1)).add (I (re1 (sg p.1)) (re1 (sg p.2)))).cg (fun y => ?_) (by rw [fkX, lc_sg]; /-> ⊢ IPair (re1 (sg p.1)) (re1 (sg p.2)) u - IPair (im1 (sg p.1)) (im1 (sg p.2)) u = -1 * IPair (im1 (sg p.1)) (im1 (sg p.2)) u + IPair (re1 (sg p.1)) (re1 (sg p.2)) u -/ ring),
      ((I (re1 (sg p.1)) (im1 (sg p.2))).add (I (im1 (sg p.1)) (re1 (sg p.2)))).cg (fun y => ?_) (by rw [fkY, lc_sg])⟩ <;>
    simp only [har_reim, lc_sg, chi2, Complex.mul_re, Complex.mul_im] <;> ring
theorem fk_two (K : KerOK) {u : Config 2 → ℝ} (hu : Test u) (v w) : 2 * fkX u v - RR 0 v v + (2 * fkY u w - RR 0 w w) ≤ ∫ y, Vv ‖y 0 - y 1‖ * u y ^ 2 := by
  have R : ∀ v w, HasInt (fun y : Config 2 => conj (lc chi2 v (y 0, y 1)) * lc chi2 w (y 0, y 1) * (ks 0 ‖y 0 - y 1‖ : ℝ)) (RR 0 v w : ℂ) := fun v w => by
    --> v w : Pr × Pr →₀ ℝ
    --> ⊢ HasInt (fun y => (starRingEnd ℂ) ((lc chi2) v (y 0, y 1)) * (lc chi2) w (y 0, y 1) * ↑(ks 0 ‖y 0 - y 1‖)) ↑(((RR 0) v) w)
    have h := RR_int K (u := 0) (by omega) v w
    --> h : HasInt (fun x => (starRingEnd ℂ) ((lc chi2) v x) * (lc chi2) w x * ↑(ks 0 ‖x.1 - x.2‖)) ↑(((RR 0) v) w)
    have m := volume_preserving_finTwoArrow Space
    --> m : MeasurePreserving (⇑MeasurableEquiv.finTwoArrow) volume volume
    exact ⟨(m.integrable_comp_emb (MeasurableEquiv.measurableEmbedding _)).2 h.1, by rw [← h.2, ← m.integral_comp']; /-> ⊢ ∫ (x : Config 2), … x = ∫ (x : Fin 2 → Space), (starRingEnd ℂ) ((lc chi2) v (MeasurableEquiv.finTwoArrow x)) * (lc chi2) w (MeasurableEquiv.finTwoArrow x) * ↑(ks 0 ‖(MeasurableEquiv.finTwoArrow x).1 - (MeasurableEquiv.finTwoArrow x).2‖) -/ rfl⟩
  have V : HasInt (fun y : Config 2 => Vv ‖y 0 - y 1‖ * u y ^ 2) _ := ⟨by unfold Vv; fun_prop (disch := first | positivity | decide), rfl⟩
  --> V : HasInt (fun y => Vv ‖y 0 - y 1‖ * u y ^ 2) (∫ (x : Config 2), (fun y => Vv ‖y 0 - y 1‖ * u y ^ 2) x)
  have := (((V.add ((fk_int hu v).1.mul (-2))).add ((fk_int hu w).2.mul (-2))).add (((R v v).re.add (R w w).re).add ((R v w).im.mul 2))).nonneg (by
    filter_upwards [ae_distinct] with y hy
    --> y : Config 2;  hy : ∀ (i j : Fin 2), i ≠ j → y i ≠ y j
    --> ⊢ 0 ≤ Vv ‖y 0 - y 1‖ * u y ^ 2 + -2 * (((lc chi2) v (y 0, y 1)).re * u y) + -2 * (((lc chi2) w (y 0, y 1)).im * u y) + (((starRingEnd ℂ) ((lc chi2) v (y 0, y 1)) * (lc chi2) v (y 0, y 1) * ↑(ks 0 ‖y 0 - y 1‖)).re + ((starRingEnd ℂ) ((lc chi2) w (y 0, y 1)) * (lc chi2) w (y 0, y 1) * ↑(ks 0 ‖y 0 - y 1‖)).re + 2 * ((starRingEnd ℂ) ((lc chi2) v (y 0, y 1)) * (lc chi2) w (y 0, y 1) * ↑(ks 0 ‖y 0 - y 1‖)).im)
    obtain ⟨h1, h2⟩ := K.R ‖y 0 - y 1‖ (norm_sub_pos_iff.2 (hy 0 1 (by decide)))
    --> h1 : 0 < ks 0 ‖y 0 - y 1‖
    --> h2 : 1 ≤ ks 0 ‖y 0 - y 1‖ * (1e-6 + 1 / ‖y 0 - y 1‖ - 0.16 * rexp (-58e-4 * ‖y 0 - y 1‖ ^ 2))
    rw [← Vv] at h2
    --> h2 : 1 ≤ ks 0 ‖y 0 - y 1‖ * Vv ‖y 0 - y 1‖
    generalize lc chi2 v (y 0, y 1) = a; generalize lc chi2 w (y 0, y 1) = b; generalize Vv _ = V at *; generalize ks 0 _ = k at *; generalize u y = x
    --> a b : ℂ;  V k : ℝ;  h1 : 0 < k;  h2 : 1 ≤ k * V;  x : ℝ
    --> ⊢ 0 ≤ V * x ^ 2 + -2 * (a.re * x) + -2 * (b.im * x) + (((starRingEnd ℂ) a * a * ↑k).re + ((starRingEnd ℂ) b * b * ↑k).re + 2 * ((starRingEnd ℂ) a * b * ↑k).im)
    simp only [Complex.mul_re, Complex.mul_im, Complex.conj_re, Complex.conj_im, Complex.ofReal_re, Complex.ofReal_im]
    --> ⊢ 0 ≤ … + ((a.re * a.re - -a.im * a.im) * k - (a.re * a.im + -a.im * a.re) * 0 + ((b.re * b.re - -b.im * b.im) * k - (b.re * b.im + -b.im * b.re) * 0) + 2 * ((a.re * b.re - -a.im * b.im) * 0 + (a.re * b.im + -a.im * b.re) * k))
    refine nonneg_of_mul_nonneg_right ?_ h1
    --> ⊢ 0 ≤ k * (V * x ^ 2 + -2 * (a.re * x) + -2 * (b.im * x) + ((a.re * a.re - -a.im * a.im) * k - (a.re * a.im + -a.im * a.re) * 0 + ((b.re * b.re - -b.im * b.im) * k - (b.re * b.im + -b.im * b.re) * 0) + 2 * ((a.re * b.re - -a.im * b.im) * 0 + (a.re * b.im + -a.im * b.re) * k)))
    nlinarith [sq_nonneg (x - k * (a.re + b.im)), sq_nonneg (k * (a.im - b.re)), mul_nonneg (sub_nonneg.2 h2) (sq_nonneg x)])
  --> this : 0 ≤ (∫ (x : Config 2), (fun y => Vv ‖y 0 - y 1‖ * u y ^ 2) x) + -2 * (fkX u) v + -2 * (fkY u) w + ((↑(((RR 0) v) v)).re + (↑(((RR 0) w) w)).re + 2 * (↑(((RR 0) v) w)).im)
  simp only [Complex.ofReal_re, Complex.ofReal_im] at this; /-> this : 0 ≤ (∫ (x : Config 2), Vv ‖x 0 - x 1‖ * u x ^ 2) + -2 * (fkX u) v + -2 * (fkY u) w + (((RR 0) v) v + ((RR 0) w) w + 2 * 0) -/ linarith
def Sys.Pair {E : Type} [AddCommGroup E] [Module ℝ E] (S : Sys E) (s t : ℕ) (Q : ℝ) : Prop := ∀ (ι : Type) (I : Finset ι) (z : ι → ℝ) (v w : ι → V2),
  (∀ x : V2 →ₗ[ℝ] ℝ, ∃ y, ∑ i ∈ I, z i * (x (v i) * x (w i)) ≤ 2 * x y - RR 0 y y) → ∑ i ∈ I, z i * S.B (S.a2 s t (v i)) (S.a2 s t (w i)) ≤ Q
def fkQ (ψ : Config 10 → ℝ) (s t : ℕ) : ℝ := prSum s t fun i j => ∫ x, Vv ‖x i - x j‖ * ψ x ^ 2
theorem fk_pair (K : KerOK) (hψ : Test ψ) (hP h1 s t) : (fkS hψ hP h1).cx.Pair s t (fkQ ψ s t) := by
  intro ι I z v w h
  --> ι : Type;  I : Finset ι;  z : ι → ℝ;  v w : ι → V2
  --> h : ∀ (x : V2 →ₗ[ℝ] ℝ), ∃ y, ∑ i ∈ I, z i * (x (v i) * x (w i)) ≤ 2 * x y - ((RR 0) y) y
  --> ⊢ ∑ i ∈ I, z i * ((fkS hψ hP h1).cx.B (((fkS hψ hP h1).cx.a2 s t) (v i))) (((fkS hψ hP h1).cx.a2 s t) (w i)) ≤ fkQ ψ s t
  obtain ⟨F, a, b⟩ : Lf ψ s t (fun u => ∑ i ∈ I, z i * (fkX u (v i) * fkX u (w i)) + ∑ i ∈ I, z i * (fkY u (v i) * fkY u (w i)))
      (∑ i ∈ I, z i * (fkS hψ hP h1).cx.B ((fkS hψ hP h1).cx.a2 s t (v i)) ((fkS hψ hP h1).cx.a2 s t (w i))) := by
    clear h
    induction I using Finset.cons_induction with
    --> ⊢ Lf ψ s t (fun u => ∑ i ∈ ∅, … + ∑ i ∈ ∅, …) (∑ i ∈ ∅, …)
    | empty => exact ⟨0, fun i j n => by simpa using Slice.Lifts.zero, by simp [prSum]⟩
    | cons i I _ ih =>
      --> i : ι;  h✝ : i ∉ I
      --> ih : Lf ψ s t (fun u => ∑ i ∈ I, z i * ((fkX u) (v i) * (fkX u) (w i)) + ∑ i ∈ I, z i * ((fkY u) (v i) * (fkY u) (w i))) (∑ i ∈ I, z i * ((fkS hψ hP h1).cx.B (((fkS hψ hP h1).cx.a2 s t) (v i))) (((fkS hψ hP h1).cx.a2 s t) (w i)))
      --> ⊢ Lf ψ s t (fun u => ∑ i ∈ cons i I h✝, … + ∑ i ∈ cons i I h✝, …) (∑ i ∈ cons i I h✝, …)
      have r := fk_rep hψ hP h1 s t
      --> r : ∀ (w : V2), FRep ψ s t (fun u => (fkX u) w) (((fkS hψ hP h1).cx.a2 s t) w).1 ∧ FRep ψ s t (fun u => (fkY u) w) (((fkS hψ hP h1).cx.a2 s t) w).2
      exact (((r (v i)).1.lf hψ hP (r (w i)).1).lin ((r (v i)).2.lf hψ hP (r (w i)).2) 1 (fun _ => rfl) rfl).lin ih (z i)
        (fun u => by simp only [sum_cons]; ring) (by rw [sum_cons, one_mul, Sys.cx_B', fkS_B, fkS_B])
  rw [b]; refine sum_le_sum fun i _ => sum_le_sum fun j hj => ?_
  --> i : Fin 10;  x✝ : i ∈ {i | spin 6 i = s};  j : Fin 10;  hj : j ∈ {j | spin 6 j = t ∧ j ≠ i}
  --> ⊢ F i j ≤ (fun i j => ∫ (x : Config 10), Vv ‖x i - x j‖ * ψ x ^ 2) i j
  have n := (mem_filter.1 hj).2.2.symm
  --> n : i ≠ j
  refine (a i j n).le ((Slice.several ![i, j] (Slice.injective_pair n)).lifts_mean hψ.rapid (v := fun y : Config 2 => Vv ‖y 0 - y 1‖) (by unfold Vv; fun_prop (disch := first | positivity | decide))) fun x => ?_
  --> x : Config 10
  --> ⊢ ∑ i_1 ∈ I, z i_1 * ((fkX fun y => ψ ((Slice.several ![i, j] ⋯).put x y)) (v i_1) * (fkX fun y => ψ ((Slice.several ![i, j] ⋯).put x y)) (w i_1)) + ∑ i_1 ∈ I, z i_1 * ((fkY fun y => ψ ((Slice.several ![i, j] ⋯).put x y)) (v i_1) * (fkY fun y => ψ ((Slice.several ![i, j] ⋯).put x y)) (w i_1)) ≤ ∫ (y : Config (Nat.succ 0).succ), Vv ‖y 0 - y 1‖ * (fun y => ψ ((Slice.several ![i, j] ⋯).put x y)) y ^ 2
  have hu := (Slice.several ![i, j] (Slice.injective_pair n)).test hψ x
  --> hu : Test fun y => ψ ((Slice.several ![i, j] ⋯).put x y)
  exact (add_le_add (h _).choose_spec (h _).choose_spec).trans (fk_two K hu _ _)

theorem fk_pot (x : Config 10) : ∑ i, Vf (x i) + ∑ i, ∑ j ∈ Iio i, Vv ‖x i - x j‖ + (nuclearRepulsion nuclei - 4 * (1 + exp (-0.0058 * 21.16)) - 0.800045) ≤ (molecule 10 6 nuclei).potential x := by
  have h := ((posKernel_gaussian (by norm_num : (0 : ℝ) ≤ 0.0058)).const_mul (by norm_num : (0 : ℝ) ≤ 0.16)).onsager x (range 2) (fun _ => 5) fun e => onz ((-1) ^ e * 2.3)
  --> h : ∑ i, (∑ a ∈ range 2, 5 * (0.16 * rexp (-58e-4 * ‖x i - onz ((-1) ^ a * 2.3)‖ ^ 2)) - 0.16 * rexp (-58e-4 * ‖x i - x i‖ ^ 2) / 2) - (∑ a ∈ range 2, ∑ b ∈ range 2, 5 * (0.16 * rexp (-58e-4 * ‖onz ((-1) ^ a * 2.3) - onz ((-1) ^ b * 2.3)‖ ^ 2)) * 5) / 2 ≤ ∑ i, ∑ j < i, 0.16 * rexp (-58e-4 * ‖x i - x j‖ ^ 2)
  have d : ∀ a b, ‖onz a - onz b‖ ^ 2 = (a - b) ^ 2 := fun a b => by rw [onz_sq]; /-> a b : ℝ  ⊢ rho2 (onz a) + ((onz a).ofLp 2 - b) ^ 2 = (a - b) ^ 2 -/ simp [rho2, onz]
  have w : ∀ y : Space, ∑ a ∈ range 2, 5 * (0.16 * exp (-0.0058 * ‖y - onz ((-1) ^ a * 2.3)‖ ^ 2)) = Wf y := fun y => sum_congr rfl fun _ _ => by ring
  have n : ∀ y : Space, (nuclei.map fun n => n.1 / ‖y - n.2‖).sum = ∑ A ∈ range 4, nq A * (1 / ‖y - onz (nz A)‖) := fun y => by
    --> y : Space
    --> ⊢ (List.map (fun n => n.1 / ‖y - n.2‖) nuclei).sum = ∑ A ∈ range 4, nq A * (1 / ‖y - onz (nz A)‖)
    simp [nuclei, sum_range_succ, nq, nz, onz]; /-> ⊢ 5 / ‖y - !₂[0, 0, -1.717]‖ + (5 / ‖y - !₂[0, 0, 1.717]‖ + (‖y - !₂[0, 0, 3.988]‖⁻¹ + ‖y - !₂[0, 0, -3.988]‖⁻¹)) = 5 * ‖y - !₂[0, 0, -1.717]‖⁻¹ + 5 * ‖y - !₂[0, 0, 1.717]‖⁻¹ + ‖y - !₂[0, 0, 3.988]‖⁻¹ + ‖y - !₂[0, 0, -3.988]‖⁻¹ -/ ring
  have c : ∑ i : Fin 10, ∑ j ∈ Iio i, (0.000001 : ℝ) = 0.000045 := by simp only [sum_const, Fin.card_Iio]; simp [Fin.sum_univ_succ]; /-> ⊢ 1e-6 + ((1 + 1) * 1e-6 + ((1 + 1 + 1) * 1e-6 + ((1 + 1 + 1 + 1) * 1e-6 + ((1 + 1 + 1 + 1 + 1) * 1e-6 + ((1 + 1 + 1 + 1 + 1 + 1) * 1e-6 + ((1 + 1 + 1 + 1 + 1 + 1 + 1) * 1e-6 + ((1 + 1 + 1 + 1 + 1 + 1 + 1 + 1) * 1e-6 + (1 + 1 + 1 + 1 + 1 + 1 + 1 + 1 + 1) * 1e-6))))))) = 45e-6 -/ norm_num
  have e : ∑ a ∈ range 2, ∑ b ∈ range 2, 5 * (0.16 * exp (-0.0058 * ‖onz ((-1) ^ a * 2.3) - onz ((-1) ^ b * 2.3)‖ ^ 2)) * 5 = 8 * (1 + exp (-0.0058 * 21.16)) := by
    simp only [d, sum_range_succ]; norm_num; /-> ⊢ 4 + 5 * (4 / 25 * rexp (-(15341 / 125000))) * 5 + (5 * (4 / 25 * rexp (-(15341 / 125000))) * 5 + 4) = 8 * (1 + rexp (-(15341 / 125000))) -/ ring
  simp only [w, e, sub_self, norm_zero, sum_sub_distrib] at h
  --> h : ∑ x_1, Wf (x x_1) - ∑ x, 0.16 * rexp (-58e-4 * 0 ^ 2) / 2 - 8 * (1 + rexp (-58e-4 * 21.16)) / 2 ≤ …
  have o : ∑ i : Fin 10, 0.16 * exp (-0.0058 * (0 : ℝ) ^ 2) / 2 = 0.8 := by norm_num
  simp only [molecule, coulomb, n, Vf, Vv, sum_sub_distrib, sum_add_distrib, c]
  --> ⊢ ∑ x_1, Wf (x x_1) - ∑ x_1, ∑ A ∈ range 4, nq A * (1 / ‖x x_1 - onz (nz A)‖) + (45e-6 + ∑ x_1, ∑ x_2 < x_1, 1 / ‖x x_1 - x x_2‖ - ∑ x_1, ∑ x_2 < x_1, 0.16 * rexp (-58e-4 * ‖x x_1 - x x_2‖ ^ 2)) + … ≤ ∑ x_1, ∑ j < x_1, 1 / ‖x x_1 - x j‖ - ∑ x_1, ∑ A ∈ range 4, nq A * (1 / ‖x x_1 - onz (nz A)‖) + nuclearRepulsion nuclei
  linarith
theorem fk_energy (K : KerOK) (F : One.Facts) (hψ : Test ψ) (hP h1) : nuclearRepulsion nuclei - 4 * (1 + exp (-0.0058 * 21.16)) - 8.700045 +
    ∑ s ∈ range 2, ∑ m ∈ range 19, ∑ a ∈ range (onb (lm m)), ∑ b ∈ range (onb (lm m)), oH (lm m) a b *
      (fkS hψ hP h1).cx.B ((fkS hψ hP h1).cx.a s (oPhi m a) (fkS hψ hP h1).cx.v) ((fkS hψ hP h1).cx.a s (oPhi m b) (fkS hψ hP h1).cx.v) +
    (fkQ ψ 0 0 / 2 + fkQ ψ 0 1 + fkQ ψ 1 1 / 2) ≤ (molecule 10 6 nuclei).energy ψ := by
  have hV := Vf_weight
  --> hV : Weight Vf
  have r := fun f => (lhar_trial f).rapid
  --> r : ∀ (f : V1), Rapid ((lc har) f)
  have e1 : ∀ s f g, (fkS hψ hP h1).cx.B ((fkS hψ hP h1).cx.a s f (fkS hψ hP h1).cx.v) ((fkS hψ hP h1).cx.a s g (fkS hψ hP h1).cx.v) =
      (spinRdm₁ 6 ψ s (lc har f) (lc har g) + spinRdm₁ 6 ψ s (lc har (bar1 f)) (lc har (bar1 g))) / 2 := fun s f g => by
    --> s : ℕ;  f g : V1
    --> ⊢ ((fkS hψ hP h1).cx.B ((((fkS hψ hP h1).cx.a s) f) (fkS hψ hP h1).cx.v)) ((((fkS hψ hP h1).cx.a s) g) (fkS hψ hP h1).cx.v) = (spinRdm₁ 6 ψ s ((lc har) f) ((lc har) g) + spinRdm₁ 6 ψ s ((lc har) (bar1 f)) ((lc har) (bar1 g))) / 2
    have : ∀ f g, spinRdm₁ 6 ψ s (lc har f) (lc har g) = (fkS hψ hP h1).B ((fkS hψ hP h1).a s f (fkS hψ hP h1).v) ((fkS hψ hP h1).a s g (fkS hψ hP h1).v) := fun f g => by
      --> f g : Pr →₀ ℝ
      --> ⊢ … = ((fkS hψ hP h1).B ((((fkS hψ hP h1).a s) f) (fkS hψ hP h1).v)) ((((fkS hψ hP h1).a s) g) (fkS hψ hP h1).v)
      rw [← Fock.inner_destroy₁ s hP hψ.rapid (r f) (r g), ← fkd_eq, ← fkd_eq]; /-> ⊢ inner ℝ (((fkd s) f) (Fock.embed 6 ψ)) (((fkd s) g) (Fock.embed 6 ψ)) = … -/ rfl
    rw [this, this]; generalize fkS hψ hP h1 = S
    --> S : Sys Fock
    --> ⊢ (S.cx.B (((S.cx.a s) f) S.cx.v)) (((S.cx.a s) g) S.cx.v) = ((S.B (((S.a s) f) S.v)) (((S.a s) g) S.v) + (S.B (((S.a s) (bar1 f)) S.v)) (((S.a s) (bar1 g)) S.v)) / 2
    simp [Sys.cx, cplx_eq, re1, im1]; ring
  have e2 : ∀ s, ∑ m ∈ range 19, ∑ a ∈ range (onb (lm m)), ∑ b ∈ range (onb (lm m)), oH (lm m) a b * spinRdm₁ 6 ψ s (lc har (bar1 (oPhi m a))) (lc har (bar1 (oPhi m b))) =
      ∑ m ∈ range 19, ∑ a ∈ range (onb (lm m)), ∑ b ∈ range (onb (lm m)), oH (lm m) a b * spinRdm₁ 6 ψ s (lc har (oPhi m a)) (lc har (oPhi m b)) := fun s =>
    refl19 fun m hm => by simp only [oPhi, comb_bar hm, lm_bar hm]
  have e3 : ∀ G : V1 → V1 → ℝ, ∑ a ∈ (range 19).sigma fun m => range (onb (lm m)), ∑ b ∈ (range 19).sigma fun m => range (onb (lm m)),
      (if a.1 = b.1 then -oH (lm a.1) a.2 b.2 else 0) * G (oPhi a.1 a.2) (oPhi b.1 b.2) =
      -∑ m ∈ range 19, ∑ a ∈ range (onb (lm m)), ∑ b ∈ range (onb (lm m)), oH (lm m) a b * G (oPhi m a) (oPhi m b) := fun G => by
    --> G : V1 → V1 → ℝ
    --> ⊢ ∑ a ∈ (range 19).sigma fun m => range (onb (lm m)), ∑ b ∈ (range 19).sigma fun m => range (onb (lm m)), (if a.fst = b.fst then -oH (lm a.fst) a.snd b.snd else 0) * G (oPhi a.fst a.snd) (oPhi b.fst b.snd) = -∑ m ∈ range 19, ∑ a ∈ range (onb (lm m)), ∑ b ∈ range (onb (lm m)), oH (lm m) a b * G (oPhi m a) (oPhi m b)
    simp only [sum_sigma, ← sum_neg_distrib]
    --> ⊢ ∑ x ∈ range 19, ∑ x_1 ∈ range (onb (lm x)), ∑ x_2 ∈ range 19, ∑ x_3 ∈ range (onb (lm x_2)), (if x = x_2 then -oH (lm x) x_1 x_3 else 0) * G (oPhi x x_1) (oPhi x_2 x_3) = ∑ x ∈ range 19, ∑ x_1 ∈ range (onb (lm x)), ∑ x_2 ∈ range (onb (lm x)), -(oH (lm x) x_1 x_2 * G (oPhi x x_1) (oPhi x x_2))
    refine rsum fun m hm => rsum fun a _ => ?_
    --> m : ℕ;  hm : m < 19;  a : ℕ;  x✝ : a < onb (lm m)
    --> ⊢ ∑ x ∈ range 19, ∑ x_1 ∈ range (onb (lm x)), (if m = x then -oH (lm m) a x_1 else 0) * G (oPhi m a) (oPhi x x_1) = ∑ x ∈ range (onb (lm m)), -(oH (lm m) a x * G (oPhi m a) (oPhi m x))
    rw [sum_eq_single_of_mem m (mem_range.2 hm)]; /-> ⊢ ∑ x ∈ range (onb (lm m)), (if m = m then -oH (lm m) a x else 0) * G (oPhi m a) (oPhi m x) = … -/ simp
    --> ⊢ ∀ b ∈ range 19, b ≠ m → ∑ x ∈ range (onb (lm b)), (if m = b then -oH (lm m) a x else 0) * G (oPhi m a) (oPhi b x) = 0
    intro M _ h; /-> M : ℕ;  a✝ : M ∈ range 19;  h : M ≠ m  ⊢ ∑ x ∈ range (onb (lm M)), (if m = M then -oH (lm m) a x else 0) * G (oPhi m a) (oPhi M x) = 0 -/ simp [h.symm]
  have l := fun s => lift_spin (t := (range 19).sigma fun m => range (onb (lm m))) (up := 6) (e := -0.79) (M := fun a b => if a.1 = b.1 then -oH (lm a.1) a.2 b.2 else 0)
    (f := fun a => lc har (oPhi a.1 a.2)) s (by norm_num) hψ hV (fun a _ => r _) fun u hu => by
      --> s : ℕ;  u : Space → ℝ;  hu : Test u
      --> ⊢ -0.79 * ∫ (y : Space), u y ^ 2 ≤ form₁ Vf u u + ∑ a ∈ (range 19).sigma fun m => range (onb (lm m)), ∑ b ∈ (range 19).sigma fun m => range (onb (lm m)), (if a.fst = b.fst then -oH (lm a.fst) a.snd b.snd else 0) * ((∫ (y : Space), (lc har) (oPhi a.fst a.snd) y * u y) * ∫ (y : Space), (lc har) (oPhi b.fst b.snd) y * u y)
      have := one_body K F hu.trial
      --> this : ∑ m ∈ range 19, ∑ a ∈ range (onb (lm m)), ∑ b ∈ range (onb (lm m)), oH (lm m) a b * ((IU har u) (oPhi m a) * (IU har u) (oPhi m b)) ≤ form₁ Vf u u + 0.79 * ∫ (x : Space), u x ^ 2
      simp only [fun v => (IU_har (u := u) (by fun_prop) v).2]
      --> ⊢ -0.79 * ∫ (y : Space), u y ^ 2 ≤ form₁ Vf u u + ∑ x ∈ …, ∑ x_1 ∈ …, (if x.fst = x_1.fst then -oH (lm x.fst) x.snd x_1.snd else 0) * ((IU har u) (oPhi x.fst x.snd) * (IU har u) (oPhi x_1.fst x_1.snd))
      rw [e3 fun f g => IU har u f * IU har u g]; /-> ⊢ -0.79 * ∫ (y : Space), u y ^ 2 ≤ form₁ Vf u u + -∑ m ∈ range 19, ∑ a ∈ range (onb (lm m)), ∑ b ∈ range (onb (lm m)), oH (lm m) a b * ((IU har u) (oPhi m a) * (IU har u) (oPhi m b)) -/ linarith
  --> l : ∀ (s : ℕ), (↑(spinCount 10 6 s) * -0.79 * ∫ (x : Config 10), ψ x ^ 2) - ∑ a ∈ (range 19).sigma fun m => range (onb (lm m)), ∑ b ∈ (range 19).sigma fun m => range (onb (lm m)), (if a.fst = b.fst then -oH (lm a.fst) a.snd b.snd else 0) * spinRdm₁ 6 ψ s ((lc har) (oPhi a.fst a.snd)) ((lc har) (oPhi b.fst b.snd)) ≤ ∑ i with spin 6 i = s, ((∫ (x : Config 10), gradSqOf i ψ x) / 2 + ∫ (x : Config 10), Vf (x i) * ψ x ^ 2)
  have l0 := l 0; have l1 := l 1
  --> l0 : (↑(spinCount 10 6 0) * -0.79 * ∫ (x : Config 10), ψ x ^ 2) - ∑ a ∈ (range 19).sigma fun m => range (onb (lm m)), ∑ b ∈ (range 19).sigma fun m => range (onb (lm m)), (if a.fst = b.fst then -oH (lm a.fst) a.snd b.snd else 0) * spinRdm₁ 6 ψ 0 ((lc har) (oPhi a.fst a.snd)) ((lc har) (oPhi b.fst b.snd)) ≤ ∑ i with spin 6 i = 0, ((∫ (x : Config 10), gradSqOf i ψ x) / 2 + ∫ (x : Config 10), Vf (x i) * ψ x ^ 2)
  --> l1 : (↑(spinCount 10 6 1) * -0.79 * ∫ (x : Config 10), ψ x ^ 2) - ∑ a ∈ (range 19).sigma fun m => range (onb (lm m)), ∑ b ∈ (range 19).sigma fun m => range (onb (lm m)), (if a.fst = b.fst then -oH (lm a.fst) a.snd b.snd else 0) * spinRdm₁ 6 ψ 1 ((lc har) (oPhi a.fst a.snd)) ((lc har) (oPhi b.fst b.snd)) ≤ ∑ i with spin 6 i = 1, ((∫ (x : Config 10), gradSqOf i ψ x) / 2 + ∫ (x : Config 10), Vf (x i) * ψ x ^ 2)
  rw [e3 fun f g => spinRdm₁ 6 ψ _ (lc har f) (lc har g), h1] at l0 l1
  --> l0 : ↑(spinCount 10 6 0) * -0.79 * 1 - -∑ m ∈ range 19, ∑ a ∈ range (onb (lm m)), ∑ b ∈ range (onb (lm m)), oH (lm m) a b * spinRdm₁ 6 ψ 0 ((lc har) (oPhi m a)) ((lc har) (oPhi m b)) ≤ …
  --> l1 : ↑(spinCount 10 6 1) * -0.79 * 1 - -∑ m ∈ range 19, ∑ a ∈ range (onb (lm m)), ∑ b ∈ range (onb (lm m)), oH (lm m) a b * spinRdm₁ 6 ψ 1 ((lc har) (oPhi m a)) ((lc har) (oPhi m b)) ≤ …
  have s1 := sum_by_spin 6 fun i : Fin 10 => (∫ x, gradSqOf i ψ x) / 2 + ∫ x, Vf (x i) * ψ x ^ 2
  --> s1 : ∑ i, ((∫ (x : Config 10), gradSqOf i ψ x) / 2 + ∫ (x : Config 10), Vf (x i) * ψ x ^ 2) = ∑ s ∈ range 2, ∑ i with spin 6 i = s, ((∫ (x : Config 10), gradSqOf i ψ x) / 2 + ∫ (x : Config 10), Vf (x i) * ψ x ^ 2)
  have sy : ∀ i j, ∫ x, Vv ‖x j - x i‖ * ψ x ^ 2 = ∫ x : Config 10, Vv ‖x i - x j‖ * ψ x ^ 2 := fun i j => by simp only [norm_sub_rev]
  have s2 : 2 * ∑ i, ∑ j ∈ Iio i, ∫ x, Vv ‖x i - x j‖ * ψ x ^ 2 = ∑ s ∈ range 2, ∑ t ∈ range 2, fkQ ψ s t := by
    refine Eq.trans ?_ (sum_pairs_by_spin 6 _); simp only [mul_sum]
    --> ⊢ ∑ x, ∑ i < x, 2 * ∫ (x_1 : Config 10), Vv ‖x_1 x - x_1 i‖ * ψ x_1 ^ 2 = ∑ i, ∑ j < i, ((∫ (x : Config 10), Vv ‖x i - x j‖ * ψ x ^ 2) + ∫ (x : Config 10), Vv ‖x j - x i‖ * ψ x ^ 2)
    exact sum_congr rfl fun i _ => sum_congr rfl fun j _ => by rw [sy i j]; /-> i : Fin 10;  x✝¹ : i ∈ univ;  j : Fin 10;  x✝ : j ∈ Iio i  ⊢ 2 * ∫ (x : Config 10), Vv ‖x i - x j‖ * ψ x ^ 2 = … + ∫ (x : Config 10), Vv ‖x i - x j‖ * ψ x ^ 2 -/ ring
  have s3 : fkQ ψ 1 0 = fkQ ψ 0 1 := by
    simp only [fkQ, prSum, sum_filter, ite_sum_zero]; rw [sum_comm]
    --> ⊢ (∑ y, ∑ x, if spin 6 x = 1 then if spin 6 y = 0 ∧ y ≠ x then ∫ (x_1 : Config 10), Vv ‖x_1 x - x_1 y‖ * ψ x_1 ^ 2 else 0 else 0) = ∑ x, ∑ x_1, if spin 6 x = 0 then if spin 6 x_1 = 1 ∧ x_1 ≠ x then ∫ (x_2 : Config 10), Vv ‖x_2 x - x_2 x_1‖ * ψ x_2 ^ 2 else 0 else 0
    refine sum_congr rfl fun i _ => sum_congr rfl fun j _ => ?_
    --> i : Fin 10;  x✝¹ : i ∈ univ;  j : Fin 10;  x✝ : j ∈ univ
    --> ⊢ (if spin 6 j = 1 then if spin 6 i = 0 ∧ i ≠ j then ∫ (x : Config 10), Vv ‖x j - x i‖ * ψ x ^ 2 else 0 else 0) = if spin 6 i = 0 then if spin 6 j = 1 ∧ j ≠ i then ∫ (x : Config 10), Vv ‖x i - x j‖ * ψ x ^ 2 else 0 else 0
    rw [sy i j, ← ite_and, ← ite_and]; /-> ⊢ (if spin 6 j = 1 ∧ spin 6 i = 0 ∧ i ≠ j then … else 0) = if spin 6 i = 0 ∧ spin 6 j = 1 ∧ j ≠ i then ∫ (x : Config 10), Vv ‖x i - x j‖ * ψ x ^ 2 else 0 -/ exact if_congr (by tauto) rfl rfl
  have I := ((HasInt.sum (s := univ) fun i _ => ((HasInt.mk' fun x => gradSqOf i ψ x).mul (1 / 2)).add (HasInt.mk' fun x => Vf (x i) * ψ x ^ 2)).add
    (HasInt.sum (s := univ) fun i _ => HasInt.sum (s := Iio i) fun j hj => HasInt.mk' (fun x : Config 10 => Vv ‖x i - x j‖ * ψ x ^ 2) (by
      --> i : Fin 10;  x✝ : i ∈ univ;  j : Fin 10;  hj : j ∈ Iio i
      --> ⊢ Integrable (fun x => Vv ‖x i - x j‖ * ψ x ^ 2) volume
      have := (mem_Iio.1 hj).ne'; unfold Vv; fun_prop (disch := first | positivity | assumption)))).add
    ((HasInt.mk' fun x => ψ x ^ 2).mul (nuclearRepulsion nuclei - 4 * (1 + exp (-0.0058 * 21.16)) - 0.800045))
  have hW : Weight (molecule 10 6 nuclei).potential := (regular_molecule 10 6 nuclei).weight
  have E := I.2.symm.trans_le (integral_mono (g := fun x => kinetic (molecule 10 6 nuclei).mass ψ x + (molecule 10 6 nuclei).potential x * ψ x ^ 2) I.1 (by simp only [kinetic_eq]; fun_prop) fun x => by
    --> x : Fin 10 → Space
    --> ⊢ ∑ i, (1 / 2 * gradSqOf i ψ x + Vf (x i) * ψ x ^ 2) + ∑ i, ∑ i_1 < i, Vv ‖x i - x i_1‖ * ψ x ^ 2 + (… - 0.800045) * ψ x ^ 2 ≤ (fun x => kinetic (molecule 10 6 nuclei).mass ψ x + (molecule 10 6 nuclei).potential x * ψ x ^ 2) x
    have := mul_le_mul_of_nonneg_right (fk_pot x) (sq_nonneg (ψ x))
    --> this : (∑ i, Vf (x i) + ∑ i, ∑ j < i, Vv ‖x i - x j‖ + (nuclearRepulsion nuclei - 4 * (1 + rexp (-58e-4 * 21.16)) - 0.800045)) * ψ x ^ 2 ≤ (molecule 10 6 nuclei).potential x * ψ x ^ 2
    have m : ∀ i, (molecule 10 6 nuclei).mass i = 1 := fun _ => rfl
    simp only [kinetic_eq, m, sum_add_distrib, ← sum_mul, ← mul_sum, ← sum_div]; /-> ⊢ 1 / 2 * ∑ i, gradSqOf i ψ x + (∑ i, Vf (x i)) * ψ x ^ 2 + (∑ i, ∑ i_1 < i, Vv ‖x i - x i_1‖) * ψ x ^ 2 + … ≤ (∑ i, gradSqOf i ψ x) / (2 * 1) + … -/ linarith)
  --> E : (∑ i, ((1 / 2 * ∫ (x : Config 10), gradSqOf i ψ x) + ∫ (x : Config 10), Vf (x i) * ψ x ^ 2) + ∑ i, ∑ i_1 < i, ∫ (x : Config 10), Vv ‖x i - x i_1‖ * ψ x ^ 2) + (nuclearRepulsion nuclei - 4 * (1 + rexp (-58e-4 * 21.16)) - 0.800045) * ∫ (x : Config 10), ψ x ^ 2 ≤ ∫ (x : Fin 10 → Space), kinetic (molecule 10 6 nuclei).mass ψ x + (molecule 10 6 nuclei).potential x * ψ x ^ 2
  have r2 : ∀ f : ℕ → ℝ, ∑ x ∈ range 2, f x = f 0 + f 1 := by simp [sum_range_succ]
  simp only [e1, ← mul_div_assoc, mul_add (oH _ _ _), ← sum_div, sum_add_distrib, e2]
  --> ⊢ … + (∑ x ∈ range 2, ∑ x_1 ∈ range 19, ∑ x_2 ∈ range (onb (lm x_1)), ∑ x_3 ∈ range (onb (lm x_1)), oH (lm x_1) x_2 x_3 * spinRdm₁ 6 ψ x ((lc har) (oPhi x_1 x_2)) ((lc har) (oPhi x_1 x_3)) + ∑ x ∈ range 2, ∑ m ∈ range 19, ∑ a ∈ range (onb (lm m)), ∑ b ∈ range (onb (lm m)), oH (lm m) a b * spinRdm₁ 6 ψ x ((lc har) (oPhi m a)) ((lc har) (oPhi m b))) / 2 + … ≤ (molecule 10 6 nuclei).energy ψ
  simp only [r2] at s1 s2 ⊢
  --> s1 : … = ∑ i with spin 6 i = 0, … + ∑ i with spin 6 i = 1, ((∫ (x : Config 10), gradSqOf i ψ x) / 2 + ∫ (x : Config 10), Vf (x i) * ψ x ^ 2)
  --> s2 : … = fkQ ψ 0 0 + fkQ ψ 0 1 + (fkQ ψ 1 0 + fkQ ψ 1 1)  ⊢ (long)
  simp only [one_div_mul_eq_div, h1] at E
  --> E : (∑ x, ((∫ (x_1 : Config 10), gradSqOf x ψ x_1) / 2 + ∫ (x_1 : Config 10), Vf (x_1 x) * ψ x_1 ^ 2) + …) + … * 1 ≤ …
  --> ⊢ (long)
  rw [show (spinCount 10 6 0 : ℝ) = 6 by simp [spinCount]] at l0
  --> l0 : 6 * -0.79 * 1 - … ≤ …  ⊢ (long)
  rw [show (spinCount 10 6 1 : ℝ) = 4 by simp [spinCount]] at l1
  --> l1 : 4 * -0.79 * 1 - … ≤ …  ⊢ (long)
  rw [Particles.energy]; linarith
end
end

-- Module Lo1
section
noncomputable section
open Numerics Finset Real QM

def BlockOK (N : ℕ) (R Z : ℕ → ℕ → ℝ) : Prop := ∀ x : ℕ → ℝ, ∃ y : ℕ → ℝ,
  ∑ i ∈ range N, ∑ j ∈ range N, Z i j * (x i * x j) ≤ 2 * ∑ i ∈ range N, y i * x i - ∑ i ∈ range N, ∑ j ∈ range N, y i * R i j * y j
theorem BlockOK.cg {N R Z R' Z'} (h : BlockOK N R Z) (a : ∀ i < N, ∀ j < N, R' i j = R i j ∧ Z' i j = Z i j) : BlockOK N R' Z' := by
  intro x; obtain ⟨y, h⟩ := h x; refine ⟨y, ?_⟩
  --> x y : ℕ → ℝ
  --> h : ∑ i ∈ range N, ∑ j ∈ range N, Z i j * (x i * x j) ≤ 2 * ∑ i ∈ range N, y i * x i - ∑ i ∈ range N, ∑ j ∈ range N, y i * R i j * y j
  --> ⊢ ∑ i ∈ range N, ∑ j ∈ range N, Z' i j * (x i * x j) ≤ 2 * ∑ i ∈ range N, y i * x i - ∑ i ∈ range N, ∑ j ∈ range N, y i * R' i j * y j
  rwa [rsum fun i hi => rsum fun j hj => congrArg (· * (x i * x j)) (a i hi j hj).2, rsum fun i hi => rsum fun j hj => congrArg (y i * · * y j) (a i hi j hj).1]
theorem tri_sum (N : ℕ) (W : ℕ → ℕ → ℝ) (h : ∀ i j, W i j = W j i) :
    ∑ i ∈ range N, ∑ j ∈ range N, (if j < i then 2 * W i j else if j = i then W i j else 0) = ∑ i ∈ range N, ∑ j ∈ range N, W i j := …  -- left out, as it's proved elsewhere
theorem block_ok0 (N : ℕ) (R Z W : ℕ → ℕ → ℝ) (hW : ∀ i j, W i j = ∑ k ∈ range N, (∑ l ∈ range N, R i l * ((Z k l + Z l k) / 2)) * R j k)
    (h : psd N fun i j => R i j - (if j < i then 2 * W i j else if j = i then W i j else 0) - (if i = j then 0.000000000001 else 0)) : BlockOK N R Z := by
  have sy : ∀ i j, W i j = W j i := fun i j => by
    --> i j : ℕ  ⊢ W i j = W j i
    simp only [hW, sum_mul]; rw [sum_comm]; /-> ⊢ ∑ y ∈ range N, ∑ x ∈ range N, R i y * ((Z x y + Z y x) / 2) * R j x = ∑ x ∈ range N, ∑ i_1 ∈ range N, R j i_1 * ((Z x i_1 + Z i_1 x) / 2) * R i x -/ exact rsum fun _ _ => rsum fun _ _ => by ring
  have key : ∀ x y : ℕ → ℝ, (∀ l ∈ range N, ∑ i ∈ range N, y i * R i l = x l) →
      ∑ i ∈ range N, ∑ j ∈ range N, y i * R i j * y j = ∑ i ∈ range N, y i * x i ∧
      ∑ i ∈ range N, ∑ j ∈ range N, Z i j * (x i * x j) + 0.000000000001 * ∑ i ∈ range N, y i ^ 2 ≤ ∑ i ∈ range N, y i * x i := by
    intro x y e
    --> x y : ℕ → ℝ;  e : ∀ l ∈ range N, ∑ i ∈ range N, y i * R i l = x l
    have a : ∑ i ∈ range N, ∑ j ∈ range N, y i * R i j * y j = ∑ i ∈ range N, y i * x i := by
      rw [sum_comm]; /-> ⊢ ∑ y_1 ∈ range N, ∑ x ∈ range N, y x * R x y_1 * y y_1 = ∑ i ∈ range N, y i * x i -/ exact sum_congr rfl fun l hl => by rw [← sum_mul, e l hl, mul_comm]
    refine ⟨a, ?_⟩
    --> ⊢ ∑ i ∈ range N, ∑ j ∈ range N, Z i j * (x i * x j) + 1e-12 * ∑ i ∈ range N, y i ^ 2 ≤ ∑ i ∈ range N, y i * x i
    have b : ∑ k ∈ range N, ∑ l ∈ range N, (Z k l + Z l k) / 2 * (x k * x l) = ∑ i ∈ range N, ∑ j ∈ range N, y i * W i j * y j := by
      trans ∑ k ∈ range N, ∑ l ∈ range N, ∑ i ∈ range N, ∑ j ∈ range N, y i * y j * R j k * R i l * ((Z k l + Z l k) / 2)
      --> ⊢ … = ∑ k ∈ range N, ∑ l ∈ range N, ∑ i ∈ range N, ∑ j ∈ range N, y i * y j * R j k * R i l * ((Z k l + Z l k) / 2)
      · refine sum_congr rfl fun k hk => sum_congr rfl fun l hl => ?_
        --> k : ℕ;  hk : k ∈ range N;  l : ℕ;  hl : l ∈ range N  ⊢ (Z k l + Z l k) / 2 * (x k * x l) = …
        rw [← e k hk, ← e l hl, mul_comm (∑ _ ∈ _, _), sum_mul_sum]; simp only [mul_sum]
        --> ⊢ ∑ x ∈ range N, ∑ i ∈ range N, (Z k l + Z l k) / 2 * (y x * R x l * (y i * R i k)) = …
        exact rsum fun _ _ => rsum fun _ _ => by ring
      --> ⊢ ∑ k ∈ range N, ∑ l ∈ range N, ∑ i ∈ range N, ∑ j ∈ range N, y i * y j * R j k * R i l * ((Z k l + Z l k) / 2) = …
      trans ∑ i ∈ range N, ∑ j ∈ range N, ∑ k ∈ range N, ∑ l ∈ range N, y i * y j * R j k * R i l * ((Z k l + Z l k) / 2)
      --> ⊢ … = ∑ i ∈ range N, ∑ j ∈ range N, ∑ k ∈ range N, ∑ l ∈ range N, y i * y j * R j k * R i l * ((Z k l + Z l k) / 2)
      · simp only [sortSum]
      --> ⊢ ∑ i ∈ range N, ∑ j ∈ range N, ∑ k ∈ range N, ∑ l ∈ range N, … = …
      simp only [hW, mul_sum, sum_mul]
      --> ⊢ … = ∑ x ∈ range N, ∑ x_1 ∈ range N, ∑ x_2 ∈ range N, ∑ i ∈ range N, y x * (R x i * ((Z x_2 i + Z i x_2) / 2) * R x_1 x_2) * y x_1
      exact rsum fun _ _ => rsum fun _ _ => rsum fun _ _ => rsum fun _ _ => by ring
    have c : ∑ k ∈ range N, ∑ l ∈ range N, (Z k l + Z l k) / 2 * (x k * x l) = (∑ k ∈ range N, ∑ l ∈ range N, Z k l * (x k * x l) + ∑ k ∈ range N, ∑ l ∈ range N, Z l k * (x l * x k)) / 2 := by
      simp only [← sum_add_distrib, sum_div]; /-> ⊢ … = ∑ x_1 ∈ range N, ∑ i ∈ range N, (Z x_1 i * (x x_1 * x i) + Z i x_1 * (x i * x x_1)) / 2 -/ exact rsum fun _ _ => rsum fun _ _ => by ring
    rw [sum_comm (f := fun k l => Z l k * (x l * x k))] at c
    --> c : … = (… + ∑ y ∈ range N, ∑ x_1 ∈ range N, Z y x_1 * (x y * x x_1)) / 2
    have d := tri_sum N (fun i j => y i * W i j * y j) fun i j => by rw [sy i j]; /-> i j : ℕ  ⊢ y i * W j i * y j = y j * W j i * y i -/ ring
    --> d : (∑ i ∈ range N, ∑ j ∈ range N, if j < i then 2 * (y i * W i j * y j) else if j = i then y i * W i j * y j else 0) = ∑ i ∈ range N, ∑ j ∈ range N, y i * W i j * y j
    have f : 0 ≤ ∑ i ∈ range N, ∑ j ∈ range N, (y i * R i j * y j - (if j < i then 2 * (y i * W i j * y j) else if j = i then y i * W i j * y j else 0) - if i = j then 0.000000000001 * y i ^ 2 else 0) := by
      refine (h y).trans_eq (rsum fun i _ => rsum fun j _ => ?_)
      --> i : ℕ;  x✝¹ : i < N;  j : ℕ;  x✝ : j < N
      --> ⊢ y i * (fun i j => (R i j - if j < i then 2 * W i j else if j = i then W i j else 0) - if i = j then 1e-12 else 0) i j * y j = … - …
      dsimp only; /-> ⊢ y i * (… - if i = j then 1e-12 else 0) * y j = … -/ split_ifs <;> first | omega | (subst_vars; ring)
    simp only [sum_sub_distrib, sum_ite_eq, sum_ite_mem, inter_self, ← mul_sum] at f
    --> f : 0 ≤ (∑ x ∈ range N, ∑ x_1 ∈ range N, y x * R x x_1 * y x_1 - ∑ x ∈ range N, ∑ x_1 ∈ range N, if x_1 < x then 2 * (y x * W x x_1 * y x_1) else if x_1 = x then y x * W x x_1 * y x_1 else 0) - 1e-12 * ∑ i ∈ range N, y i ^ 2
    linarith
  intro x
  --> x : ℕ → ℝ
  --> ⊢ ∃ y, ∑ i ∈ range N, ∑ j ∈ range N, Z i j * (x i * x j) ≤ 2 * ∑ i ∈ range N, y i * x i - ∑ i ∈ range N, ∑ j ∈ range N, y i * R i j * y j
  obtain ⟨y, e⟩ := square_solve (range N) (range N) rfl (fun l i => R i l) (fun y e i hi => by
    --> y : ℕ → ℝ;  e : ∀ j ∈ range N, ∑ i ∈ range N, y i * R i j = 0;  i : ℕ;  hi : i ∈ range N  ⊢ y i = 0
    have := (key (fun _ => 0) y e).2
    --> this : ∑ i ∈ range N, ∑ j ∈ range N, Z i j * (0 * 0) + 1e-12 * ∑ i ∈ range N, y i ^ 2 ≤ ∑ i ∈ range N, y i * 0
    simp only [mul_zero, sum_const_zero] at this
    --> this : 0 + 1e-12 * ∑ i ∈ range N, y i ^ 2 ≤ 0
    have s := single_le_sum (f := fun i => y i ^ 2) (fun _ _ => sq_nonneg _) hi
    --> s : y i ^ 2 ≤ ∑ x ∈ range N, y x ^ 2
    exact pow_eq_zero_iff (two_ne_zero) |>.1 (le_antisymm (by linarith) (sq_nonneg _))) x
  --> y : ℕ → ℝ;  e : ∀ j ∈ range N, ∑ i ∈ range N, y i * R i j = x j
  obtain ⟨a, b⟩ := key x y e
  --> a : ∑ i ∈ range N, ∑ j ∈ range N, y i * R i j * y j = ∑ i ∈ range N, y i * x i
  --> b : ∑ i ∈ range N, ∑ j ∈ range N, Z i j * (x i * x j) + 1e-12 * ∑ i ∈ range N, y i ^ 2 ≤ ∑ i ∈ range N, y i * x i
  have : 0 ≤ ∑ i ∈ range N, y i ^ 2 := by positivity
  exact ⟨y, by linarith⟩

def Lz1 : V1 →ₗ[ℝ] V1 := lc fun p => (p.m : ℝ) • sg p
def Lz2 : V2 →ₗ[ℝ] V2 := lc fun p => ((p.1.m + p.2.m : ℤ) : ℝ) • sg p
theorem Lz_tens (u v) : Lz2 (tens u v) = tens (Lz1 u) v + tens u (Lz1 v) := by
  induction u, v using bi_ind with
  --> p q : Pr  ⊢ Lz2 ((tens (sg p)) (sg q)) = (tens (Lz1 (sg p))) (sg q) + (tens (sg p)) (Lz1 (sg q))
  | h p q => simp only [tens_sg, Lz2, Lz1, lc_sg, map_smul, LinearMap.smul_apply]; push_cast; /-> ⊢ (↑p.m + ↑q.m) • sg (p, q) = ↑p.m • sg (p, q) + ↑q.m • sg (p, q) -/ module
  --> c : ℝ;  u v w : Pr →₀ ℝ;  a : Lz2 ((tens u) w) = (tens (Lz1 u)) w + (tens u) (Lz1 w)
  --> b : Lz2 ((tens v) w) = (tens (Lz1 v)) w + (tens v) (Lz1 w)
  --> ⊢ Lz2 ((tens (c • u + v)) w) = (tens (Lz1 (c • u + v))) w + (tens (c • u + v)) (Lz1 w)
  | l c u v w a b => simp only [map_add, map_smul, LinearMap.add_apply, LinearMap.smul_apply, a, b]; /-> ⊢ c • ((tens (Lz1 u)) w + (tens u) (Lz1 w)) + ((tens (Lz1 v)) w + (tens v) (Lz1 w)) = c • (tens (Lz1 u)) w + (tens (Lz1 v)) w + (c • (tens u) (Lz1 w) + (tens v) (Lz1 w)) -/ module
  --> c : ℝ;  u v w : Pr →₀ ℝ;  a : Lz2 ((tens w) u) = (tens (Lz1 w)) u + (tens w) (Lz1 u)
  --> b : Lz2 ((tens w) v) = (tens (Lz1 w)) v + (tens w) (Lz1 v)
  --> ⊢ Lz2 ((tens w) (c • u + v)) = (tens (Lz1 w)) (c • u + v) + (tens w) (Lz1 (c • u + v))
  | r c u v w a b => simp only [map_add, map_smul, a, b]; /-> ⊢ c • ((tens (Lz1 w)) u + (tens w) (Lz1 u)) + ((tens (Lz1 w)) v + (tens w) (Lz1 v)) = c • (tens (Lz1 w)) u + (tens (Lz1 w)) v + (c • (tens w) (Lz1 u) + (tens w) (Lz1 v)) -/ module
theorem Lz_RR (u v) : RR 0 (Lz2 u) v = RR 0 u (Lz2 v) := by
  induction u, v using bi_ind with
  | h p q =>
    --> p q : Pr × Pr  ⊢ ((RR 0) (Lz2 (sg p))) (sg q) = ((RR 0) (sg p)) (Lz2 (sg q))
    simp only [Lz2, lc_sg, map_smul, LinearMap.smul_apply]
    --> ⊢ ↑(p.1.m + p.2.m) • ((RR 0) (sg p)) (sg q) = ↑(q.1.m + q.2.m) • ((RR 0) (sg p)) (sg q)
    by_cases h : p.1.m + p.2.m = q.1.m + q.2.m
    --> h : p.1.m + p.2.m = q.1.m + q.2.m
    · rw [h]
    --> h : ¬p.1.m + p.2.m = q.1.m + q.2.m
    · simp only [RR, bil_sg, pR, pg2, if_neg h, mul_zero, sum_const_zero, smul_zero]
  --> c : ℝ;  u v w : Pr × Pr →₀ ℝ;  a : ((RR 0) (Lz2 u)) w = ((RR 0) u) (Lz2 w)
  --> b : ((RR 0) (Lz2 v)) w = ((RR 0) v) (Lz2 w)
  --> ⊢ ((RR 0) (Lz2 (c • u + v))) w = ((RR 0) (c • u + v)) (Lz2 w)
  | l c u v w a b => simp only [map_add, map_smul, LinearMap.add_apply, LinearMap.smul_apply, a, b]
  --> c : ℝ;  u v w : Pr × Pr →₀ ℝ;  a : ((RR 0) (Lz2 w)) u = ((RR 0) w) (Lz2 u)
  --> b : ((RR 0) (Lz2 w)) v = ((RR 0) w) (Lz2 v)
  --> ⊢ ((RR 0) (Lz2 w)) (c • u + v) = ((RR 0) w) (Lz2 (c • u + v))
  | r c u v w a b => simp only [map_add, map_smul, a, b]
theorem Lz_orb (m k) : Lz1 (orb 0 m k) = ((m : ℝ) - 9) • orb 0 m k := by
  simp only [orb, comb, map_sum, map_smul, smul_sum, Lz1, lc_sg]
  --> ⊢ ∑ x ∈ range (2 * npr (10 * 0 + lm m)), oc (10 * 0 + lm m) k x • ↑(prm m (1024 * (10 * 0 + lm m) + x)).m • sg (prm m (1024 * (10 * 0 + lm m) + x)) = ∑ x ∈ range (2 * npr (10 * 0 + lm m)), (↑m - 9) • oc (10 * 0 + lm m) k x • sg (prm m (1024 * (10 * 0 + lm m) + x))
  refine sum_congr rfl fun i _ => ?_
  --> i : ℕ;  x✝ : i ∈ range (2 * npr (10 * 0 + lm m))
  --> ⊢ oc (10 * 0 + lm m) k i • ↑(prm m (1024 * (10 * 0 + lm m) + i)).m • sg (prm m (1024 * (10 * 0 + lm m) + i)) = (↑m - 9) • oc (10 * 0 + lm m) k i • sg (prm m (1024 * (10 * 0 + lm m) + i))
  rw [smul_comm]; congr 1; /-> ⊢ ↑(prm m (1024 * (10 * 0 + lm m) + i)).m = ↑m - 9 -/ simp [prm]
def Eig (M e : ℕ) (w : V2) : Prop := Lz2 w = ((M : ℝ) - 18) • w ∧ mir2 1 w = sgn e • w
theorem Eig.sub {M e u v} (a : Eig M e u) (b : Eig M e v) : Eig M e (u - v) := by
  simp only [Eig, map_sub, a.1, a.2, b.1, b.2, smul_sub, and_self]
theorem Eig.orth {M e N f u v} (a : Eig M e u) (b : Eig N f v) (he : e < 2) (hf : f < 2) (h : (M, e) ≠ (N, f)) : RR 0 u v = 0 := by
  have x := Lz_RR u v
  --> x : ((RR 0) (Lz2 u)) v = ((RR 0) u) (Lz2 v)
  have y := RR_mirl 0 1 u v
  --> y : ((RR 0) ((mir2 1) u)) v = ((RR 0) u) ((mir2 1) v)
  simp only [a.1, a.2, b.1, b.2, map_smul, LinearMap.smul_apply, smul_eq_mul] at x y
  --> x : (↑M - 18) * ((RR 0) u) v = (↑N - 18) * ((RR 0) u) v
  --> y : sgn e * ((RR 0) u) v = sgn f * ((RR 0) u) v
  by_contra n
  --> n : ¬((RR 0) u) v = 0  ⊢ False
  have x := mul_right_cancel₀ n x
  --> x : ↑M - 18 = ↑N - 18
  have y := mul_right_cancel₀ n y
  --> y : sgn e = sgn f
  obtain rfl : M = N := by simpa using x
  interval_cases e <;> interval_cases f <;> first | exact h rfl | norm_num [sgn] at y
theorem eig_tens (m k M K) : Eig (m + M) ((rpar (rix 0 m k) + rpar (rix 0 M K)) % 2) (tens (orb 0 m k) (orb 0 M K)) := by
  constructor
  --> ⊢ Lz2 ((tens (orb 0 m k)) (orb 0 M K)) = (↑(m + M) - 18) • (tens (orb 0 m k)) (orb 0 M K)
  · simp only [Lz_tens, Lz_orb, map_smul, LinearMap.smul_apply]; push_cast; /-> ⊢ (↑m - 9) • (tens (orb 0 m k)) (orb 0 M K) + (↑M - 9) • (tens (orb 0 m k)) (orb 0 M K) = (↑m + ↑M - 18) • (tens (orb 0 m k)) (orb 0 M K) -/ module
  --> ⊢ (mir2 1) ((tens (orb 0 m k)) (orb 0 M K)) = sgn … • (tens (orb 0 m k)) (orb 0 M K)
  · rw [sgn_congr (Nat.mod_mod _ _), sgn_add]
    --> ⊢ … = (sgn (rpar (rix 0 m k)) * sgn (rpar (rix 0 M K))) • (tens (orb 0 m k)) (orb 0 M K)
    simp only [mir2_tens, orb_mirE, map_smul, LinearMap.smul_apply, one_mul]; /-> ⊢ sgn (rpar (rix 0 M K)) • sgn (rpar (rix 0 m k)) • (tens (orb 0 m k)) (orb 0 M K) = … -/ module
def Gpm (j e : ℕ) : V2 := G1 j + sgn e • mir2 1 (G1 j)
theorem Lz_mir (w) : Lz2 (mir2 1 w) = mir2 1 (Lz2 w) := by
  induction w using lin_ind with
  --> p : Pr × Pr  ⊢ Lz2 ((mir2 1) (sg p)) = (mir2 1) (Lz2 (sg p))
  | h p => simp only [Lz2, mir2, lc_sg, map_smul]; /-> ⊢ ↑((mirP 1 p.1).m + (mirP 1 p.2).m) • sg (mirP 1 p.1, mirP 1 p.2) = ↑(p.1.m + p.2.m) • sg (mirP 1 p.1, mirP 1 p.2) -/ rfl
  --> c : ℝ;  u v : Pr × Pr →₀ ℝ;  a : Lz2 ((mir2 1) u) = (mir2 1) (Lz2 u)
  --> b : Lz2 ((mir2 1) v) = (mir2 1) (Lz2 v)  ⊢ Lz2 ((mir2 1) (c • u + v)) = (mir2 1) (Lz2 (c • u + v))
  | l c u v a b => simp only [map_add, map_smul, a, b]
theorem sgn_mul_self (e) : sgn e * sgn e = 1 := by unfold sgn; split_ifs <;> norm_num
theorem eig_G (j e) : Eig 18 e (Gpm j e) := by
  have a : Lz2 (G0 j) = 0 := by
    have : ∀ m a b c d, Lz2 (gPP j m a b c d) = 0 := fun m a b c d => by
      --> m a b c d : ℕ  ⊢ Lz2 (gPP j m a b c d) = 0
      rw [gPP, Lz2, lc_sg]; convert zero_smul ℝ _; /-> ⊢ ↑((gP j m a c, (gP j m b d).bar).1.m + (gP j m a c, (gP j m b d).bar).2.m) = 0 -/ simp [gP, Pr.bar]
    simp only [G0, map_sum, map_smul, this, smul_zero, sum_const_zero]
  have b : Lz2 (Gc j) = 0 := by
    simp only [Gc, map_sum, map_smul]
    --> ⊢ ∑ x ∈ range 19, ∑ x_1 ∈ range (nor (lm x)), ∑ x_2 ∈ range (nor (lm x)), gc j (lm x) x_1 x_2 • Lz2 (oo x x_1 x_2) = 0
    refine sum_eq_zero fun m hm => sum_eq_zero fun p _ => sum_eq_zero fun q _ => ?_
    --> m : ℕ;  hm : m ∈ range 19;  p : ℕ;  x✝¹ : p ∈ range (nor (lm m));  q : ℕ;  x✝ : q ∈ range (nor (lm m))
    --> ⊢ gc j (lm m) p q • Lz2 (oo m p q) = 0
    rw [oo, (eig_tens ..).1, show m + (18 - m) = 18 by have := mem_range.1 hm; omega]; /-> ⊢ gc j (lm m) p q • (↑18 - 18) • (tens (orb 0 m p)) (orb 0 (18 - m) q) = 0 -/ simp
  have c : Lz2 (G1 j) = 0 := by rw [G1, map_sub, a, b, sub_zero]
  constructor
  --> ⊢ Lz2 (Gpm j e) = (↑18 - 18) • Gpm j e
  · simp only [Gpm, map_add, map_smul, Lz_mir, c, map_zero]; /-> ⊢ 0 + sgn e • 0 = (↑18 - 18) • (G1 j + sgn e • (mir2 1) (G1 j)) -/ simp
  --> ⊢ (mir2 1) (Gpm j e) = sgn e • Gpm j e
  · simp only [Gpm, map_add, map_smul, mir2_mir2, Nat.reduceAdd, Nat.mod_self, mir2_zero, smul_add, smul_smul, sgn_mul_self, one_smul]; /-> ⊢ (mir2 1) (G1 j) + sgn e • G1 j = sgn e • G1 j + (mir2 1) (G1 j) -/ exact add_comm ..
theorem RR_Gpm (j) {M e w} (h : Eig M e w) : RR 0 (Gpm j e) w = 2 * RR 0 (G1 j) w := by
  simp only [Gpm, map_add, map_smul, LinearMap.add_apply, LinearMap.smul_apply, RR_mirl, h.2, smul_eq_mul, ← mul_assoc, sgn_mul_self]; /-> ⊢ ((RR 0) (G1 j)) w + 1 * ((RR 0) (G1 j)) w = 2 * ((RR 0) (G1 j)) w -/ ring

variable {E : Type} [AddCommGroup E] [Module ℝ E] (S : Sys E)
theorem Sys.blocks {s t Q} (hP : S.Pair s t Q) {β : Type} (J : Finset β) (N : β → ℕ) (Z : β → ℕ → ℕ → ℝ) (v : β → ℕ → V2)
    (hO : ∀ b ∈ J, ∀ c ∈ J, b ≠ c → ∀ i < N b, ∀ j < N c, RR 0 (v b i) (v c j) = 0)
    (hB : ∀ b ∈ J, BlockOK (N b) (fun i j => RR 0 (v b i) (v b j)) (Z b)) :
    ∑ b ∈ J, ∑ i ∈ range (N b), ∑ j ∈ range (N b), Z b i j * S.B (S.a2 s t (v b i)) (S.a2 s t (v b j)) ≤ Q := by
  have := hP (Σ _ : β, ℕ × ℕ) (J.sigma fun b => range (N b) ×ˢ range (N b)) (fun x => Z x.1 x.2.1 x.2.2) (fun x => v x.1 x.2.1) (fun x => v x.1 x.2.2)
  --> this : (∀ (x : V2 →ₗ[ℝ] ℝ), ∃ y, ∑ i ∈ J.sigma fun b => range (N b) ×ˢ range (N b), Z i.fst i.snd.1 i.snd.2 * (x (v i.fst i.snd.1) * x (v i.fst i.snd.2)) ≤ 2 * x y - ((RR 0) y) y) → ∑ i ∈ J.sigma fun b => range (N b) ×ˢ range (N b), Z i.fst i.snd.1 i.snd.2 * (S.B ((S.a2 s t) (v i.fst i.snd.1))) ((S.a2 s t) (v i.fst i.snd.2)) ≤ Q
  simp only [sum_sigma, sum_product] at this
  --> this : (∀ (x : V2 →ₗ[ℝ] ℝ), ∃ y, ∑ x_1 ∈ J, ∑ x_2 ∈ range (N x_1), ∑ x_3 ∈ range (N x_1), Z x_1 x_2 x_3 * (x (v x_1 x_2) * x (v x_1 x_3)) ≤ 2 * x y - ((RR 0) y) y) → ∑ x ∈ J, ∑ x_1 ∈ range (N x), ∑ x_2 ∈ range (N x), Z x x_1 x_2 * (S.B ((S.a2 s t) (v x x_1))) ((S.a2 s t) (v x x_2)) ≤ Q
  refine this fun x => ?_
  --> x : V2 →ₗ[ℝ] ℝ
  --> ⊢ ∃ y, ∑ x_1 ∈ J, ∑ x_2 ∈ range (N x_1), ∑ x_3 ∈ range (N x_1), Z x_1 x_2 x_3 * (x (v x_1 x_2) * x (v x_1 x_3)) ≤ 2 * x y - ((RR 0) y) y
  choose! y hy using fun b hb => hB b hb fun i => x (v b i)
  --> y : β → ℕ → ℝ
  --> hy : ∀ b ∈ J, ∑ i ∈ range (N b), ∑ j ∈ range (N b), Z b i j * (x (v b i) * x (v b j)) ≤ 2 * ∑ i ∈ range (N b), y b i * x (v b i) - ∑ i ∈ range (N b), ∑ j ∈ range (N b), y b i * (fun i j => ((RR 0) (v b i)) (v b j)) i j * y b j
  refine ⟨∑ b ∈ J, ∑ i ∈ range (N b), y b i • v b i, ?_⟩
  --> ⊢ … ≤ 2 * x (∑ b ∈ J, ∑ i ∈ range (N b), y b i • v b i) - ((RR 0) (∑ b ∈ J, ∑ i ∈ range (N b), y b i • v b i)) (∑ b ∈ J, ∑ i ∈ range (N b), y b i • v b i)
  rw [map_sum x, map_sum (RR 0), LinearMap.sum_apply, mul_sum, ← sum_sub_distrib]
  --> ⊢ … ≤ ∑ x_1 ∈ J, (2 * x (∑ i ∈ range (N x_1), y x_1 i • v x_1 i) - ((RR 0) (∑ i ∈ range (N x_1), y x_1 i • v x_1 i)) …)
  refine sum_le_sum fun b hb => (hy b hb).trans_eq ?_
  --> b : β;  hb : b ∈ J
  --> ⊢ 2 * ∑ i ∈ range (N b), y b i * x (v b i) - ∑ i ∈ range (N b), ∑ j ∈ range (N b), y b i * (fun i j => ((RR 0) (v b i)) (v b j)) i j * y b j = 2 * x (∑ i ∈ range (N b), y b i • v b i) - ((RR 0) (∑ i ∈ range (N b), y b i • v b i)) …
  rw [map_sum (RR 0 _), sum_eq_single_of_mem b hb]
  --> ⊢ … = … - … (∑ i ∈ range (N b), y b i • v b i)
  · rw [map_sum (RR 0), LinearMap.sum_apply]
    --> ⊢ … = … - ∑ d ∈ range (N b), ((RR 0) (y b d • v b d)) (∑ i ∈ range (N b), y b i • v b i)
    simp only [map_sum, map_smul, LinearMap.smul_apply, smul_eq_mul]
    --> ⊢ … - ∑ x ∈ range (N b), ∑ x_1 ∈ range (N b), y b x * ((RR 0) (v b x)) (v b x_1) * y b x_1 = 2 * ∑ i ∈ range (N b), y b i * x (v b i) - ∑ x ∈ range (N b), ∑ x_1 ∈ range (N b), y b x_1 * (y b x * ((RR 0) (v b x)) (v b x_1))
    congr 1; /-> ⊢ ∑ x ∈ range (N b), ∑ x_1 ∈ range (N b), y b x * ((RR 0) (v b x)) (v b x_1) * y b x_1 = ∑ x ∈ range (N b), ∑ x_1 ∈ range (N b), y b x_1 * (y b x * ((RR 0) (v b x)) (v b x_1)) -/ exact rsum fun _ _ => rsum fun _ _ => by ring
  --> ⊢ ∀ b_1 ∈ J, b_1 ≠ b → ((RR 0) (∑ i ∈ range (N b), y b i • v b i)) (∑ i ∈ range (N b_1), y b_1 i • v b_1 i) = 0
  · intro c hc n
    --> c : β;  hc : c ∈ J;  n : c ≠ b
    --> ⊢ ((RR 0) (∑ i ∈ range (N b), y b i • v b i)) (∑ i ∈ range (N c), y c i • v c i) = 0
    rw [map_sum (RR 0), LinearMap.sum_apply]
    --> ⊢ ∑ d ∈ range (N b), ((RR 0) (y b d • v b d)) (∑ i ∈ range (N c), y c i • v c i) = 0
    refine sum_eq_zero fun i hi => ?_
    --> i : ℕ;  hi : i ∈ range (N b)  ⊢ ((RR 0) (y b i • v b i)) (∑ i ∈ range (N c), y c i • v c i) = 0
    rw [map_sum]; refine sum_eq_zero fun j hj => ?_
    --> j : ℕ;  hj : j ∈ range (N c)  ⊢ ((RR 0) (y b i • v b i)) (y c j • v c j) = 0
    simp only [map_smul, LinearMap.smul_apply, hO b hb c hc n.symm i (mem_range.1 hi) j (mem_range.1 hj), smul_zero]
theorem Sys.a2_tens (s t u v) : S.a2 s t (tens u v) = S.a t v (S.a s u S.v) := by
  induction u, v using bi_ind with
  --> p q : Pr  ⊢ (S.a2 s t) ((tens (sg p)) (sg q)) = ((S.a t) (sg q)) (((S.a s) (sg p)) S.v)
  | h p q => simp only [tens_sg, Sys.a2, lc_sg]
  --> c : ℝ;  u v w : Pr →₀ ℝ;  a : (S.a2 s t) ((tens u) w) = ((S.a t) w) (((S.a s) u) S.v)
  --> b : (S.a2 s t) ((tens v) w) = ((S.a t) w) (((S.a s) v) S.v)
  --> ⊢ (S.a2 s t) ((tens (c • u + v)) w) = ((S.a t) w) (((S.a s) (c • u + v)) S.v)
  | l c u v w a b => simp only [map_add, map_smul, LinearMap.add_apply, LinearMap.smul_apply, a, b]
  --> c : ℝ;  u v w : Pr →₀ ℝ;  a : (S.a2 s t) ((tens w) u) = ((S.a t) u) (((S.a s) w) S.v)
  --> b : (S.a2 s t) ((tens w) v) = ((S.a t) v) (((S.a s) w) S.v)
  --> ⊢ (S.a2 s t) ((tens w) (c • u + v)) = ((S.a t) (c • u + v)) (((S.a s) w) S.v)
  | r c u v w a b => simp only [map_add, map_smul, LinearMap.add_apply, LinearMap.smul_apply, a, b]
theorem Sys.gram {n m} (h : psd n m) (w : ℕ → E) : 0 ≤ ∑ a ∈ range n, ∑ b ∈ range n, m a b * S.B (w a) (w b) := by
  have P : (Matrix.of fun a b : Fin n => S.B (w a) (w b)).PosSemidef := by
    refine .of_dotProduct_mulVec_nonneg (by ext a b; simp [S.symm (w a)]) fun x => ?_
    --> x : Fin n → ℝ  ⊢ 0 ≤ star x ⬝ᵥ (Matrix.of fun a b => (S.B (w ↑a)) (w ↑b)).mulVec x
    refine (S.pos (∑ a, x a • w a)).trans_eq ?_
    --> ⊢ (S.B (∑ a, x a • w ↑a)) (∑ a, x a • w ↑a) = star x ⬝ᵥ (Matrix.of fun a b => (S.B (w ↑a)) (w ↑b)).mulVec x
    simp only [map_sum, map_smul, LinearMap.sum_apply, LinearMap.smul_apply, smul_eq_mul, dotProduct, Matrix.mulVec, Matrix.of_apply, star_trivial, mul_sum]
    --> ⊢ ∑ x_1, ∑ i, x x_1 * (x i * (S.B (w ↑i)) (w ↑x_1)) = ∑ i, ∑ i_1, x i * ((S.B (w ↑i)) (w ↑i_1) * x i_1)
    exact sum_congr rfl fun a _ => sum_congr rfl fun b _ => by rw [S.symm (w a)]; /-> a : Fin n;  x✝¹ : a ∈ univ;  b : Fin n;  x✝ : b ∈ univ  ⊢ x a * (x b * (S.B (w ↑b)) (w ↑a)) = x a * ((S.B (w ↑b)) (w ↑a) * x b) -/ ring
  obtain ⟨k, v, e⟩ := Matrix.posSemidef_iff_eq_sum_vecMulVec.mp P
  --> k : ℕ;  v : Fin k → Fin n → ℝ
  --> e : (Matrix.of fun a b => (S.B (w ↑a)) (w ↑b)) = ∑ i, Matrix.vecMulVec (v i) (star (v i))
  have e : ∀ a b : Fin n, S.B (w a) (w b) = ∑ i, v i a * v i b := fun a b => by
    --> a b : Fin n  ⊢ (S.B (w ↑a)) (w ↑b) = ∑ i, v i a * v i b
    simpa [Matrix.sum_apply, Matrix.vecMulVec_apply] using congrFun (congrFun e a) b
  simp only [sum_range, e, mul_sum]
  --> ⊢ 0 ≤ ∑ x, ∑ x_1, ∑ i, m ↑x ↑x_1 * (v i x * v i x_1)
  rw [sum_congr rfl fun _ _ => sum_comm, sum_comm]
  --> ⊢ 0 ≤ ∑ y, ∑ x, ∑ x_1, m ↑x ↑x_1 * (v y x * v y x_1)
  refine sum_nonneg fun i _ => (h fun a => if h : a < n then v i ⟨a, h⟩ else 0).trans_eq ?_
  --> i : Fin k;  x✝ : i ∈ univ
  --> ⊢ (∑ i_1 ∈ range n, ∑ j ∈ range n, (if h : i_1 < n then v i ⟨i_1, h⟩ else 0) * m i_1 j * if h : j < n then v i ⟨j, h⟩ else 0) = ∑ x, ∑ x_1, m ↑x ↑x_1 * (v i x * v i x_1)
  simp only [sum_range, Fin.is_lt, dite_true]
  --> ⊢ ∑ x, ∑ x_1, v i ⟨↑x, ⋯⟩ * m ↑x ↑x_1 * v i ⟨↑x_1, ⋯⟩ = ∑ x, ∑ x_1, m ↑x ↑x_1 * (v i x * v i x_1)
  exact sum_congr rfl fun a _ => sum_congr rfl fun b _ => by ring
def Sys.nn (s : ℕ) (f : V1) : ℝ := S.B (S.a s f S.v) (S.a s f S.v)
theorem Sys.a_le (s f x) : S.B (S.a s f x) (S.a s f x) ≤ SS f f * S.B x x := by
  have := S.pos (S.c s f x)
  --> this : 0 ≤ (S.B (((S.c s) f) x)) (((S.c s) f) x)
  rw [S.adj, S.ac, if_pos rfl, map_sub, map_smul, S.symm x (S.c s f (S.a s f x)), S.adj, smul_eq_mul] at this; /-> this : 0 ≤ (SS f) f * (S.B x) x - (S.B (((S.a s) f) x)) (((S.a s) f) x) -/ linarith
theorem Sys.gem (F : Gem.Facts) {j} (hj : j < 2) (e) : S.B (S.a2 0 1 (mir2 e (G1 j))) (S.a2 0 1 (mir2 e (G1 j))) / gN j ≤
    ∑ s ∈ range 2, ∑ m ∈ range 19, ∑ k ∈ range (gnu (lm m)), S.nn s (mirE e (vU j m k)) + 0.000001 := by
  let core : PreInnerProductSpace.Core ℝ E :=
    { inner := fun x y => S.B x y, conj_inner_symm := fun x y => S.symm y x, re_inner_nonneg := S.pos, add_left := by simp, smul_left := by simp }
  letI : SeminormedAddCommGroup E := InnerProductSpace.Core.toSeminormedAddCommGroup (c := core)
  letI : InnerProductSpace ℝ E := .ofCore core
  have nr : ∀ x : E, ‖x‖ = √(S.B x x) := fun _ => rfl
  have n2 : ∀ x : E, ‖x‖ ^ 2 = S.B x x := fun x => by rw [nr, sq_sqrt (S.pos x)]
  have le : ∀ s f x, ‖S.a s (mirE e f) x‖ ≤ √(SS f f) * ‖x‖ := fun s f x => by
    --> s : ℕ;  f : V1;  x : E  ⊢ ‖((S.a s) ((mirE e) f)) x‖ ≤ √((SS f) f) * ‖x‖
    rw [nr, nr, ← sqrt_mul (SS_nonneg _)]; refine sqrt_le_sqrt ((S.a_le ..).trans_eq ?_); /-> ⊢ (SS ((mirE e) f)) ((mirE e) f) * (S.B x) x = (SS f) f * (S.B x) x -/ rw [SS_mirE]
  obtain ⟨A, hA⟩ : ∃ A : V2 →ₗ[ℝ] E, ∀ w, A w = S.a2 0 1 (mir2 e w) := ⟨S.a2 0 1 ∘ₗ mir2 e, fun w => LinearMap.comp_apply ..⟩
  have := gem_bound F hj A (fun u => ‖S.a 0 (mirE e u) S.v‖) (fun u => ‖S.a 1 (mirE e u) S.v‖)
    (fun u v => by rw [hA, mir2_tens, S.a2_tens]; exact le ..) (fun u v => by rw [hA, mir2_tens, S.a2_tens, S.aa, norm_neg]; /-> u v : V1  ⊢ ‖((S.a 0) ((mirE e) u)) (((S.a 1) ((mirE e) v)) S.v)‖ ≤ √((SS u) u) * ‖((S.a 1) ((mirE e) v)) S.v‖ -/ exact le ..)
    (fun u v => by
      --> u v : V1  ⊢ ‖A ((tens u) v)‖ ≤ √((SS u) u) * √((SS v) v)
      rw [hA, mir2_tens, S.a2_tens, mul_comm]; refine (le ..).trans (mul_le_mul_of_nonneg_left ((le ..).trans_eq ?_) (sqrt_nonneg _))
      --> ⊢ √((SS u) u) * ‖S.v‖ = √((SS u) u)
      rw [nr, S.one, sqrt_one, mul_one])
  --> this : ‖A (G1 j)‖ ^ 2 / gN j ≤ ((gPen j fun u => ‖((S.a 0) ((mirE e) u)) S.v‖) + gPen j fun u => ‖((S.a 1) ((mirE e) u)) S.v‖) + 1e-6
  rw [sum_range_succ _ 1, sum_range_one]
  --> ⊢ … ≤ ∑ m ∈ range 19, ∑ k ∈ range (gnu (lm m)), S.nn 0 ((mirE e) (vU j m k)) + ∑ m ∈ range 19, ∑ k ∈ range (gnu (lm m)), S.nn 1 ((mirE e) (vU j m k)) + 1e-6
  simpa only [gPen, n2, hA, Sys.nn] using this
theorem Sys.gem2 (F : Gem.Facts) : ∑ e ∈ range 2, ∑ j ∈ range 2, 0.5 / gN j * S.B (S.a2 0 1 (Gpm j e)) (S.a2 0 1 (Gpm j e)) ≤
    ∑ s ∈ range 2, ∑ m ∈ range 19, ∑ k ∈ range (gnu (lm m)), ∑ z ∈ range 4, S.nn s (mirE (z % 2) (vU (z / 2) m k)) + 0.000004 := by
  have a := S.gem F (j := 0) (by omega) 0
  --> a : (S.B ((S.a2 0 1) ((mir2 0) (G1 0)))) ((S.a2 0 1) ((mir2 0) (G1 0))) / gN 0 ≤ ∑ s ∈ range 2, ∑ m ∈ range 19, ∑ k ∈ range (gnu (lm m)), S.nn s ((mirE 0) (vU 0 m k)) + 1e-6
  have b := S.gem F (j := 0) (by omega) 1
  --> b : (S.B ((S.a2 0 1) ((mir2 1) (G1 0)))) ((S.a2 0 1) ((mir2 1) (G1 0))) / gN 0 ≤ ∑ s ∈ range 2, ∑ m ∈ range 19, ∑ k ∈ range (gnu (lm m)), S.nn s ((mirE 1) (vU 0 m k)) + 1e-6
  have c := S.gem F (j := 1) (by omega) 0
  --> c : (S.B ((S.a2 0 1) ((mir2 0) (G1 1)))) ((S.a2 0 1) ((mir2 0) (G1 1))) / gN 1 ≤ ∑ s ∈ range 2, ∑ m ∈ range 19, ∑ k ∈ range (gnu (lm m)), S.nn s ((mirE 0) (vU 1 m k)) + 1e-6
  have d := S.gem F (j := 1) (by omega) 1
  --> d : (S.B ((S.a2 0 1) ((mir2 1) (G1 1)))) ((S.a2 0 1) ((mir2 1) (G1 1))) / gN 1 ≤ ∑ s ∈ range 2, ∑ m ∈ range 19, ∑ k ∈ range (gnu (lm m)), S.nn s ((mirE 1) (vU 1 m k)) + 1e-6
  have r : ∀ f : ℕ → ℝ, ∑ z ∈ range 4, f z = f 0 + f 1 + f 2 + f 3 := fun f => by simp [sum_range_succ]
  simp only [r, sum_add_distrib, Nat.reduceMod, Nat.reduceDiv]
  --> ⊢ … ≤ ∑ x ∈ range 2, ∑ x_1 ∈ range 19, ∑ x_2 ∈ range (gnu (lm x_1)), S.nn x ((mirE 0) (vU 0 x_1 x_2)) + ∑ x ∈ range 2, ∑ x_1 ∈ range 19, ∑ x_2 ∈ range (gnu (lm x_1)), S.nn x ((mirE 1) (vU 0 x_1 x_2)) + ∑ x ∈ range 2, ∑ x_1 ∈ range 19, ∑ x_2 ∈ range (gnu (lm x_1)), S.nn x ((mirE 0) (vU 1 x_1 x_2)) + ∑ x ∈ range 2, ∑ x_1 ∈ range 19, ∑ x_2 ∈ range (gnu (lm x_1)), S.nn x ((mirE 1) (vU 1 x_1 x_2)) + 4e-6
  refine le_trans (le_of_eq ?_) ((add_le_add (add_le_add (add_le_add a b) c) d).trans_eq (by ring))
  --> ⊢ … = (S.B ((S.a2 0 1) ((mir2 0) (G1 0)))) ((S.a2 0 1) ((mir2 0) (G1 0))) / gN 0 + (S.B ((S.a2 0 1) ((mir2 1) (G1 0)))) ((S.a2 0 1) ((mir2 1) (G1 0))) / gN 0 + (S.B ((S.a2 0 1) ((mir2 0) (G1 1)))) ((S.a2 0 1) ((mir2 0) (G1 1))) / gN 1 + (S.B ((S.a2 0 1) ((mir2 1) (G1 1)))) ((S.a2 0 1) ((mir2 1) (G1 1))) / gN 1
  have s0 : sgn 0 = 1 := by simp [sgn]
  have s1 : sgn 1 = -1 := by simp [sgn]
  simp only [sum_range_succ, sum_range_zero, Gpm, s0, s1, mir2_zero, map_add, map_smul, LinearMap.add_apply, LinearMap.smul_apply, smul_eq_mul]; ring
theorem sum_mul_rng (d n : ℕ) (f : ℕ → ℝ) : ∑ i ∈ range (d * n), f i = ∑ k ∈ range n, ∑ z ∈ range d, f (d * k + z) := by
  induction n with
  | zero => simp
  | succ n ih => rw [Nat.mul_succ, sum_range_add, ih, sum_range_succ]
theorem comb_cut (m h) {n N} (H : n ≤ N) (c : ℕ → ℝ) : comb m h N (fun i => if i < n then c i else 0) = comb m h n c := by
  unfold comb
  --> ⊢ ∑ i ∈ range N, (fun i => if i < n then c i else 0) i • sg (prm m (1024 * h + i)) = ∑ i ∈ range n, c i • sg (prm m (1024 * h + i))
  rw [← sum_subset (range_mono H) fun i _ hi => by rw [mem_range] at hi; /-> i : ℕ;  x✝ : i ∈ range N;  hi : ¬i < n  ⊢ (fun i => if i < n then c i else 0) i • sg (prm m (1024 * h + i)) = 0 -/ simp only [if_neg hi, zero_smul]]
  --> ⊢ ∑ x ∈ range n, (fun i => if i < n then c i else 0) x • sg (prm m (1024 * h + x)) = …
  exact sum_congr rfl fun i hi => by simp only [if_pos (mem_range.1 hi)]
theorem oPhi_lo (G : Gem.Facts) (F : One.Facts) {m a} (hm : m < 19) (ha : a < nor (lm m)) : oPhi m a = orb 0 m a := by
  have x := (G.1 _ (lm_lt hm)).1
  --> x : npr (lm m) ≤ gnU (lm m)
  have y := F.1 _ (lm_lt hm)
  --> y : gnU (lm m) ≤ onB (lm m)
  rw [orb_ext (n := oN (lm m)) (by unfold oN; omega), oPhi]; congr 1; funext i; /-> i : ℕ  ⊢ opr (lm m) a i = oce (lm m) a i -/ rw [opr, if_pos ha]
theorem oPhi_hi (F : One.Facts) {m z} (hm : m < 19) (k) (hz : z < 4) : oPhi m (nor (lm m) + (4 * k + z)) = mirE (z % 2) (vU (z / 2) m k) := by
  have y := F.1 _ (lm_lt hm)
  --> y : gnU (lm m) ≤ onB (lm m)
  have : opr (lm m) (nor (lm m) + (4 * k + z)) = fun i => if i < 2 * gnU (lm m) then gU (z / 2) (lm m) k (if z % 2 = 0 then i else flp i) else 0 := by
    funext i; /-> i : ℕ  ⊢ opr (lm m) (nor (lm m) + (4 * k + z)) i = … -/ rw [opr, if_neg (by omega), Nat.add_sub_cancel_left, show (4 * k + z) % 4 = z by omega, show (4 * k + z) / 4 = k by omega, ogU]
  rw [oPhi, this, comb_cut _ _ (by unfold oN; omega), mirE_eq, Nat.mod_mod, vU]
  --> ⊢ (comb m (lm m) (2 * gnU (lm m)) fun i => gU (z / 2) (lm m) k (if z % 2 = 0 then i else flp i)) = if z % 2 = 0 then comb m (lm m) (2 * gnU (lm m)) (gU (z / 2) (lm m) k) else mir1 (comb m (lm m) (2 * gnU (lm m)) (gU (z / 2) (lm m) k))
  split_ifs
  --> h✝ : z % 2 = 0  ⊢ (comb m (lm m) (2 * gnU (lm m)) fun i => gU (z / 2) (lm m) k i) = …
  · rfl
  --> h✝ : ¬z % 2 = 0  ⊢ (comb m (lm m) (2 * gnU (lm m)) fun i => gU (z / 2) (lm m) k (flp i)) = …
  · simp only [comb, map_sum, map_smul, mir1, lc_sg]
    --> ⊢ ∑ x ∈ range (2 * gnU (lm m)), gU (z / 2) (lm m) k (flp x) • sg (prm m (1024 * lm m + x)) = ∑ x ∈ range (2 * gnU (lm m)), gU (z / 2) (lm m) k x • sg (prm m (1024 * lm m + x)).mir
    rw [← sum_flp]
    --> ⊢ ∑ i ∈ range (2 * gnU (lm m)), gU (z / 2) (lm m) k (flp (flp i)) • sg (prm m (1024 * lm m + flp i)) = …
    refine sum_congr rfl fun i _ => ?_
    --> i : ℕ;  x✝ : i ∈ range (2 * gnU (lm m))
    --> ⊢ … = gU (z / 2) (lm m) k i • sg (prm m (1024 * lm m + i)).mir
    rw [flp_flp, ← prm_flp, flp_add]
theorem Sys.one_split (G : Gem.Facts) (F : One.Facts) (s) {m} (hm : m < 19) :
    ∑ a ∈ range (onb (lm m)), ∑ b ∈ range (onb (lm m)), oH (lm m) a b * S.B (S.a s (oPhi m a) S.v) (S.a s (oPhi m b) S.v) =
    ∑ a ∈ range (nor (lm m)), ∑ b ∈ range (nor (lm m)), oHd (lm m) a b * S.B (S.a s (orb 0 m a) S.v) (S.a s (orb 0 m b) S.v) +
    ∑ k ∈ range (gnu (lm m)), ∑ z ∈ range 4, S.nn s (mirE (z % 2) (vU (z / 2) m k)) := by
  rw [onb, sum_range_add]; congr 1
  --> ⊢ ∑ x ∈ range (nor (lm m)), ∑ b ∈ range (nor (lm m) + 4 * gnu (lm m)), oH (lm m) x b * (S.B (((S.a s) (oPhi m x)) S.v)) (((S.a s) (oPhi m b)) S.v) = …
  · refine rsum fun a ha => ?_
    --> a : ℕ;  ha : a < nor (lm m)
    --> ⊢ ∑ b ∈ range (nor (lm m) + 4 * gnu (lm m)), oH (lm m) a b * (S.B (((S.a s) (oPhi m a)) S.v)) (((S.a s) (oPhi m b)) S.v) = …
    rw [sum_range_add, sum_eq_zero (s := range (4 * _)), add_zero]
    --> ⊢ ∑ x ∈ range (nor (lm m)), oH (lm m) a x * (S.B (((S.a s) (oPhi m a)) S.v)) (((S.a s) (oPhi m x)) S.v) = …
    · exact rsum fun b hb => by rw [oH, if_pos ⟨ha, hb⟩, oPhi_lo G F hm ha, oPhi_lo G F hm hb]
    --> ⊢ ∀ x ∈ range (4 * gnu (lm m)), oH (lm m) a (nor (lm m) + x) * (S.B (((S.a s) (oPhi m a)) S.v)) (((S.a s) (oPhi m (nor (lm m) + x))) S.v) = 0
    · intro b _; rw [oH, if_neg (by omega), if_neg (by omega)]; /-> b : ℕ;  a✝ : b ∈ range (4 * gnu (lm m))  ⊢ ↑0 * (S.B (((S.a s) (oPhi m a)) S.v)) (((S.a s) (oPhi m (nor (lm m) + b))) S.v) = 0 -/ simp
  --> ⊢ ∑ x ∈ range (4 * gnu (lm m)), ∑ b ∈ range (nor (lm m) + 4 * gnu (lm m)), oH (lm m) (nor (lm m) + x) b * (S.B (((S.a s) (oPhi m (nor (lm m) + x))) S.v)) (((S.a s) (oPhi m b)) S.v) = …
  · rw [sum_mul_rng]; refine rsum fun k hk => rsum fun z hz => ?_
    --> k : ℕ;  hk : k < gnu (lm m);  z : ℕ;  hz : z < 4
    --> ⊢ ∑ b ∈ range (nor (lm m) + 4 * gnu (lm m)), oH (lm m) (nor (lm m) + (4 * k + z)) b * (S.B (((S.a s) (oPhi m (nor (lm m) + (4 * k + z)))) S.v)) (((S.a s) (oPhi m b)) S.v) = …
    rw [sum_eq_single_of_mem (nor (lm m) + (4 * k + z)) (mem_range.2 (by omega))]
    --> ⊢ oH (lm m) (nor (lm m) + (4 * k + z)) (nor (lm m) + (4 * k + z)) * … (((S.a s) (oPhi m (nor (lm m) + (4 * k + z)))) S.v) = …
    · rw [oH, if_neg (by omega), if_pos rfl, oPhi_hi F hm k hz, Sys.nn]; /-> ⊢ ↑1 * (S.B (((S.a s) ((mirE (z % 2)) (vU (z / 2) m k))) S.v)) (((S.a s) ((mirE (z % 2)) (vU (z / 2) m k))) S.v) = (S.B (((S.a s) ((mirE (z % 2)) (vU (z / 2) m k))) S.v)) (((S.a s) ((mirE (z % 2)) (vU (z / 2) m k))) S.v) -/ simp
    --> ⊢ ∀ b ∈ range (nor (lm m) + 4 * gnu (lm m)), b ≠ nor (lm m) + (4 * k + z) → … = 0
    · intro b _ n; rw [oH, if_neg (by omega), if_neg (by omega)]; /-> b : ℕ;  a✝ : b ∈ range (nor (lm m) + 4 * gnu (lm m));  n : b ≠ nor (lm m) + (4 * k + z)  ⊢ ↑0 * (S.B (((S.a s) (oPhi m (nor (lm m) + (4 * k + z)))) S.v)) (((S.a s) (oPhi m b)) S.v) = 0 -/ simp
end
end

-- Module Low
def Low.Facts : Prop :=
  (∀ «e» : ℕ, «e» < (2 : ℕ) → ((∀ «i» : ℕ, «i» < (Numerics.«bN» (0 : ℕ) (18 : ℕ) «e») → ((∀ «j» : ℕ, «j» < (Numerics.«bN» (0 : ℕ) (18 : ℕ) «e») → (((|(((Numerics.«bRR_0_18» «i» «e» «j») + (if («i» = «j») then (((Nat.cast (Numerics.«bN» (0 : ℕ) (18 : ℕ) «e») : ℝ)) * … (the rest restates the numerics in Lean)
section
noncomputable section
open Numerics Finset Real QM
def ndot (N : ℕ) (f g : ℕ → ℕ) : ℝ := ncb N (∑ k ∈ range N, nhi (f k) (g k)) (∑ k ∈ range N, nmid (f k) (g k)) (∑ k ∈ range N, nlo (f k) (g k)) (∑ k ∈ range N, (f k + g k))
theorem ndot_eq (N f g) : ndot N f g = ∑ k ∈ range N, nv (f k) * nv (g k) := by
  induction N with
  --> ⊢ ndot 0 f g = ∑ k ∈ range 0, nv (f k) * nv (g k)
  | zero => simp [ndot, ncb]
  | succ N ih =>
    --> ih : ndot N f g = ∑ k ∈ range N, nv (f k) * nv (g k)
    --> ⊢ ndot (N + 1) f g = ∑ k ∈ range (N + 1), nv (f k) * nv (g k)
    have e : ∀ a : ℕ, (a : ℝ) = 67108864 * ((a / 67108864 : ℕ) : ℝ) + ((a % 67108864 : ℕ) : ℝ) := fun a => by
      --> a : ℕ  ⊢ ↑a = 67108864 * ↑(a / 67108864) + ↑(a % 67108864)
      exact_mod_cast (Nat.div_add_mod a 67108864).symm
    rw [sum_range_succ, ← ih]
    --> ⊢ ndot (N + 1) f g = ndot N f g + nv (f N) * nv (g N)
    simp only [ndot, ncb, sum_range_succ, nv, nhi, nmid, nlo, Nat.cast_add, Nat.cast_mul, Nat.cast_one]
    rw [e (f N), e (g N)]; ring
theorem ent_le {N : ℕ} {A B : ℕ → ℕ → ℝ} {η : ℝ} (h : ∀ i < N, ∀ j < N, |A i j + (if i = j then N * η else 0) - B i j| ≤ η) (x : ℕ → ℝ) :
    ∑ i ∈ range N, ∑ j ∈ range N, x i * A i j * x j ≤ ∑ i ∈ range N, ∑ j ∈ range N, x i * B i j * x j := by
  have k : ∑ i ∈ range N, ∑ j ∈ range N, (x i * A i j * x j + (if i = j then N * (η * x i ^ 2) else 0)) ≤
      ∑ i ∈ range N, ∑ j ∈ range N, (x i * B i j * x j + η / 2 * x i ^ 2 + η / 2 * x j ^ 2) := by
    refine sum_le_sum fun i hi => sum_le_sum fun j hj => ?_
    --> i : ℕ;  hi : i ∈ range N;  j : ℕ;  hj : j ∈ range N
    --> ⊢ … ≤ x i * B i j * x j + η / 2 * x i ^ 2 + η / 2 * x j ^ 2
    obtain ⟨a, b⟩ := abs_le.1 (h i (mem_range.1 hi) j (mem_range.1 hj))
    --> a : -η ≤ (A i j + if i = j then ↑N * η else 0) - B i j
    --> b : (A i j + if i = j then ↑N * η else 0) - B i j ≤ η
    have a := mul_le_mul_of_nonneg_right a (sq_nonneg (x i - x j))
    --> a : -η * (x i - x j) ^ 2 ≤ ((A i j + if i = j then ↑N * η else 0) - B i j) * (x i - x j) ^ 2
    have b := mul_le_mul_of_nonneg_right b (sq_nonneg (x i + x j))
    --> b : ((A i j + if i = j then ↑N * η else 0) - B i j) * (x i + x j) ^ 2 ≤ η * (x i + x j) ^ 2
    by_cases e : i = j
    --> e : i = j
    · subst e; simp only [if_true] at a b ⊢; /-> hj : i ∈ range N;  a✝ : -η ≤ (A i i + if i = i then ↑N * η else 0) - B i i;  b✝ : (A i i + if i = i then ↑N * η else 0) - B i i ≤ η;  a : -η * (x i - x i) ^ 2 ≤ (A i i + ↑N * η - B i i) * (x i - x i) ^ 2;  b : (A i i + ↑N * η - B i i) * (x i + x i) ^ 2 ≤ η * (x i + x i) ^ 2  ⊢ x i * A i i * x i + ↑N * (η * x i ^ 2) ≤ x i * B i i * x i + η / 2 * x i ^ 2 + η / 2 * x i ^ 2 -/ linarith
    --> e : ¬i = j
    · simp only [if_neg e] at a b ⊢; /-> a : -η * (x i - x j) ^ 2 ≤ (A i j + 0 - B i j) * (x i - x j) ^ 2;  b : (A i j + 0 - B i j) * (x i + x j) ^ 2 ≤ η * (x i + x j) ^ 2  ⊢ x i * A i j * x j + 0 ≤ x i * B i j * x j + η / 2 * x i ^ 2 + η / 2 * x j ^ 2 -/ linarith
  have d : ∑ i ∈ range N, ∑ j ∈ range N, (if i = j then N * (η * x i ^ 2) else 0) = N * (η * ∑ i ∈ range N, x i ^ 2) := by
    simp only [mul_sum]; /-> ⊢ (∑ i ∈ range N, ∑ j ∈ range N, if i = j then ↑N * (η * x i ^ 2) else 0) = ∑ i ∈ range N, ↑N * (η * x i ^ 2) -/ exact rsum fun i hi => by simp [hi]
  simp only [sum_add_distrib] at k; rw [d] at k
  --> k : ∑ x_1 ∈ range N, ∑ x_2 ∈ range N, x x_1 * A x_1 x_2 * x x_2 + ↑N * (η * ∑ i ∈ range N, x i ^ 2) ≤ ∑ x_1 ∈ range N, ∑ x_2 ∈ range N, x x_1 * B x_1 x_2 * x x_2 + ∑ x_1 ∈ range N, ∑ x_2 ∈ range N, η / 2 * x x_1 ^ 2 + ∑ x_1 ∈ range N, ∑ x_2 ∈ range N, η / 2 * x x_2 ^ 2
  simp only [sum_const, card_range, nsmul_eq_mul, ← mul_sum] at k; /-> k : … ≤ … + ↑N * (η / 2 * ∑ i ∈ range N, x i ^ 2) + ↑N * (η / 2 * ∑ i ∈ range N, x i ^ 2) -/ linarith
theorem block_ok1 (N : ℕ) (R Z : ℕ → ℕ → ℝ) (RI ZI PI : ℕ → ℕ → ℕ)
    (h : (∀ i < N, (∀ j < N, |R i j + (if i = j then N * ets 0 else 0) - ets 0 * nv (RI i j)| ≤ ets 0 ∧
      |(Z i j + Z j i) / 2 + (if i = j then N * ets 1 else 0) - ets 1 * nv (ZI i j)| ≤ ets 1 ∧ ZI i j = ZI j i ∧
      |ets 0 * ets 1 * ndot N (RI i) (ZI j) - ets 2 * nv (PI i j)| ≤ ets 2) ∧ ∑ k ∈ range N, |ets 0 * nv (RI i k)| ≤ ets 3) ∧
      psd N fun i j => ets 0 * nv (RI i j) - (if j < i then 2 * (ets 2 * ets 0 * ndot N (PI i) (RI j)) else if j = i then ets 2 * ets 0 * ndot N (PI i) (RI j) else 0) -
        (if i = j then 0.000000000001 + N * (2 * (ets 2 * ets 3)) else 0)) : BlockOK N R Z := by
  obtain ⟨h, p⟩ := h
  --> h : ∀ i < N, (∀ j < N, |(R i j + if i = j then ↑N * ets 0 else 0) - ets 0 * nv (RI i j)| ≤ ets 0 ∧ |((Z i j + Z j i) / 2 + if i = j then ↑N * ets 1 else 0) - ets 1 * nv (ZI i j)| ≤ ets 1 ∧ ZI i j = ZI j i ∧ |ets 0 * ets 1 * ndot N (RI i) (ZI j) - ets 2 * nv (PI i j)| ≤ ets 2) ∧ ∑ k ∈ range N, |ets 0 * nv (RI i k)| ≤ ets 3
  --> p : psd N fun i j => (ets 0 * nv (RI i j) - if j < i then 2 * (ets 2 * ets 0 * ndot N (PI i) (RI j)) else if j = i then ets 2 * ets 0 * ndot N (PI i) (RI j) else 0) - if i = j then 1e-12 + ↑N * (2 * (ets 2 * ets 3)) else 0
  have k : BlockOK N (fun i j => ets 0 * nv (RI i j)) fun i j => ets 1 * nv (ZI i j) := by
    obtain ⟨W, hW⟩ : ∃ W : ℕ → ℕ → ℝ, ∀ i j, W i j = ∑ k ∈ range N, (∑ l ∈ range N, ets 0 * nv (RI i l) * ((ets 1 * nv (ZI k l) + ets 1 * nv (ZI l k)) / 2)) * (ets 0 * nv (RI j k)) := ⟨_, fun _ _ => rfl⟩
    refine block_ok0 N _ _ W hW fun x => (p x).trans (ent_le (η := 2 * (ets 2 * ets 3)) (fun i hi j hj => ?_) x)
    --> x : ℕ → ℝ;  i : ℕ;  hi : i < N;  j : ℕ;  hj : j < N
    --> ⊢ |(((ets 0 * nv (RI i j) - if j < i then 2 * (ets 2 * ets 0 * ndot N (PI i) (RI j)) else if j = i then ets 2 * ets 0 * ndot N (PI i) (RI j) else 0) - if i = j then 1e-12 + ↑N * (2 * (ets 2 * ets 3)) else 0) + if i = j then ↑N * (2 * (ets 2 * ets 3)) else 0) - ((ets 0 * nv (RI i j) - if j < i then 2 * W i j else if j = i then W i j else 0) - if i = j then 1e-12 else 0)| ≤ 2 * (ets 2 * ets 3)
    have w : |W i j - ets 2 * ets 0 * ndot N (PI i) (RI j)| ≤ ets 2 * ets 3 := by
      rw [hW, ndot_eq, mul_sum, ← sum_sub_distrib]
      --> ⊢ |∑ x ∈ range N, ((∑ l ∈ range N, ets 0 * nv (RI i l) * ((ets 1 * nv (ZI x l) + ets 1 * nv (ZI l x)) / 2)) * (ets 0 * nv (RI j x)) - ets 2 * ets 0 * (nv (PI i x) * nv (RI j x)))| ≤ ets 2 * ets 3
      refine (abs_sum_le_sum_abs _ _).trans (le_trans ?_ (mul_le_mul_of_nonneg_left (h j hj).2 ((abs_nonneg _).trans ((h i hi).1 j hj).2.2.2)))
      --> ⊢ ∑ i_1 ∈ range N, |(∑ l ∈ range N, ets 0 * nv (RI i l) * ((ets 1 * nv (ZI i_1 l) + ets 1 * nv (ZI l i_1)) / 2)) * (ets 0 * nv (RI j i_1)) - ets 2 * ets 0 * (nv (PI i i_1) * nv (RI j i_1))| ≤ ets 2 * ∑ k ∈ range N, |ets 0 * nv (RI j k)|
      rw [mul_sum]; refine sum_le_sum fun k hk => ?_
      --> k : ℕ;  hk : k ∈ range N
      --> ⊢ |(∑ l ∈ range N, ets 0 * nv (RI i l) * ((ets 1 * nv (ZI k l) + ets 1 * nv (ZI l k)) / 2)) * (ets 0 * nv (RI j k)) - ets 2 * ets 0 * (nv (PI i k) * nv (RI j k))| ≤ ets 2 * |ets 0 * nv (RI j k)|
      rw [mem_range] at hk
      --> hk : k < N
      have e : ∑ l ∈ range N, ets 0 * nv (RI i l) * ((ets 1 * nv (ZI k l) + ets 1 * nv (ZI l k)) / 2) = ets 0 * ets 1 * ndot N (RI i) (ZI k) := by
        rw [ndot_eq, mul_sum]; /-> ⊢ … = ∑ i_1 ∈ range N, ets 0 * ets 1 * (nv (RI i i_1) * nv (ZI k i_1)) -/ exact rsum fun l hl => by rw [((h l hl).1 k hk).2.2.1]; /-> l : ℕ;  hl : l < N  ⊢ ets 0 * nv (RI i l) * ((ets 1 * nv (ZI k l) + ets 1 * nv (ZI k l)) / 2) = ets 0 * ets 1 * (nv (RI i l) * nv (ZI k l)) -/ ring
      refine le_trans (le_of_eq ?_) (mul_le_mul_of_nonneg_right ((h i hi).1 k hk).2.2.2 (abs_nonneg _))
      --> ⊢ … = |ets 0 * ets 1 * ndot N (RI i) (ZI k) - ets 2 * nv (PI i k)| * |ets 0 * nv (RI j k)|
      rw [e, ← abs_mul]; congr 1; /-> ⊢ … * (ets 0 * nv (RI j k)) - ets 2 * ets 0 * (nv (PI i k) * nv (RI j k)) = (ets 0 * ets 1 * ndot N (RI i) (ZI k) - ets 2 * nv (PI i k)) * (ets 0 * nv (RI j k)) -/ ring
    obtain ⟨a, b⟩ := abs_le.1 w
    --> a : -(ets 2 * ets 3) ≤ W i j - ets 2 * ets 0 * ndot N (PI i) (RI j)
    --> b : W i j - ets 2 * ets 0 * ndot N (PI i) (RI j) ≤ ets 2 * ets 3
    beta_reduce
    rw [abs_le]; split_ifs <;> constructor <;> linarith
  intro x; obtain ⟨y, k⟩ := k x; refine ⟨y, ?_⟩
  --> x y : ℕ → ℝ
  --> k : ∑ i ∈ range N, ∑ j ∈ range N, (fun i j => ets 1 * nv (ZI i j)) i j * (x i * x j) ≤ 2 * ∑ i ∈ range N, y i * x i - ∑ i ∈ range N, ∑ j ∈ range N, y i * (fun i j => ets 0 * nv (RI i j)) i j * y j
  --> ⊢ ∑ i ∈ range N, ∑ j ∈ range N, Z i j * (x i * x j) ≤ 2 * ∑ i ∈ range N, y i * x i - ∑ i ∈ range N, ∑ j ∈ range N, y i * R i j * y j
  have a := ent_le (fun i hi j hj => ((h i hi).1 j hj).1) y
  --> a : ∑ i ∈ range N, ∑ j ∈ range N, y i * R i j * y j ≤ ∑ i ∈ range N, ∑ j ∈ range N, y i * (ets 0 * nv (RI i j)) * y j
  have b := ent_le (fun i hi j hj => ((h i hi).1 j hj).2.1) x
  --> b : ∑ i ∈ range N, ∑ j ∈ range N, x i * ((Z i j + Z j i) / 2) * x j ≤ ∑ i ∈ range N, ∑ j ∈ range N, x i * (ets 1 * nv (ZI i j)) * x j
  have c : ∑ i ∈ range N, ∑ j ∈ range N, x i * (ets 1 * nv (ZI i j)) * x j = ∑ i ∈ range N, ∑ j ∈ range N, ets 1 * nv (ZI i j) * (x i * x j) := rsum fun _ _ => rsum fun _ _ => by ring
  have d : ∑ i ∈ range N, ∑ j ∈ range N, x i * ((Z i j + Z j i) / 2) * x j = (∑ i ∈ range N, ∑ j ∈ range N, Z i j * (x i * x j) + ∑ i ∈ range N, ∑ j ∈ range N, Z j i * (x j * x i)) / 2 := by
    simp only [← sum_add_distrib, sum_div]; exact rsum fun _ _ => rsum fun _ _ => by ring
  rw [sum_comm (f := fun i j => Z j i * (x j * x i))] at d
  --> d : … = (… + ∑ y ∈ range N, ∑ x_1 ∈ range N, Z y x_1 * (x y * x x_1)) / 2
  beta_reduce at k; /-> k : ∑ i ∈ range N, ∑ j ∈ range N, ets 1 * nv (ZI i j) * (x i * x j) ≤ 2 * ∑ i ∈ range N, y i * x i - ∑ i ∈ range N, ∑ j ∈ range N, y i * (ets 0 * nv (RI i j)) * y j -/ linarith
theorem block_ok2 {N : ℕ} {R Z : ℕ → ℕ → ℝ} (h : BlockOK N (fun i j => if i < N ∧ j < N then R i j else 0) fun i j => if i < N ∧ j < N then Z i j else 0) : BlockOK N R Z :=
  h.cg fun i hi j hj => by simp [hi, hj]
structure LOK : Prop where
  blk : ∀ s < 3, ∀ M, 18 ≤ M → M < 25 → ∀ e < 2, BlockOK (bN s M e) (bR s M e) (bZ s M e)
  orbs : ∀ p < sz 1, lom p < 19 ∧ lok p < nor (lm (lom p)) ∧ lbar p < sz 1 ∧ lom (lbar p) = 18 - lom p ∧ lok (lbar p) = lok p ∧ ∀ q < sz 1, p = q ∨ lom p ≠ lom q ∨ lok p ≠ lok q
  onto : ∀ m < 19, ∀ k < nor (lm m), ∃ p < sz 1, lom p = m ∧ lok p = k
  find : ∀ a < 2 * sz 1, ∀ b < 2 * sz 1, a = b ∨ bfind a b = 1
  good : ∀ s < 3, ∀ M < 37, ∀ e < 2, bn s (36 - M) e = bn s M e ∧ ∀ i < bn s M e, bgood s M e i = 1
  psdH : psd (2 * sz 1) fun a b => lH a b
  emp : ∀ s < 3, ∀ M < 12, ∀ e < 2, bn s (M + 25) e = 0
theorem lOK (F : Low.Facts) : LOK := by
  obtain ⟨h0_18, h0_19, h0_20, h0_21, h0_22, h0_23, h0_24, h1_18, h1_19, h1_20, h1_21, h1_22, h1_23, h1_24, h2_18, h2_19, h2_20, h2_21, h2_22, h2_23, h2_24, a, b, c, d, f, g, -⟩ := F
  refine ⟨fun s hs M h1 h2 e he => block_ok2 ?_, a, fun m hm k hk => ?_, c, d, f, g⟩
  · interval_cases s <;> interval_cases M
    · exact block_ok1 _ (bRR_0_18 · e ·) (bZZ_0_18 · e ·) (bRI_0_18 · e ·) (bZI_0_18 · e ·) (bPI_0_18 · e ·) (h0_18 e he)
    · exact block_ok1 _ (bRR_0_19 · e ·) (bZZ_0_19 · e ·) (bRI_0_19 · e ·) (bZI_0_19 · e ·) (bPI_0_19 · e ·) (h0_19 e he)
    · exact block_ok1 _ (bRR_0_20 · e ·) (bZZ_0_20 · e ·) (bRI_0_20 · e ·) (bZI_0_20 · e ·) (bPI_0_20 · e ·) (h0_20 e he)
    · exact block_ok1 _ (bRR_0_21 · e ·) (bZZ_0_21 · e ·) (bRI_0_21 · e ·) (bZI_0_21 · e ·) (bPI_0_21 · e ·) (h0_21 e he)
    · exact block_ok1 _ (bRR_0_22 · e ·) (bZZ_0_22 · e ·) (bRI_0_22 · e ·) (bZI_0_22 · e ·) (bPI_0_22 · e ·) (h0_22 e he)
    · exact block_ok1 _ (bRR_0_23 · e ·) (bZZ_0_23 · e ·) (bRI_0_23 · e ·) (bZI_0_23 · e ·) (bPI_0_23 · e ·) (h0_23 e he)
    … (14 more lines like those above)
    · exact block_ok1 _ (bRR_2_24 · e ·) (bZZ_2_24 · e ·) (bRI_2_24 · e ·) (bZI_2_24 · e ·) (bPI_2_24 · e ·) (h2_24 e he)
  · obtain ⟨p, hp, h⟩ := exists_ne_zero_of_sum_ne_zero (b m hm k hk).ne'
    exact ⟨p, mem_range.1 hp, by by_contra n; simp [n] at h⟩
end
end

-- Module Lo2
section
noncomputable section
open Numerics Finset Real QM
def lph (p : ℕ) : V1 := orb 0 (lom p) (lok p)
def lT (p q : ℕ) : V2 := tens (lph p) (lph q)
def lv (s p q : ℕ) : V2 := if s = 1 then lT p q else lT p q - lT q p
def bv (s M e i : ℕ) : V2 := if i < bn s M e then lv s (bp s M e i) (bq s M e i) else Gpm (i - bn s M e) e
theorem bx_pos {s M e i} (h : i < bN s M e) (k : ¬ i < bn s M e) : s = 1 ∧ M = 18 := by
  by_contra n; rw [bN, bx, if_neg n] at h; /-> h : i < bn s M e + 0;  n : ¬(s = 1 ∧ M = 18)  ⊢ False -/ omega
theorem bab {s} (hs : s < 3) (M e i) : ba s M e i / 2 = bp s M e i ∧ ba s M e i % 2 = s / 2 ∧ bb s M e i / 2 = bq s M e i ∧ bb s M e i % 2 = (s + 1) / 2 := by
  unfold ba bb; /-> ⊢ (2 * bp s M e i + s / 2) / 2 = bp s M e i ∧ (2 * bp s M e i + s / 2) % 2 = s / 2 ∧ (2 * bq s M e i + (s + 1) / 2) / 2 = bq s M e i ∧ (2 * bq s M e i + (s + 1) / 2) % 2 = (s + 1) / 2 -/ omega
def bAll : Finset (ℕ × ℕ × ℕ) := range 3 ×ˢ (range 37 ×ˢ range 2)
theorem mem_bAll {s M e} : (s, M, e) ∈ bAll ↔ s < 3 ∧ M < 37 ∧ e < 2 := by simp only [bAll, mem_product, mem_range]
namespace LOK
variable (L : LOK)
include L
theorem gd {s M e i} (hs : s < 3) (hM : M < 37) (he : e < 2) (hi : i < bn s M e) : bp s M e i < sz 1 ∧ bq s M e i < sz 1 ∧ lom (bp s M e i) + lom (bq s M e i) = M ∧
    (lpar (bp s M e i) + lpar (bq s M e i)) % 2 = e ∧ ba s M e i ≠ bb s M e i ∧ bpos (ba s M e i) (bb s M e i) = i ∧ bpos (bb s M e i) (ba s M e i) = i ∧
    (M = 18 ∨ bp s (36 - M) e i = lbar (bp s M e i) ∧ bq s (36 - M) e i = lbar (bq s M e i)) := by
  have := (L.good s hs M hM e he).2 i hi
  --> this : bgood s M e i = 1
  by_contra n; /-> n : ¬(bp s M e i < sz 1 ∧ bq s M e i < sz 1 ∧ lom (bp s M e i) + lom (bq s M e i) = M ∧ (lpar (bp s M e i) + lpar (bq s M e i)) % 2 = e ∧ ba s M e i ≠ bb s M e i ∧ bpos (ba s M e i) (bb s M e i) = i ∧ bpos (bb s M e i) (ba s M e i) = i ∧ (M = 18 ∨ bp s (36 - M) e i = lbar (bp s M e i) ∧ bq s (36 - M) e i = lbar (bq s M e i)))  ⊢ False -/ exact absurd (this.symm.trans (if_neg n)) (by decide)
theorem ok {p} (hp : p < sz 1) : OrbOK 0 (lom p) (lok p) := ok0 (L.orbs p hp).1 (L.orbs p hp).2.1
theorem inj {p q} (hp : p < sz 1) (hq : q < sz 1) (a : lom p = lom q) (b : lok p = lok q) : p = q := by
  have := (L.orbs p hp).2.2.2.2.2 q hq; /-> this : p = q ∨ lom p ≠ lom q ∨ lok p ≠ lok q -/ tauto
theorem sb (a) (ha : a < 2 * sz 1) : sbar a < 2 * sz 1 ∧ sbar (sbar a) = a ∧ sbar a % 2 = a % 2 := by
  obtain ⟨h1, -, h2, h3, h4, -⟩ := L.orbs (a / 2) (by omega)
  --> h1 : lom (a / 2) < 19;  h2 : lbar (a / 2) < sz 1;  h3 : lom (lbar (a / 2)) = 18 - lom (a / 2)
  --> h4 : lok (lbar (a / 2)) = lok (a / 2)
  obtain ⟨-, -, k2, k3, k4, -⟩ := L.orbs _ h2
  --> k2 : lbar (lbar (a / 2)) < sz 1;  k3 : lom (lbar (lbar (a / 2))) = 18 - lom (lbar (a / 2))
  --> k4 : lok (lbar (lbar (a / 2))) = lok (lbar (a / 2))
  have := L.inj (q := a / 2) k2 (by omega) (by omega) (by omega)
  --> this : lbar (lbar (a / 2)) = a / 2
  have e : sbar a = 2 * lbar (a / 2) + a % 2 := rfl
  refine ⟨by omega, ?_, by omega⟩
  --> ⊢ sbar (sbar a) = a
  rw [sbar, show sbar a / 2 = lbar (a / 2) by omega]; /-> ⊢ 2 * lbar (lbar (a / 2)) + sbar a % 2 = a -/ omega
theorem eig {s M e i} (hs : s < 3) (hM : M < 37) (he : e < 2) (hi : i < bN s M e) : Eig M e (bv s M e i) := by
  have t : ∀ p q, lom p + lom q = M → (lpar p + lpar q) % 2 = e → Eig M e (lT p q) := by
    rintro p q rfl rfl; /-> p q : ℕ;  hM : lom p + lom q < 37;  he : (lpar p + lpar q) % 2 < 2;  hi : i < bN s (lom p + lom q) ((lpar p + lpar q) % 2)  ⊢ Eig (lom p + lom q) ((lpar p + lpar q) % 2) (lT p q) -/ exact eig_tens _ _ _ _
  unfold bv; split_ifs with h
  --> h : i < bn s M e  ⊢ Eig M e (lv s (bp s M e i) (bq s M e i))
  · obtain ⟨-, -, a, b, -⟩ := L.gd hs hM he h
    --> a : lom (bp s M e i) + lom (bq s M e i) = M;  b : (lpar (bp s M e i) + lpar (bq s M e i)) % 2 = e
    unfold lv; split_ifs
    --> h✝ : s = 1  ⊢ Eig M e (lT (bp s M e i) (bq s M e i))
    · exact t _ _ a b
    --> h✝ : ¬s = 1  ⊢ Eig M e (lT (bp s M e i) (bq s M e i) - lT (bq s M e i) (bp s M e i))
    · exact (t _ _ a b).sub (t _ _ (by omega) (by omega))
  --> h : ¬i < bn s M e  ⊢ Eig M e (Gpm (i - bn s M e) e)
  · obtain ⟨rfl, rfl⟩ := bx_pos hi h; /-> hs : 1 < 3;  hM : 18 < 37;  t : ∀ (p q : ℕ), lom p + lom q = 18 → (lpar p + lpar q) % 2 = e → Eig 18 e (lT p q);  hi : i < bN 1 18 e;  h : ¬i < bn 1 18 e  ⊢ Eig 18 e (Gpm (i - bn 1 18 e) e) -/ exact eig_G _ _
theorem RR_bv (K : KerOK) (F : Orb.Facts) {s M e i j} (hs : s < 3) (hM : M < 37) (he : e < 2) (hi : i < bN s M e) (hj : j < bN s M e) :
    RR 0 (bv s M e i) (bv s M e j) = bR s M e i j := by
  have t : ∀ {p q r t}, p < sz 1 → q < sz 1 → r < sz 1 → t < sz 1 → RR 0 (lT p q) (lT r t) = leri p q r t := fun a b c d => eri_eq K F (L.ok a) (L.ok b) (L.ok c) (L.ok d)
  have g : s = 1 ∧ M = 18 → ∀ J, ∀ i < bn s M e, RR 0 (Gpm J e) (lv s (bp s M e i) (bq s M e i)) = lgo J (bp s M e i) (bq s M e i) := by
    rintro ⟨rfl, rfl⟩ J i h
    --> hs : 1 < 3;  hM : 18 < 37;  hi : i✝ < bN 1 18 e;  hj : j < bN 1 18 e;  J : ℕ;  h : i < bn 1 18 e
    --> ⊢ ((RR 0) (Gpm J e)) (lv 1 (bp 1 18 e i) (bq 1 18 e i)) = lgo J (bp 1 18 e i) (bq 1 18 e i)
    have E := L.eig hs hM he (i := i) (by unfold bN; /-> ⊢ i < bn 1 18 e + bx 1 18 -/ omega)
    --> E : Eig 18 e (bv 1 18 e i)
    rw [bv, if_pos h] at E
    --> E : Eig 18 e (lv 1 (bp 1 18 e i) (bq 1 18 e i))
    obtain ⟨a, b, c, -⟩ := L.gd hs hM he h
    --> a : bp 1 18 e i < sz 1;  b : bq 1 18 e i < sz 1;  c : lom (bp 1 18 e i) + lom (bq 1 18 e i) = 18
    have c : lom (bq 1 18 e i) = 18 - lom (bp 1 18 e i) := by omega
    have k := (L.orbs _ b).2.1
    --> k : lok (bq 1 18 e i) < nor (lm (lom (bq 1 18 e i)))
    rw [c, lm_bar (L.orbs _ a).1] at k
    --> k : lok (bq 1 18 e i) < nor (lm (lom (bp 1 18 e i)))
    rw [RR_Gpm J E, lgo, ← gop_eq K F J (L.orbs _ a).1 (L.orbs _ a).2.1 k, lv, if_pos rfl, lT, lph, lph, c, oo]
  by_cases a : i < bn s M e <;> by_cases b : j < bn s M e <;> simp only [bv, bR, a, b, if_true, if_false]
  --> a : i < bn s M e;  b : j < bn s M e
  --> ⊢ ((RR 0) (lv s (bp s M e i) (bq s M e i))) (lv s (bp s M e j) (bq s M e j)) = lRR s (bp s M e i) (bq s M e i) (bp s M e j) (bq s M e j)
  · obtain ⟨p, q, -⟩ := L.gd hs hM he a
    --> p : bp s M e i < sz 1;  q : bq s M e i < sz 1
    obtain ⟨r, u, -⟩ := L.gd hs hM he b
    --> r : bp s M e j < sz 1;  u : bq s M e j < sz 1
    unfold lv lRR; split_ifs
    --> h✝ : s = 1
    --> ⊢ ((RR 0) (lT (bp s M e i) (bq s M e i))) (lT (bp s M e j) (bq s M e j)) = leri (bp s M e i) (bq s M e i) (bp s M e j) (bq s M e j)
    · exact t p q r u
    --> h✝ : ¬s = 1
    --> ⊢ ((RR 0) (lT (bp s M e i) (bq s M e i) - lT (bq s M e i) (bp s M e i))) (lT (bp s M e j) (bq s M e j) - lT (bq s M e j) (bp s M e j)) = leri (bp s M e i) (bq s M e i) (bp s M e j) (bq s M e j) - leri (bp s M e i) (bq s M e i) (bq s M e j) (bp s M e j) - leri (bq s M e i) (bp s M e i) (bp s M e j) (bq s M e j) + leri (bq s M e i) (bp s M e i) (bq s M e j) (bp s M e j)
    · simp only [map_sub, LinearMap.sub_apply, t p q r u, t p q u r, t q p r u, t q p u r]; /-> ⊢ … - … - (leri (bp s M e i) (bq s M e i) (bq s M e j) (bp s M e j) - …) = leri (bp s M e i) (bq s M e i) (bp s M e j) (bq s M e j) - leri (bp s M e i) (bq s M e i) (bq s M e j) (bp s M e j) - leri (bq s M e i) (bp s M e i) (bp s M e j) (bq s M e j) + leri (bq s M e i) (bp s M e i) (bq s M e j) (bp s M e j) -/ ring
  --> a : i < bn s M e;  b : ¬j < bn s M e
  --> ⊢ ((RR 0) (lv s (bp s M e i) (bq s M e i))) (Gpm (j - bn s M e) e) = lgo (j - bn s M e) (bp s M e i) (bq s M e i)
  · rw [RR_symm]; /-> ⊢ ((RR 0) (Gpm (j - bn s M e) e)) (lv s (bp s M e i) (bq s M e i)) = … -/ exact g (bx_pos hj b) _ _ a
  --> a : ¬i < bn s M e;  b : j < bn s M e
  --> ⊢ ((RR 0) (Gpm (i - bn s M e) e)) (lv s (bp s M e j) (bq s M e j)) = lgo (i - bn s M e) (bp s M e j) (bq s M e j)
  · exact g (bx_pos hi a) _ _ b
  --> a : ¬i < bn s M e;  b : ¬j < bn s M e
  --> ⊢ ((RR 0) (Gpm (i - bn s M e) e)) (Gpm (j - bn s M e) e) = 2 * (ggp (i - bn s M e) (j - bn s M e) 0 + sgn e * ggp (i - bn s M e) (j - bn s M e) 1)
  · rw [RR_Gpm _ (eig_G _ e), Gpm, map_add, map_smul, ← ggp_eq K F, ← ggp_eq K F, mir2_zero, smul_eq_mul]
theorem block (K : KerOK) (F : Orb.Facts) {s M e} (hs : s < 3) (hM : M < 37) (he : e < 2) :
    BlockOK (bN s M e) (fun i j => RR 0 (bv s M e i) (bv s M e j)) (bZ s M e) := by
  have up : ∀ M, 18 ≤ M → M < 37 → BlockOK (bN s M e) (fun i j => RR 0 (bv s M e i) (bv s M e j)) (bZ s M e) := by
    intro M a hM
    --> hM✝ : M✝ < 37;  a : 18 ≤ M
    by_cases b : M < 25
    --> b : M < 25
    · exact (L.blk s hs M a b e he).cg fun i hi j hj => ⟨L.RR_bv K F hs hM he hi hj, rfl⟩
    --> b : ¬M < 25
    · have := L.emp s hs (M - 25) (by omega) e he
      --> this : bn s (M - 25 + 25) e = 0
      rw [show M - 25 + 25 = M by omega] at this
      --> this : bn s M e = 0
      rw [bN, this, bx, if_neg (by omega)]; /-> ⊢ BlockOK (0 + 0) (fun i j => ((RR 0) (bv s M e i)) (bv s M e j)) (bZ s M e) -/ exact fun x => ⟨x, by simp⟩
  by_cases a : 18 ≤ M
  --> a : 18 ≤ M
  · exact up M a hM
  --> a : ¬18 ≤ M
  have h := up (36 - M) (by omega) (by omega)
  --> h : BlockOK (bN s (36 - M) e) (fun i j => ((RR 0) (bv s (36 - M) e i)) (bv s (36 - M) e j)) (bZ s (36 - M) e)
  have n := (L.good s hs M hM e he).1
  --> n : bn s (36 - M) e = bn s M e
  rw [bN, bx, if_neg (by omega), add_zero] at h ⊢
  --> h : BlockOK (bn s (36 - M) e) (fun i j => ((RR 0) (bv s (36 - M) e i)) (bv s (36 - M) e j)) (bZ s (36 - M) e)
  --> ⊢ BlockOK (bn s M e) (fun i j => ((RR 0) (bv s M e i)) (bv s M e j)) (bZ s M e)
  rw [n] at h
  --> h : BlockOK (bn s M e) (fun i j => ((RR 0) (bv s (36 - M) e i)) (bv s (36 - M) e j)) (bZ s (36 - M) e)
  have ph : ∀ p < sz 1, lph (lbar p) = bar1 (lph p) := fun p hp => by
    --> p : ℕ;  hp : p < sz 1  ⊢ lph (lbar p) = bar1 (lph p)
    obtain ⟨h1, -, -, h3, h4, -⟩ := L.orbs p hp
    --> h1 : lom p < 19;  h3 : lom (lbar p) = 18 - lom p;  h4 : lok (lbar p) = lok p
    rw [lph, lph, orb_bar h1, h3, h4]
  have k : ∀ i < bn s M e, bv s (36 - M) e i = bar2 (bv s M e i) ∧ ba s (36 - M) e i = sbar (ba s M e i) ∧ bb s (36 - M) e i = sbar (bb s M e i) ∧
      sbar (sbar (ba s M e i)) = ba s M e i ∧ sbar (sbar (bb s M e i)) = bb s M e i := by
    intro i hi
    --> i : ℕ;  hi : i < bn s M e
    obtain ⟨p, q, -, -, -, -, -, z | ⟨x, y⟩⟩ := L.gd hs hM he hi
    --> p : bp s M e i < sz 1;  q : bq s M e i < sz 1;  z : M = 18
    · omega
    --> p : bp s M e i < sz 1;  q : bq s M e i < sz 1;  x : bp s (36 - M) e i = lbar (bp s M e i)
    --> y : bq s (36 - M) e i = lbar (bq s M e i)
    have B := bab hs M e i
    --> B : ba s M e i / 2 = bp s M e i ∧ ba s M e i % 2 = s / 2 ∧ bb s M e i / 2 = bq s M e i ∧ bb s M e i % 2 = (s + 1) / 2
    refine ⟨?_, ?_, ?_, (L.sb _ (by omega)).2.1, (L.sb _ (by omega)).2.1⟩
    --> ⊢ bv s (36 - M) e i = bar2 (bv s M e i)
    · simp only [bv, n, if_pos hi, x, y, lv, lT, ph _ p, ph _ q]; /-> ⊢ (if s = 1 then (tens (bar1 (lph (bp s M e i)))) (bar1 (lph (bq s M e i))) else (tens (bar1 (lph (bp s M e i)))) (bar1 (lph (bq s M e i))) - (tens (bar1 (lph (bq s M e i)))) (bar1 (lph (bp s M e i)))) = bar2 (if s = 1 then (tens (lph (bp s M e i))) (lph (bq s M e i)) else (tens (lph (bp s M e i))) (lph (bq s M e i)) - (tens (lph (bq s M e i))) (lph (bp s M e i))) -/ split_ifs <;> simp only [map_sub, bar2_tens]
    --> ⊢ ba s (36 - M) e i = sbar (ba s M e i)
    · rw [sbar, B.1, B.2.1, ba, x]
    --> ⊢ bb s (36 - M) e i = sbar (bb s M e i)
    · rw [sbar, B.2.2.1, B.2.2.2, bb, y]
  refine h.cg fun i hi j hj => ⟨by rw [(k i hi).1, (k j hj).1, RR_bar], ?_⟩
  --> i : ℕ;  hi : i < bn s M e;  j : ℕ;  hj : j < bn s M e  ⊢ bZ s M e i j = bZ s (36 - M) e i j
  simp only [bZ, n, hi, hj, and_self, if_true, k i hi, k j hj, lZA, lZ]; ring
theorem pair_sum (f : ℕ → ℕ → ℝ) (h0 : ∀ a, f a a = 0) : ∑ a ∈ range (2 * sz 1), ∑ b ∈ range (2 * sz 1), f a b =
    ∑ x ∈ bAll, ∑ i ∈ range (bn x.1 x.2.1 x.2.2), (f (ba x.1 x.2.1 x.2.2 i) (bb x.1 x.2.1 x.2.2 i) + f (bb x.1 x.2.1 x.2.2 i) (ba x.1 x.2.1 x.2.2 i)) := by
  have fd : ∀ a < 2 * sz 1, ∀ b < 2 * sz 1, a ≠ b → ∀ s M e i, a % 2 + b % 2 = s → lom (a / 2) + lom (b / 2) = M → (lpar (a / 2) + lpar (b / 2)) % 2 = e → bpos a b = i →
      i < bn s M e ∧ (ba s M e i = a ∧ bb s M e i = b ∨ ba s M e i = b ∧ bb s M e i = a) := by
    rintro a ha b hb n _ _ _ _ rfl rfl rfl rfl
    --> a : ℕ;  ha : a < 2 * sz 1;  b : ℕ;  hb : b < 2 * sz 1;  n : a ≠ b  ⊢ (long)
    by_contra k; /-> ⊢ False -/ exact absurd (((L.find a ha b hb).resolve_left n).symm.trans (if_neg k)) (by decide)
  rw [← sum_product', ← sum_subset (s₁ := (range (2 * sz 1)).offDiag) (fun x hx => by simp only [mem_offDiag, mem_product] at hx ⊢; /-> x : ℕ × ℕ;  hx : x.1 ∈ range (2 * sz 1) ∧ x.2 ∈ range (2 * sz 1) ∧ x.1 ≠ x.2  ⊢ x.1 ∈ range (2 * sz 1) ∧ x.2 ∈ range (2 * sz 1) -/ tauto)
    (fun x a b => by rw [show x.1 = x.2 by simp only [mem_offDiag, mem_product] at a b; tauto, h0]), sum_sigma',
    ← sum_fiberwise_of_maps_to (t := bAll.sigma fun x => range (bn x.1 x.2.1 x.2.2))
      (g := fun x : ℕ × ℕ => ⟨(x.1 % 2 + x.2 % 2, lom (x.1 / 2) + lom (x.2 / 2), (lpar (x.1 / 2) + lpar (x.2 / 2)) % 2), bpos x.1 x.2⟩)]
  · refine sum_congr rfl ?_
    --> ⊢ ∀ x ∈ bAll.sigma fun x => range (bn x.1 x.2.1 x.2.2), ∑ i ∈ (range (2 * sz 1)).offDiag with ⟨(i.1 % 2 + i.2 % 2, lom (i.1 / 2) + lom (i.2 / 2), (lpar (i.1 / 2) + lpar (i.2 / 2)) % 2), bpos i.1 i.2⟩ = x, f i.1 i.2 = f (ba x.fst.1 x.fst.2.1 x.fst.2.2 x.snd) (bb x.fst.1 x.fst.2.1 x.fst.2.2 x.snd) + f (bb x.fst.1 x.fst.2.1 x.fst.2.2 x.snd) (ba x.fst.1 x.fst.2.1 x.fst.2.2 x.snd)
    rintro ⟨⟨s, M, e⟩, i⟩ h
    --> i s M e : ℕ;  h : ⟨(s, M, e), i⟩ ∈ bAll.sigma fun x => range (bn x.1 x.2.1 x.2.2)  ⊢ (long)
    simp only [mem_sigma, mem_bAll, mem_range] at h
    --> h : (s < 3 ∧ M < 37 ∧ e < 2) ∧ i < bn s M e  ⊢ (long)
    obtain ⟨⟨hs, hM, he⟩, hi⟩ := h
    --> hi : i < bn s M e;  hs : s < 3;  hM : M < 37;  he : e < 2  ⊢ (long)
    obtain ⟨p, q, g1, g2, g3, g4, g5, -⟩ := L.gd hs hM he hi
    --> p : bp s M e i < sz 1;  q : bq s M e i < sz 1;  g1 : lom (bp s M e i) + lom (bq s M e i) = M
    --> g2 : (lpar (bp s M e i) + lpar (bq s M e i)) % 2 = e;  g3 : ba s M e i ≠ bb s M e i
    --> g4 : bpos (ba s M e i) (bb s M e i) = i;  g5 : bpos (bb s M e i) (ba s M e i) = i  ⊢ (long)
    obtain ⟨b1, b2, b3, b4⟩ := bab hs M e i
    --> b1 : ba s M e i / 2 = bp s M e i;  b2 : ba s M e i % 2 = s / 2;  b3 : bb s M e i / 2 = bq s M e i
    --> b4 : bb s M e i % 2 = (s + 1) / 2  ⊢ (long)
    refine Eq.trans (sum_congr ?_ fun _ _ => rfl) (sum_pair (a := (ba s M e i, bb s M e i)) (b := (bb s M e i, ba s M e i)) (f := fun x => f x.1 x.2) (by simp [g3]))
    --> ⊢ {i_1 ∈ (range (2 * sz 1)).offDiag | ⟨(i_1.1 % 2 + i_1.2 % 2, lom (i_1.1 / 2) + lom (i_1.2 / 2), (lpar (i_1.1 / 2) + lpar (i_1.2 / 2)) % 2), bpos i_1.1 i_1.2⟩ = ⟨(s, M, e), i⟩} = {(ba s M e i, bb s M e i), (bb s M e i, ba s M e i)}
    ext ⟨a, b⟩
    --> a b : ℕ  ⊢ (a, b) ∈ … ↔ (a, b) ∈ …
    simp only [mem_filter, mem_offDiag, mem_range, Sigma.mk.injEq, Prod.mk.injEq, heq_eq_eq, mem_insert, mem_singleton]
    --> ⊢ (a < 2 * sz 1 ∧ b < 2 * sz 1 ∧ a ≠ b) ∧ (a % 2 + b % 2 = s ∧ lom (a / 2) + lom (b / 2) = M ∧ (lpar (a / 2) + lpar (b / 2)) % 2 = e) ∧ bpos a b = i ↔ a = ba s M e i ∧ b = bb s M e i ∨ a = bb s M e i ∧ b = ba s M e i
    constructor
    --> ⊢ (a < 2 * sz 1 ∧ b < 2 * sz 1 ∧ a ≠ b) ∧ (a % 2 + b % 2 = s ∧ lom (a / 2) + lom (b / 2) = M ∧ (lpar (a / 2) + lpar (b / 2)) % 2 = e) ∧ bpos a b = i → a = ba s M e i ∧ b = bb s M e i ∨ a = bb s M e i ∧ b = ba s M e i
    · rintro ⟨⟨ha, hb, n⟩, ⟨x, y, z⟩, w⟩; have := (fd a ha b hb n s M e i x y z w).2; /-> ha : a < 2 * sz 1;  hb : b < 2 * sz 1;  n : a ≠ b;  w : bpos a b = i;  x : a % 2 + b % 2 = s;  y : lom (a / 2) + lom (b / 2) = M;  z : (lpar (a / 2) + lpar (b / 2)) % 2 = e;  this : ba s M e i = a ∧ bb s M e i = b ∨ ba s M e i = b ∧ bb s M e i = a -/ omega
    --> ⊢ … → (a < 2 * sz 1 ∧ b < 2 * sz 1 ∧ a ≠ b) ∧ (a % 2 + b % 2 = s ∧ lom (a / 2) + lom (b / 2) = M ∧ (lpar (a / 2) + lpar (b / 2)) % 2 = e) ∧ bpos a b = i
    · rintro (⟨rfl, rfl⟩ | ⟨rfl, rfl⟩) <;> rw [b1, b3] <;> omega
  --> ⊢ ∀ i ∈ (range (2 * sz 1)).offDiag, ⟨(i.1 % 2 + i.2 % 2, lom (i.1 / 2) + lom (i.2 / 2), (lpar (i.1 / 2) + lpar (i.2 / 2)) % 2), bpos i.1 i.2⟩ ∈ bAll.sigma fun x => range (bn x.1 x.2.1 x.2.2)
  · rintro ⟨a, b⟩ h
    --> a b : ℕ;  h : (a, b) ∈ (range (2 * sz 1)).offDiag
    --> ⊢ ⟨((a, b).1 % 2 + (a, b).2 % 2, lom ((a, b).1 / 2) + lom ((a, b).2 / 2), (lpar ((a, b).1 / 2) + lpar ((a, b).2 / 2)) % 2), bpos (a, b).1 (a, b).2⟩ ∈ …
    simp only [mem_offDiag, mem_range] at h
    --> h : a < 2 * sz 1 ∧ b < 2 * sz 1 ∧ a ≠ b
    simp only [mem_sigma, mem_bAll, mem_range]
    --> ⊢ (a % 2 + b % 2 < 3 ∧ lom (a / 2) + lom (b / 2) < 37 ∧ (lpar (a / 2) + lpar (b / 2)) % 2 < 2) ∧ bpos a b < bn (a % 2 + b % 2) (lom (a / 2) + lom (b / 2)) ((lpar (a / 2) + lpar (b / 2)) % 2)
    have := (L.orbs (a / 2) (by omega)).1; have := (L.orbs (b / 2) (by omega)).1
    --> this✝ : lom (a / 2) < 19;  this : lom (b / 2) < 19
    exact ⟨by omega, (fd a h.1 b h.2.1 h.2.2 _ _ _ _ rfl rfl rfl rfl).1⟩
theorem code {s M e i} (h : (s, M, e) ∈ bAll) (hi : i < bn s M e) :
    (lch (ba s M e i) + lch (bb s M e i)) % 2048 = M + 128 * s + 1024 * e ∧ (lch (bb s M e i) + lch (ba s M e i)) % 2048 = M + 128 * s + 1024 * e := by
  obtain ⟨hs, hM, he⟩ := mem_bAll.1 h
  --> hs : s < 3;  hM : M < 37;  he : e < 2
  obtain ⟨-, -, g1, g2, -⟩ := L.gd hs hM he hi
  --> g1 : lom (bp s M e i) + lom (bq s M e i) = M;  g2 : (lpar (bp s M e i) + lpar (bq s M e i)) % 2 = e
  simp only [lch, bab hs M e i]; /-> ⊢ (lom (bp s M e i) + 128 * (s / 2) + 1024 * lpar (bp s M e i) + (lom (bq s M e i) + 128 * ((s + 1) / 2) + 1024 * lpar (bq s M e i))) % 2048 = M + 128 * s + 1024 * e ∧ (lom (bq s M e i) + 128 * ((s + 1) / 2) + 1024 * lpar (bq s M e i) + (lom (bp s M e i) + 128 * (s / 2) + 1024 * lpar (bp s M e i))) % 2048 = M + 128 * s + 1024 * e -/ omega
theorem pair_sum2 {s M e} (h : (s, M, e) ∈ bAll) (f : ℕ → ℕ → ℝ) (h0 : ∀ a, f a a = 0) :
    ∑ a ∈ range (2 * sz 1), ∑ b ∈ range (2 * sz 1), (if M + 128 * s + 1024 * e = (lch a + lch b) % 2048 then f a b else 0) =
    ∑ i ∈ range (bn s M e), (f (ba s M e i) (bb s M e i) + f (bb s M e i) (ba s M e i)) := by
  rw [L.pair_sum _ (by simp [h0]), sum_eq_single_of_mem _ h]
  · exact rsum fun i hi => by simp only [L.code h hi, if_true]
  --> ⊢ ∀ b ∈ bAll, b ≠ (s, M, e) → ∑ i ∈ range (bn b.1 b.2.1 b.2.2), ((if M + 128 * s + 1024 * e = (lch (ba b.1 b.2.1 b.2.2 i) + lch (bb b.1 b.2.1 b.2.2 i)) % 2048 then f (ba b.1 b.2.1 b.2.2 i) (bb b.1 b.2.1 b.2.2 i) else 0) + if M + 128 * s + 1024 * e = (lch (bb b.1 b.2.1 b.2.2 i) + lch (ba b.1 b.2.1 b.2.2 i)) % 2048 then f (bb b.1 b.2.1 b.2.2 i) (ba b.1 b.2.1 b.2.2 i) else 0) = 0
  · rintro ⟨t, N, d⟩ k n
    --> t N d : ℕ;  k : (t, N, d) ∈ bAll;  n : (t, N, d) ≠ (s, M, e)  ⊢ (long)
    refine sum_eq_zero fun i hi => ?_
    --> i : ℕ;  hi : i ∈ range (bn (t, N, d).1 (t, N, d).2.1 (t, N, d).2.2)  ⊢ (long)
    have : M + 128 * s + 1024 * e ≠ N + 128 * t + 1024 * d := by
      simp only [mem_bAll, ne_eq, Prod.mk.injEq] at h k n; /-> h : s < 3 ∧ M < 37 ∧ e < 2;  k : t < 3 ∧ N < 37 ∧ d < 2;  n : ¬(t = s ∧ N = M ∧ d = e) -/ omega
    simp only [L.code k (mem_range.1 hi), if_neg this, add_zero]
theorem quad_sum (G : ℕ → ℕ → ℕ → ℕ → ℝ) (h1 : ∀ a b c d, G b a c d = -G a b c d) (h2 : ∀ a b c d, G a b d c = -G a b c d) :
    ∑ a ∈ range (2 * sz 1), ∑ b ∈ range (2 * sz 1), ∑ c ∈ range (2 * sz 1), ∑ d ∈ range (2 * sz 1), (if (lch a + lch b) % 2048 = (lch c + lch d) % 2048 then lZ a b c d * G a b c d else 0) =
    ∑ s ∈ range 3, ∑ x ∈ range 37 ×ˢ range 2, ∑ i ∈ range (bn s x.1 x.2), ∑ j ∈ range (bn s x.1 x.2),
      lZA (ba s x.1 x.2 i) (bb s x.1 x.2 i) (ba s x.1 x.2 j) (bb s x.1 x.2 j) * G (ba s x.1 x.2 i) (bb s x.1 x.2 i) (ba s x.1 x.2 j) (bb s x.1 x.2 j) := by
  have z1 : ∀ a c d, G a a c d = 0 := fun a c d => by linarith [h1 a a c d]
  have z2 : ∀ a b c, G a b c c = 0 := fun a b c => by linarith [h2 a b c c]
  rw [L.pair_sum _ (by simp [z1]), bAll, sum_product]
  refine sum_congr rfl fun s hs => sum_congr rfl ?_
  --> s : ℕ;  hs : s ∈ range 3  ⊢ (long)
  rintro ⟨M, e⟩ hx
  --> M e : ℕ;  hx : (M, e) ∈ range 37 ×ˢ range 2  ⊢ (long)
  have h : (s, M, e) ∈ bAll := mem_product.2 ⟨hs, hx⟩
  refine rsum fun i hi => ?_
  --> i : ℕ;  hi : i < bn (s, M, e).1 (s, M, e).2.1 (s, M, e).2.2  ⊢ (long)
  simp only [L.code h hi]
  rw [L.pair_sum2 h _ (by simp [z2]), L.pair_sum2 h _ (by simp [z2]), ← sum_add_distrib]
  refine rsum fun j _ => ?_
  --> j : ℕ;  x✝ : j < bn s M e  ⊢ (long)
  simp only [h1 (ba s M e i) (bb s M e i), h2 _ _ (ba s M e j) (bb s M e j), lZA]; ring
theorem reidx (f : ℕ → ℕ → ℕ → ℝ) : ∑ a ∈ range (2 * sz 1), f (a % 2) (lom (a / 2)) (lok (a / 2)) = ∑ s ∈ range 2, ∑ m ∈ range 19, ∑ k ∈ range (nor (lm m)), f s m k := by
  rw [sum_mul_rng, sum_comm]; refine rsum fun s hs => ?_
  --> s : ℕ;  hs : s < 2
  --> ⊢ ∑ x ∈ range (sz 1), f ((2 * x + s) % 2) (lom ((2 * x + s) / 2)) (lok ((2 * x + s) / 2)) = …
  rw [sum_sigma']
  --> ⊢ … = ∑ x ∈ (range 19).sigma fun m => range (nor (lm m)), f s x.fst x.snd
  refine sum_bij (fun p _ => ⟨lom p, lok p⟩) (fun p hp => ?_) (fun p hp q hq h => ?_) ?_ fun p _ => ?_
  --> p : ℕ;  hp : p ∈ range (sz 1)  ⊢ ⟨lom p, lok p⟩ ∈ (range 19).sigma fun m => range (nor (lm m))
  · have := L.orbs p (mem_range.1 hp); simp only [mem_sigma, mem_range]; /-> this : lom p < 19 ∧ lok p < nor (lm (lom p)) ∧ lbar p < sz 1 ∧ lom (lbar p) = 18 - lom p ∧ lok (lbar p) = lok p ∧ ∀ q < sz 1, p = q ∨ lom p ≠ lom q ∨ lok p ≠ lok q  ⊢ lom p < 19 ∧ lok p < nor (lm (lom p)) -/ exact ⟨this.1, this.2.1⟩
  --> p : ℕ;  hp : p ∈ range (sz 1);  q : ℕ;  hq : q ∈ range (sz 1);  h : ⟨lom p, lok p⟩ = ⟨lom q, lok q⟩
  --> ⊢ p = q
  · simp only [Sigma.mk.injEq, heq_eq_eq] at h; /-> h : lom p = lom q ∧ lok p = lok q -/ exact L.inj (mem_range.1 hp) (mem_range.1 hq) h.1 h.2
  --> ⊢ ∀ b ∈ (range 19).sigma fun m => range (nor (lm m)), ∃ a, ∃ (_ : a ∈ range (sz 1)), ⟨lom a, lok a⟩ = b
  · rintro ⟨m, k⟩ h
    --> m k : ℕ;  h : ⟨m, k⟩ ∈ (range 19).sigma fun m => range (nor (lm m))
    --> ⊢ ∃ a, ∃ (_ : a ∈ range (sz 1)), ⟨lom a, lok a⟩ = ⟨m, k⟩
    simp only [mem_sigma, mem_range] at h
    --> h : m < 19 ∧ k < nor (lm m)
    obtain ⟨p, hp, rfl, rfl⟩ := L.onto m h.1 k h.2; /-> p : ℕ;  hp : p < sz 1;  h : lom p < 19 ∧ lok p < nor (lm (lom p))  ⊢ ∃ a, ∃ (_ : a ∈ range (sz 1)), ⟨lom a, lok a⟩ = ⟨lom p, lok p⟩ -/ exact ⟨p, mem_range.2 hp, rfl⟩
  --> p : ℕ;  x✝ : p ∈ range (sz 1)
  --> ⊢ f ((2 * p + s) % 2) (lom ((2 * p + s) / 2)) (lok ((2 * p + s) / 2)) = f s ⟨lom p, lok p⟩.fst ⟨lom p, lok p⟩.snd
  · rw [show (2 * p + s) % 2 = s by omega, show (2 * p + s) / 2 = p by omega]
end LOK
namespace Sys
variable {E : Type} [AddCommGroup E] [Module ℝ E] (S : Sys E)
def al (a : ℕ) : E →ₗ[ℝ] E := S.a (a % 2) (lph (a / 2))
def Gam (a b c d : ℕ) : ℝ := S.B (S.al b (S.al a S.v)) (S.al d (S.al c S.v))
def car (L : LOK) (F : Orb.Facts) : Car (2 * sz 1) E where
  B := S.B
  a p := S.al p
  c p := S.c (p.1 % 2) (lph (p.1 / 2))
  N := S.N
  v := S.v
  symm := S.symm
  pos := S.pos
  adj _ := S.adj _ _
  aa _ _ := S.aa _ _ _ _
  cc _ _ := S.cc _ _ _ _
  ac p q x := by
    --> ⊢ (S.al ↑p) (((S.c (↑q % 2)) (lph (↑q / 2))) x) = (if p = q then x else 0) - ((S.c (↑q % 2)) (lph (↑q / 2))) ((S.al ↑p) x)
    have hp : p.1 / 2 < sz 1 := by omega
    have hq : q.1 / 2 < sz 1 := by omega
    have o : SS (lph (p.1 / 2)) (lph (q.1 / 2)) = if p.1 / 2 = q.1 / 2 then 1 else 0 := by
      rw [lph, lph, orb_on F (L.ok hp).1 (L.ok hp).2.1 (L.ok hp).2.2 (L.ok hq).2.2]
      --> ⊢ (if lom (↑p / 2) = lom (↑q / 2) ∧ lok (↑p / 2) = lok (↑q / 2) then 1 else 0) = if ↑p / 2 = ↑q / 2 then 1 else 0
      exact if_congr ⟨fun h => L.inj hp hq h.1 h.2, fun h => by simp [h]⟩ rfl rfl
    rw [al, S.ac, o]; simp only [Fin.ext_iff]; /-> ⊢ (if ↑p % 2 = ↑q % 2 then if ↑p / 2 = ↑q / 2 then 1 else 0 else 0) • x - ((S.c (↑q % 2)) (lph (↑q / 2))) (((S.a (↑p % 2)) (lph (↑p / 2))) x) = (if ↑p = ↑q then x else 0) - ((S.c (↑q % 2)) (lph (↑q / 2))) (((S.a (↑p % 2)) (lph (↑p / 2))) x) -/ split_ifs <;> first | omega | simp
  Npos := S.Npos
  Na s _ := S.Na s _ _
  Nc s _ := S.Nc s _ _
  Nv := fun s hs => (S.Nv s hs).trans (by congr 1; unfold sN0 sN; /-> ⊢ (if s = 0 then 6 else 4) = ↑(if s = 0 then 6 else 4) -/ split_ifs <;> simp)
  one := S.one
theorem blk_val {s} (hs : s < 3) (M e) : ∑ i ∈ range (bN s M e), ∑ j ∈ range (bN s M e), bZ s M e i j * S.B (S.a2 (s / 2) ((s + 1) / 2) (bv s M e i)) (S.a2 (s / 2) ((s + 1) / 2) (bv s M e j)) =
    (if s = 1 then 1 else 2) * ∑ i ∈ range (bn s M e), ∑ j ∈ range (bn s M e), lZA (ba s M e i) (bb s M e i) (ba s M e j) (bb s M e j) * S.Gam (ba s M e i) (bb s M e i) (ba s M e j) (bb s M e j) -
    ∑ j ∈ range (bx s M), 0.5 / gN j * S.B (S.a2 (s / 2) ((s + 1) / 2) (Gpm j e)) (S.a2 (s / 2) ((s + 1) / 2) (Gpm j e)) := by
  have v : ∀ i < bn s M e, S.a2 (s / 2) ((s + 1) / 2) (bv s M e i) = (if s = 1 then 1 else 2 : ℝ) • S.al (bb s M e i) (S.al (ba s M e i) S.v) := by
    intro i hi
    --> i : ℕ;  hi : i < bn s M e
    simp only [bv, if_pos hi, al, bab hs M e i, lv, lT]; split_ifs
    --> h✝ : s = 1
    --> ⊢ (S.a2 (s / 2) ((s + 1) / 2)) ((tens (lph (bp s M e i))) (lph (bq s M e i))) = 1 • ((S.a ((s + 1) / 2)) (lph (bq s M e i))) (((S.a (s / 2)) (lph (bp s M e i))) S.v)
    · rw [S.a2_tens, one_smul]
    --> h✝ : ¬s = 1
    --> ⊢ (S.a2 (s / 2) ((s + 1) / 2)) ((tens (lph (bp s M e i))) (lph (bq s M e i)) - (tens (lph (bq s M e i))) (lph (bp s M e i))) = 2 • ((S.a ((s + 1) / 2)) (lph (bq s M e i))) (((S.a (s / 2)) (lph (bp s M e i))) S.v)
    · rw [map_sub, S.a2_tens, S.a2_tens, show (s + 1) / 2 = s / 2 by omega, S.aa _ (lph (bp s M e i)), two_smul, sub_neg_eq_add]
  rw [bN, sum_range_add, sub_eq_add_neg, mul_sum, ← sum_neg_distrib]
  refine congrArg₂ _ (rsum fun i hi => ?_) (rsum fun i hi => ?_)
  --> i : ℕ;  hi : i < bn s M e  ⊢ ∑ j ∈ range (bn s M e + bx s M), … = (if s = 1 then 1 else 2) * …
  · rw [sum_range_add, sum_eq_zero (s := range (bx s M)), add_zero, mul_sum]
    --> ⊢ ∑ x ∈ range (bn s M e), bZ s M e i x * … ((S.a2 (s / 2) ((s + 1) / 2)) (bv s M e x)) = ∑ i_1 ∈ range (bn s M e), (if s = 1 then 1 else 2) * (lZA (ba s M e i) (bb s M e i) (ba s M e i_1) (bb s M e i_1) * S.Gam (ba s M e i) (bb s M e i) (ba s M e i_1) (bb s M e i_1))
    · refine rsum fun j hj => ?_
      --> j : ℕ;  hj : j < bn s M e
      --> ⊢ bZ s M e i j * … ((S.a2 (s / 2) ((s + 1) / 2)) (bv s M e j)) = (if s = 1 then 1 else 2) * (lZA (ba s M e i) (bb s M e i) (ba s M e j) (bb s M e j) * S.Gam (ba s M e i) (bb s M e i) (ba s M e j) (bb s M e j))
      simp only [v i hi, v j hj, bZ, hi, hj, and_self, if_true, map_smul, LinearMap.smul_apply, smul_eq_mul, Gam]; /-> ⊢ (if s = 1 then 1 else 0.5) * … * ((if s = 1 then 1 else 2) * ((if s = 1 then 1 else 2) * (S.B ((S.al (bb s M e i)) ((S.al (ba s M e i)) S.v))) ((S.al (bb s M e j)) ((S.al (ba s M e j)) S.v)))) = (if s = 1 then 1 else 2) * (lZA (ba s M e i) (bb s M e i) (ba s M e j) (bb s M e j) * (S.B ((S.al (bb s M e i)) ((S.al (ba s M e i)) S.v))) ((S.al (bb s M e j)) ((S.al (ba s M e j)) S.v))) -/ split_ifs <;> ring
    --> ⊢ ∀ x ∈ range (bx s M), bZ s M e i (bn s M e + x) * … ((S.a2 (s / 2) ((s + 1) / 2)) (bv s M e (bn s M e + x))) = 0
    · intro j _; simp only [bZ]; /-> j : ℕ;  a✝ : j ∈ range (bx s M)  ⊢ (if i < bn s M e ∧ bn s M e + j < bn s M e then (if s = 1 then 1 else 0.5) * lZA (ba s M e i) (bb s M e i) (ba s M e (bn s M e + j)) (bb s M e (bn s M e + j)) else if i = bn s M e + j then -0.5 / gN (i - bn s M e) else 0) * … ((S.a2 (s / 2) ((s + 1) / 2)) (bv s M e (bn s M e + j))) = 0 -/ rw [if_neg (by omega), if_neg (by omega), zero_mul]
  --> i : ℕ;  hi : i < bx s M
  --> ⊢ ∑ j ∈ range (bn s M e + bx s M), bZ s M e (bn s M e + i) j * (S.B ((S.a2 (s / 2) ((s + 1) / 2)) (bv s M e (bn s M e + i)))) … = -(0.5 / gN i * (S.B ((S.a2 (s / 2) ((s + 1) / 2)) (Gpm i e))) ((S.a2 (s / 2) ((s + 1) / 2)) (Gpm i e)))
  · rw [sum_eq_single_of_mem (bn s M e + i) (mem_range.2 (by omega))]
    --> ⊢ bZ s M e (bn s M e + i) (bn s M e + i) * … ((S.a2 (s / 2) ((s + 1) / 2)) (bv s M e (bn s M e + i))) = …
    · have : ¬ bn s M e + i < bn s M e := by omega
      simp only [bZ, bv, this, and_self, if_false, if_true, Nat.add_sub_cancel_left]; /-> ⊢ -0.5 / gN i * … = -(0.5 / gN i * (S.B ((S.a2 (s / 2) ((s + 1) / 2)) (Gpm i e))) ((S.a2 (s / 2) ((s + 1) / 2)) (Gpm i e))) -/ ring
    --> ⊢ ∀ b ∈ range (bn s M e + bx s M), b ≠ bn s M e + i → bZ s M e (bn s M e + i) b * … ((S.a2 (s / 2) ((s + 1) / 2)) (bv s M e b)) = 0
    · intro j _ n; simp only [bZ]; /-> j : ℕ;  a✝ : j ∈ range (bn s M e + bx s M);  n : j ≠ bn s M e + i  ⊢ (if bn s M e + i < bn s M e ∧ j < bn s M e then (if s = 1 then 1 else 0.5) * lZA (ba s M e (bn s M e + i)) (bb s M e (bn s M e + i)) (ba s M e j) (bb s M e j) else if bn s M e + i = j then -0.5 / gN (bn s M e + i - bn s M e) else 0) * … ((S.a2 (s / 2) ((s + 1) / 2)) (bv s M e j)) = 0 -/ rw [if_neg (by omega), if_neg (by omega), zero_mul]
theorem lower (L : LOK) (K : KerOK) (F : Orb.Facts) (G : Gem.Facts) (O : One.Facts) (Q : ℕ → ℕ → ℝ) (hP : ∀ s t, S.Pair s t (Q s t)) :
    -2 * sC (2 * sz 1) - 0.000004 ≤ ∑ s ∈ range 2, ∑ m ∈ range 19, ∑ a ∈ range (onb (lm m)), ∑ b ∈ range (onb (lm m)), oH (lm m) a b * S.B (S.a s (oPhi m a) S.v) (S.a s (oPhi m b) S.v) +
      (Q 0 0 / 2 + Q 0 1 + Q 1 1 / 2) := by
  have B := fun s (hs : s < 3) => S.blocks (hP (s / 2) ((s + 1) / 2)) (range 37 ×ˢ range 2) (fun x => bN s x.1 x.2) (fun x => bZ s x.1 x.2) (fun x => bv s x.1 x.2)
    (fun b hb c hc n i hi j hj => by
      --> s : ℕ;  hs : s < 3;  b : ℕ × ℕ;  hb : b ∈ range 37 ×ˢ range 2;  c : ℕ × ℕ
      --> hc : c ∈ range 37 ×ˢ range 2;  n : b ≠ c;  i : ℕ;  hi : i < bN s b.1 b.2;  j : ℕ
      --> hj : j < bN s c.1 c.2  ⊢ ((RR 0) (bv s b.1 b.2 i)) (bv s c.1 c.2 j) = 0
      simp only [mem_product, mem_range] at hb hc
      --> hb : b.1 < 37 ∧ b.2 < 2;  hc : c.1 < 37 ∧ c.2 < 2
      exact (L.eig hs hb.1 hb.2 hi).orth (L.eig hs hc.1 hc.2 hj) hb.2 hc.2 n)
    fun b hb => by simp only [mem_product, mem_range] at hb; /-> s : ℕ;  hs : s < 3;  b : ℕ × ℕ;  hb : b.1 < 37 ∧ b.2 < 2  ⊢ BlockOK (bN s b.1 b.2) (fun i j => ((RR 0) (bv s b.1 b.2 i)) (bv s b.1 b.2 j)) (bZ s b.1 b.2) -/ exact L.block K F hs hb.1 hb.2
  --> B : ∀ s < 3, ∑ b ∈ range 37 ×ˢ range 2, ∑ i ∈ range (bN s b.1 b.2), ∑ j ∈ range (bN s b.1 b.2), bZ s b.1 b.2 i j * (S.B ((S.a2 (s / 2) ((s + 1) / 2)) (bv s b.1 b.2 i))) ((S.a2 (s / 2) ((s + 1) / 2)) (bv s b.1 b.2 j)) ≤ Q (s / 2) ((s + 1) / 2)
  have T := L.quad_sum S.Gam (fun a b c d => by simp only [Gam, al]; rw [S.aa (a % 2)]; /-> a b c d : ℕ  ⊢ (S.B (-((S.a (b % 2)) (lph (b / 2))) (((S.a (a % 2)) (lph (a / 2))) S.v))) (((S.a (d % 2)) (lph (d / 2))) (((S.a (c % 2)) (lph (c / 2))) S.v)) = -(S.B (((S.a (b % 2)) (lph (b / 2))) (((S.a (a % 2)) (lph (a / 2))) S.v))) (((S.a (d % 2)) (lph (d / 2))) (((S.a (c % 2)) (lph (c / 2))) S.v)) -/ simp only [map_neg, LinearMap.neg_apply])
    fun a b c d => by simp only [Gam, al]; rw [S.aa (c % 2)]; /-> a b c d : ℕ  ⊢ (S.B (((S.a (b % 2)) (lph (b / 2))) (((S.a (a % 2)) (lph (a / 2))) S.v))) (-((S.a (d % 2)) (lph (d / 2))) (((S.a (c % 2)) (lph (c / 2))) S.v)) = -(S.B (((S.a (b % 2)) (lph (b / 2))) (((S.a (a % 2)) (lph (a / 2))) S.v))) (((S.a (d % 2)) (lph (d / 2))) (((S.a (c % 2)) (lph (c / 2))) S.v)) -/ simp only [map_neg]
  have b0 := B 0 (by omega); have b1 := B 1 (by omega); have b2 := B 2 (by omega)
  --> b0 : ∑ b ∈ range 37 ×ˢ range 2, ∑ i ∈ range (bN 0 b.1 b.2), ∑ j ∈ range (bN 0 b.1 b.2), bZ 0 b.1 b.2 i j * (S.B ((S.a2 (0 / 2) ((0 + 1) / 2)) (bv 0 b.1 b.2 i))) ((S.a2 (0 / 2) ((0 + 1) / 2)) (bv 0 b.1 b.2 j)) ≤ Q (0 / 2) ((0 + 1) / 2)
  --> b1 : ∑ b ∈ range 37 ×ˢ range 2, ∑ i ∈ range (bN 1 b.1 b.2), ∑ j ∈ range (bN 1 b.1 b.2), bZ 1 b.1 b.2 i j * (S.B ((S.a2 (1 / 2) ((1 + 1) / 2)) (bv 1 b.1 b.2 i))) ((S.a2 (1 / 2) ((1 + 1) / 2)) (bv 1 b.1 b.2 j)) ≤ Q (1 / 2) ((1 + 1) / 2)
  --> b2 : ∑ b ∈ range 37 ×ˢ range 2, ∑ i ∈ range (bN 2 b.1 b.2), ∑ j ∈ range (bN 2 b.1 b.2), bZ 2 b.1 b.2 i j * (S.B ((S.a2 (2 / 2) ((2 + 1) / 2)) (bv 2 b.1 b.2 i))) ((S.a2 (2 / 2) ((2 + 1) / 2)) (bv 2 b.1 b.2 j)) ≤ Q (2 / 2) ((2 + 1) / 2)
  rw [sum_congr rfl fun (x : ℕ × ℕ) _ => S.blk_val (s := 0) (by omega) x.1 x.2, sum_sub_distrib, ← mul_sum] at b0
  rw [sum_congr rfl fun (x : ℕ × ℕ) _ => S.blk_val (s := 1) (by omega) x.1 x.2, sum_sub_distrib, ← mul_sum] at b1
  rw [sum_congr rfl fun (x : ℕ × ℕ) _ => S.blk_val (s := 2) (by omega) x.1 x.2, sum_sub_distrib, ← mul_sum] at b2
  have x1 : ∀ f : ℕ → ℕ → ℝ, ∑ x ∈ range 37 ×ˢ range 2, ∑ j ∈ range (bx 1 x.1), f j x.2 = ∑ e ∈ range 2, ∑ j ∈ range 2, f j e := fun f => by
    --> f : ℕ → ℕ → ℝ
    --> ⊢ ∑ x ∈ range 37 ×ˢ range 2, ∑ j ∈ range (bx 1 x.1), f j x.2 = ∑ e ∈ range 2, ∑ j ∈ range 2, f j e
    rw [sum_product, sum_eq_single_of_mem 18 (by decide)]
    --> ⊢ ∑ y ∈ range 2, ∑ j ∈ range (bx 1 (18, y).1), f j (18, y).2 = ∑ e ∈ range 2, ∑ j ∈ range 2, f j e
    · rfl
    --> ⊢ ∀ b ∈ range 37, b ≠ 18 → ∑ y ∈ range 2, ∑ j ∈ range (bx 1 (b, y).1), f j (b, y).2 = 0
    · intro M _ n; /-> M : ℕ;  a✝ : M ∈ range 37;  n : M ≠ 18  ⊢ ∑ y ∈ range 2, ∑ j ∈ range (bx 1 (M, y).1), f j (M, y).2 = 0 -/ simp [bx, n]
  rw [x1 fun j e => 0.5 / gN j * S.B (S.a2 (1 / 2) ((1 + 1) / 2) (Gpm j e)) (S.a2 (1 / 2) ((1 + 1) / 2) (Gpm j e))] at b1
  simp only [bx, Nat.reduceDiv, Nat.reduceAdd, Nat.reduceEqDiff, zero_ne_one, false_and, if_false, if_true, range_zero, sum_empty, sum_const_zero] at b0 b1 b2
  --> b0 : 2 * ∑ i ∈ range 37 ×ˢ range 2, ∑ i_1 ∈ range (bn 0 i.1 i.2), ∑ j ∈ range (bn 0 i.1 i.2), lZA (ba 0 i.1 i.2 i_1) (bb 0 i.1 i.2 i_1) (ba 0 i.1 i.2 j) (bb 0 i.1 i.2 j) * S.Gam (ba 0 i.1 i.2 i_1) (bb 0 i.1 i.2 i_1) (ba 0 i.1 i.2 j) (bb 0 i.1 i.2 j) - 0 ≤ Q 0 0
  --> b1 : 1 * ∑ i ∈ range 37 ×ˢ range 2, ∑ i_1 ∈ range (bn 1 i.1 i.2), ∑ j ∈ range (bn 1 i.1 i.2), lZA (ba 1 i.1 i.2 i_1) (bb 1 i.1 i.2 i_1) (ba 1 i.1 i.2 j) (bb 1 i.1 i.2 j) * S.Gam (ba 1 i.1 i.2 i_1) (bb 1 i.1 i.2 i_1) (ba 1 i.1 i.2 j) (bb 1 i.1 i.2 j) - ∑ x ∈ range 2, ∑ x_1 ∈ range 2, 0.5 / gN x_1 * (S.B ((S.a2 0 1) (Gpm x_1 x))) ((S.a2 0 1) (Gpm x_1 x)) ≤ Q 0 1
  --> b2 : 2 * ∑ i ∈ range 37 ×ˢ range 2, ∑ i_1 ∈ range (bn 2 i.1 i.2), ∑ j ∈ range (bn 2 i.1 i.2), lZA (ba 2 i.1 i.2 i_1) (bb 2 i.1 i.2 i_1) (ba 2 i.1 i.2 j) (bb 2 i.1 i.2 j) * S.Gam (ba 2 i.1 i.2 i_1) (bb 2 i.1 i.2 i_1) (ba 2 i.1 i.2 j) (bb 2 i.1 i.2 j) - 0 ≤ Q 1 1
  rw [sum_range_succ _ 2, sum_range_succ _ 1, sum_range_one] at T
  have s := (S.car L F).sos_tw lch (fun a b => S.B (S.al a S.v) (S.al b S.v)) S.Gam (fun _ _ => rfl) fun _ _ _ _ => rfl
  have s1 := s (fun a => a) fun a h => ⟨h, rfl, rfl⟩
  --> s1 : 0 ≤ (sC (2 * sz 1) + ∑ a ∈ range (2 * sz 1), ∑ b ∈ range (2 * sz 1), sH a b * if lch a % 2048 = lch b % 2048 then (S.B ((S.al a) S.v)) ((S.al b) S.v) else 0) + ∑ a ∈ range (2 * sz 1), ∑ b ∈ range (2 * sz 1), ∑ c ∈ range (2 * sz 1), ∑ d ∈ range (2 * sz 1), sZ a b c d * if (lch a + lch b) % 2048 = (lch c + lch d) % 2048 then S.Gam a b c d else 0
  have s2 := s sbar L.sb
  --> s2 : 0 ≤ (sC (2 * sz 1) + ∑ a ∈ range (2 * sz 1), ∑ b ∈ range (2 * sz 1), sH (sbar a) (sbar b) * if lch a % 2048 = lch b % 2048 then (S.B ((S.al a) S.v)) ((S.al b) S.v) else 0) + ∑ a ∈ range (2 * sz 1), ∑ b ∈ range (2 * sz 1), ∑ c ∈ range (2 * sz 1), ∑ d ∈ range (2 * sz 1), sZ (sbar a) (sbar b) (sbar c) (sbar d) * if (lch a + lch b) % 2048 = (lch c + lch d) % 2048 then S.Gam a b c d else 0
  have g := S.gram L.psdH fun a => S.al a S.v
  --> g : 0 ≤ ∑ a ∈ range (2 * sz 1), ∑ b ∈ range (2 * sz 1), lH a b * (S.B ((S.al a) S.v)) ((S.al b) S.v)
  have u : ∀ (p : Prop) [Decidable p] (a b c : ℝ), (if p then (a + b) * c else 0) = a * (if p then c else 0) + b * (if p then c else 0) := by
    intros; /-> p✝ : Prop;  a✝ b✝ c✝ : ℝ  ⊢ (if p✝ then (a✝ + b✝) * c✝ else 0) = (a✝ * if p✝ then c✝ else 0) + b✝ * if p✝ then c✝ else 0 -/ split_ifs <;> ring
  simp only [lZ, u, sum_add_distrib] at T
  simp only [lH, sub_mul, ite_mul, zero_mul, u, sum_add_distrib, sum_sub_distrib] at g
  have r := L.reidx fun s m k => ∑ b ∈ range (2 * sz 1), if s = b % 2 ∧ m = lom (b / 2) then oHd (lm m) k (lok (b / 2)) * S.B (S.a s (orb 0 m k) S.v) (S.al b S.v) else 0
  have o : ∑ s ∈ range 2, ∑ m ∈ range 19, ∑ a ∈ range (onb (lm m)), ∑ b ∈ range (onb (lm m)), oH (lm m) a b * S.B (S.a s (oPhi m a) S.v) (S.a s (oPhi m b) S.v) =
      ∑ a ∈ range (2 * sz 1), ∑ b ∈ range (2 * sz 1), (if a % 2 = b % 2 ∧ lom (a / 2) = lom (b / 2) then oHd (lm (lom (a / 2))) (lok (a / 2)) (lok (b / 2)) * S.B (S.al a S.v) (S.al b S.v) else 0) +
      ∑ s ∈ range 2, ∑ m ∈ range 19, ∑ k ∈ range (gnu (lm m)), ∑ z ∈ range 4, S.nn s (mirE (z % 2) (vU (z / 2) m k)) := by
    refine Eq.trans ?_ (congrArg (· + _) r.symm)
    --> ⊢ … = (∑ s ∈ range 2, ∑ m ∈ range 19, ∑ k ∈ range (nor (lm m)), ∑ b ∈ range (2 * sz 1), if s = b % 2 ∧ m = lom (b / 2) then oHd (lm m) k (lok (b / 2)) * (S.B (((S.a s) (orb 0 m k)) S.v)) ((S.al b) S.v) else 0) + …
    beta_reduce
    rw [← sum_add_distrib]; refine rsum fun s hs => ?_
    --> s : ℕ;  hs : s < 2  ⊢ … = (∑ m ∈ range 19, …) + …
    rw [← sum_add_distrib]; refine rsum fun m hm => ?_
    --> m : ℕ;  hm : m < 19  ⊢ … = (∑ k ∈ range (nor (lm m)), …) + …
    rw [S.one_split G O s hm, add_left_inj]; refine rsum fun k _ => ?_
    --> k : ℕ;  x✝ : k < nor (lm m)
    --> ⊢ ∑ b ∈ range (nor (lm m)), oHd (lm m) k b * (S.B (((S.a s) (orb 0 m k)) S.v)) (((S.a s) (orb 0 m b)) S.v) = …
    refine Eq.trans ?_ (L.reidx fun t M K => if s = t ∧ m = M then oHd (lm m) k K * S.B (S.a s (orb 0 m k) S.v) (S.a t (orb 0 M K) S.v) else 0).symm
    --> ⊢ … = ∑ s_1 ∈ range 2, ∑ m_1 ∈ range 19, ∑ k_1 ∈ range (nor (lm m_1)), if s = s_1 ∧ m = m_1 then oHd (lm m) k k_1 * (S.B (((S.a s) (orb 0 m k)) S.v)) (((S.a s_1) (orb 0 m_1 k_1)) S.v) else 0
    rw [sum_eq_single_of_mem s (mem_range.2 hs) fun t _ n => by simp [n.symm], sum_eq_single_of_mem m (mem_range.2 hm) fun t _ n => by simp [n.symm]]
    --> ⊢ … = ∑ k_1 ∈ range (nor (lm m)), if s = s ∧ m = m then oHd (lm m) k k_1 * (S.B (((S.a s) (orb 0 m k)) S.v)) (((S.a s) (orb 0 m k_1)) S.v) else 0
    simp only [and_self, if_true]
  have := S.gem2 G
  --> this : ∑ e ∈ range 2, ∑ j ∈ range 2, 0.5 / gN j * (S.B ((S.a2 0 1) (Gpm j e))) ((S.a2 0 1) (Gpm j e)) ≤ ∑ s ∈ range 2, ∑ m ∈ range 19, ∑ k ∈ range (gnu (lm m)), ∑ z ∈ range 4, S.nn s ((mirE (z % 2)) (vU (z / 2) m k)) + 4e-6
  linarith only [this, o, g, s1, s2, T, b0, b1, b2]
end Sys
theorem lower_bound (L : LOK) (K : KerOK) (F : Orb.Facts) (G : Gem.Facts) (O : One.Facts) :
    nuclearRepulsion nuclei - 4 * (1 + exp (-0.0058 * 21.16)) - 8.700049 - 2 * sC (2 * sz 1) ≤ quantity := by
  refine (regular_molecule 10 6 nuclei).le_groundEnergy_iff_states.2 fun ψ h => ?_
  --> ψ : (Fin 10 → Space) → ℝ;  h : (molecule 10 6 nuclei).IsState ψ
  --> ⊢ … ≤ (molecule 10 6 nuclei).energy ψ
  have hψ : Test ψ := ⟨h.1, h.2.1⟩
  have a := fk_energy K O hψ h.2.2.1 h.2.2.2
  --> a : nuclearRepulsion nuclei - 4 * (1 + rexp (-58e-4 * 21.16)) - 8.700045 + ∑ s ∈ range 2, ∑ m ∈ range 19, ∑ a ∈ range (onb (lm m)), ∑ b ∈ range (onb (lm m)), oH (lm m) a b * ((fkS hψ ⋯ ⋯).cx.B ((((fkS hψ ⋯ ⋯).cx.a s) (oPhi m a)) (fkS hψ ⋯ ⋯).cx.v)) ((((fkS hψ ⋯ ⋯).cx.a s) (oPhi m b)) (fkS hψ ⋯ ⋯).cx.v) + (fkQ ψ 0 0 / 2 + fkQ ψ 0 1 + fkQ ψ 1 1 / 2) ≤ (molecule 10 6 nuclei).energy ψ
  have b := Sys.lower _ L K F G O _ (fk_pair K hψ h.2.2.1 h.2.2.2)
  --> b : -2 * sC (2 * sz 1) - 4e-6 ≤ ∑ s ∈ range 2, ∑ m ∈ range 19, ∑ a ∈ range (onb (lm m)), ∑ b ∈ range (onb (lm m)), oH (lm m) a b * ((fkS hψ ⋯ ⋯).cx.B ((((fkS hψ ⋯ ⋯).cx.a s) (oPhi m a)) (fkS hψ ⋯ ⋯).cx.v)) ((((fkS hψ ⋯ ⋯).cx.a s) (oPhi m b)) (fkS hψ ⋯ ⋯).cx.v) + (fkQ ψ 0 0 / 2 + fkQ ψ 0 1 + fkQ ψ 1 1 / 2)
  linarith
end
end

-- Module Up
def Up.Facts : Prop :=
  (∀ «p» : ℕ, «p» < (Numerics.«sz» (3 : ℕ)) → (((5 : ℕ) ≤ (Numerics.«um» «p»)) ∧ (((Numerics.«um» «p») ≤ (13 : ℕ)) ∧ ((Numerics.«uk» «p») < (Numerics.«nor» ((10 : ℕ) + (Numerics.«lm» (Numerics.«um» «p»)))))))) ∧
  (∀ «p» : ℕ, «p» < (Numerics.«sz» (3 : ℕ)) → (∀ «q» : ℕ, «q» < … (the rest restates the numerics in Lean)
section
noncomputable section
open Numerics Finset Real QM ComplexConjugate

def UOK (p : ℕ) : Prop := 5 ≤ um p ∧ um p ≤ 13 ∧ uk p < nor (10 + lm (um p))
theorem UOK.lm {p} (h : UOK p) (a) : lm (ums p a) = lm (um p) := by
  unfold ums; split_ifs
  --> h✝ : a = 0  ⊢ Numerics.lm (um p) = Numerics.lm (um p)
  · rfl
  --> h✝ : ¬a = 0  ⊢ Numerics.lm (18 - um p) = Numerics.lm (um p)
  · exact lm_bar (by have := h.2.1; /-> this : um p ≤ 13  ⊢ um p < 19 -/ omega)
theorem UOK.ok {p} (h : UOK p) (a) : OrbOK 1 (ums p a) (uk p) := by
  have := h.1; have := h.2.1
  --> this✝ : 5 ≤ um p;  this : um p ≤ 13
  refine ⟨by unfold ums; split_ifs <;> omega, ?_, by rw [h.lm]; /-> ⊢ uk p < nor (10 * 1 + Numerics.lm (um p)) -/ exact h.2.2⟩
  --> ⊢ 10 * 1 + Numerics.lm (ums p a) < 15
  rw [h.lm, ← lm_eq]; /-> ⊢ 10 * 1 + (↑(um p) - 9).natAbs < 15 -/ omega
def uO (p a : ℕ) : V1 := orb 1 (ums p a) (uk p)
def uV (p : ℕ) : V1 := ∑ a ∈ range 2, (uw p * usg p a) • uO p a
def uB (p : ℕ) : Space → ℝ := lc har (uV p)
theorem uV_bil (B : V1 →ₗ[ℝ] V1 →ₗ[ℝ] ℝ) (p q) : B (uV p) (uV q) = uw p * uw q * ∑ a ∈ range 2, ∑ b ∈ range 2, usg p a * usg q b * B (uO p a) (uO q b) := by
  simp only [uV, sum_range_succ, range_zero, sum_empty, zero_add, map_add, map_smul, LinearMap.add_apply, LinearMap.smul_apply, smul_eq_mul]; /-> ⊢ uw q * usg q 0 * (uw p * usg p 0 * (B (uO p 0)) (uO q 0) + uw p * usg p 1 * (B (uO p 1)) (uO q 0)) + uw q * usg q 1 * (uw p * usg p 0 * (B (uO p 0)) (uO q 1) + uw p * usg p 1 * (B (uO p 1)) (uO q 1)) = uw p * uw q * (usg p 0 * usg q 0 * (B (uO p 0)) (uO q 0) + usg p 0 * usg q 1 * (B (uO p 0)) (uO q 1) + (usg p 1 * usg q 0 * (B (uO p 1)) (uO q 0) + usg p 1 * usg q 1 * (B (uO p 1)) (uO q 1))) -/ ring
theorem uB_c {p} (h : UOK p) (x) : (uB p x : ℂ) = ∑ a ∈ range 2, uw p * Complex.I ^ uts p a * lc chi (uO p a) x := by
  have e : uO p 1 = bar1 (uO p 0) := (orb_bar (h.ok 0).1 1 (uk p)).symm
  simp only [uB, uV, sum_range_succ, range_zero, sum_empty, zero_add, map_add, map_smul, Pi.add_apply, Pi.smul_apply, smul_eq_mul, lhar_eq, e, chi_bar1]
  --> ⊢ ↑(((uw p * usg p 0) • (lc chi) (uO p 0) x + (uw p * usg p 1) • (starRingEnd ℂ) ((lc chi) (uO p 0) x)).re + ((uw p * usg p 0) • (lc chi) (uO p 0) x + (uw p * usg p 1) • (starRingEnd ℂ) ((lc chi) (uO p 0) x)).im) = ↑(uw p) * Complex.I ^ uts p 0 * (lc chi) (uO p 0) x + ↑(uw p) * Complex.I ^ uts p 1 * (starRingEnd ℂ) ((lc chi) (uO p 0) x)
  generalize lc chi (uO p 0) x = z
  --> z : ℂ
  --> ⊢ ↑(((uw p * usg p 0) • z + (uw p * usg p 1) • (starRingEnd ℂ) z).re + ((uw p * usg p 0) • z + (uw p * usg p 1) • (starRingEnd ℂ) z).im) = ↑(uw p) * Complex.I ^ uts p 0 * z + ↑(uw p) * Complex.I ^ uts p 1 * (starRingEnd ℂ) z
  rcases lt_or_ge (um p) 9 with c | c
  --> c : um p < 9
  · apply Complex.ext <;> simp [usg, uts, c, not_le.2 c, pow_succ] <;> ring
  --> c : 9 ≤ um p
  · apply Complex.ext <;> simp [usg, uts, c, not_lt.2 c] <;> ring
theorem uB_c' {p} (h : UOK p) (x) : (uB p x : ℂ) = ∑ a ∈ range 2, uw p * Complex.I ^ (3 * uts p a) * conj (lc chi (uO p a) x) := by
  rw [← Complex.conj_ofReal, uB_c h]
  --> ⊢ (starRingEnd ℂ) (∑ a ∈ range 2, ↑(uw p) * Complex.I ^ uts p a * (lc chi) (uO p a) x) = …
  simp only [map_sum, map_mul, map_pow, Complex.conj_ofReal, Complex.conj_I, pow_mul, Complex.I_pow_three]
theorem ure_eq (t) : (Complex.I ^ t).re = ure t := by
  rw [Complex.I_pow_eq_pow_mod, ure]
  have := Nat.mod_lt t (by norm_num : 0 < 4)
  generalize t % 4 = s at *
  interval_cases s <;> simp [pow_succ]
theorem ug_int (K : KerOK) (F : Orb.Facts) {p q r s} (hp : UOK p) (hq : UOK q) (hr : UOK r) (hs : UOK s) :
    HasInt (fun x : Space × Space => uB p x.1 * uB q x.1 * (uB r x.2 * uB s x.2) * ks 1 ‖x.1 - x.2‖) (ug p q r s) := by
  have h := HasInt.sum fun a (_ : a ∈ range 2) => HasInt.sum fun b (_ : b ∈ range 2) => HasInt.sum fun c (_ : c ∈ range 2) => HasInt.sum fun d (_ : d ∈ range 2) =>
    (RR_int K (u := 1) (by norm_num) (tens (uO p a) (uO r c)) (tens (uO q b) (uO s d))).mul (Complex.I ^ (3 * uts p a + uts q b + 3 * uts r c + uts s d))
  refine (h.mul ((uw p * uw q * uw r * uw s : ℝ) : ℂ)).re.cg (fun x => ?_) ?_
  --> x : Space × Space
  --> ⊢ … = (↑(uw p * uw q * uw r * uw s) * ∑ i ∈ range 2, ∑ i_1 ∈ range 2, ∑ i_2 ∈ range 2, ∑ i_3 ∈ range 2, Complex.I ^ (3 * uts p i + uts q i_1 + 3 * uts r i_2 + uts s i_3) * ((starRingEnd ℂ) ((lc chi2) ((tens (uO p i)) (uO r i_2)) x) * (lc chi2) ((tens (uO q i_1)) (uO s i_3)) x * ↑(ks 1 ‖x.1 - x.2‖))).re
  · refine (Complex.ofReal_re _).symm.trans (congrArg Complex.re ?_)
    --> ⊢ ↑(… * ks 1 ‖x.1 - x.2‖) = ↑(uw p * uw q * uw r * uw s) * …
    simp only [Complex.ofReal_mul, uB_c' hp x.1]
    --> ⊢ (∑ a ∈ range 2, ↑(uw p) * Complex.I ^ (3 * uts p a) * (starRingEnd ℂ) ((lc chi) (uO p a) x.1)) * ↑(uB q x.1) * (↑(uB r x.2) * ↑(uB s x.2)) * ↑(ks 1 ‖x.1 - x.2‖) = ↑(uw p) * ↑(uw q) * ↑(uw r) * ↑(uw s) * …
    rw [uB_c' hr x.2, uB_c hq x.1, uB_c hs x.2]
    --> ⊢ (… * ∑ a ∈ range 2, ↑(uw q) * Complex.I ^ uts q a * (lc chi) (uO q a) x.1) * ((∑ a ∈ range 2, ↑(uw r) * Complex.I ^ (3 * uts r a) * (starRingEnd ℂ) ((lc chi) (uO r a) x.2)) * ∑ a ∈ range 2, ↑(uw s) * Complex.I ^ uts s a * (lc chi) (uO s a) x.2) * ↑(ks 1 ‖x.1 - x.2‖) = …
    simp only [sum_range_succ, range_zero, sum_empty, zero_add, chi2_tens, map_mul, pow_add]
    ring
  --> ⊢ ug p q r s = (↑(uw p * uw q * uw r * uw s) * ∑ i ∈ range 2, ∑ i_1 ∈ range 2, ∑ i_2 ∈ range 2, ∑ i_3 ∈ range 2, Complex.I ^ (3 * uts p i + uts q i_1 + 3 * uts r i_2 + uts s i_3) * ↑(((RR 1) ((tens (uO p i)) (uO r i_2))) ((tens (uO q i_1)) (uO s i_3)))).re
  · rw [Complex.re_ofReal_mul, ug]
    --> ⊢ (uw p * uw q * uw r * uw s * ∑ a ∈ range 2, ∑ b ∈ range 2, ∑ c ∈ range 2, ∑ d ∈ range 2, if ums p a + ums r c = ums q b + ums s d then ure (3 * uts p a + uts q b + 3 * uts r c + uts s d) * eri 1 (ums p a) (uk p) (ums r c) (uk r) (ums q b) (uk q) (ums s d) (uk s) else 0) = uw p * uw q * uw r * uw s * (∑ i ∈ range 2, …).re
    simp only [Complex.re_sum, Complex.re_mul_ofReal, ure_eq, uO, eri_eq K F (hp.ok _) (hr.ok _) (hq.ok _) (hs.ok _)]
    --> ⊢ … = uw p * uw q * uw r * uw s * ∑ x ∈ range 2, ∑ x_1 ∈ range 2, ∑ x_2 ∈ range 2, ∑ x_3 ∈ range 2, ure (3 * uts p x + uts q x_1 + 3 * uts r x_2 + uts s x_3) * eri 1 (ums p x) (uk p) (ums r x_2) (uk r) (ums q x_1) (uk q) (ums s x_3) (uk s)
    refine congrArg _ (sum_congr rfl fun a _ => sum_congr rfl fun b _ => sum_congr rfl fun c _ => sum_congr rfl fun d _ => ?_)
    --> a : ℕ;  x✝³ : a ∈ range 2;  b : ℕ;  x✝² : b ∈ range 2;  c : ℕ;  x✝¹ : c ∈ range 2;  d : ℕ
    --> x✝ : d ∈ range 2
    --> ⊢ (if … then … else 0) = ure (3 * uts p a + uts q b + 3 * uts r c + uts s d) * eri 1 (ums p a) (uk p) (ums r c) (uk r) (ums q b) (uk q) (ums s d) (uk s)
    split_ifs with e
    --> e : ums p a + ums r c = ums q b + ums s d
    --> ⊢ ure (3 * uts p a + uts q b + 3 * uts r c + uts s d) * eri 1 (ums p a) (uk p) (ums r c) (uk r) (ums q b) (uk q) (ums s d) (uk s) = ure (3 * uts p a + uts q b + 3 * uts r c + uts s d) * eri 1 (ums p a) (uk p) (ums r c) (uk r) (ums q b) (uk q) (ums s d) (uk s)
    · rfl
    --> e : ¬ums p a + ums r c = ums q b + ums s d
    --> ⊢ 0 = ure (3 * uts p a + uts q b + 3 * uts r c + uts s d) * eri 1 (ums p a) (uk p) (ums r c) (uk r) (ums q b) (uk q) (ums s d) (uk s)
    · rw [eri, if_neg e, mul_zero]
theorem ug0_eq (p q r s) : ug0 p q r s = ug p q r s := by
  unfold ug0; split_ifs with h
  --> h : um p = 9 ∧ um q = 9 ∧ um r = 9 ∧ um s = 9
  --> ⊢ eri 1 9 (uk p) 9 (uk r) 9 (uk q) 9 (uk s) = ug p q r s
  · obtain ⟨a, b, c, d⟩ := h
    --> a : um p = 9;  b : um q = 9;  c : um r = 9;  d : um s = 9
    simp [ug, uw, ums, uts, ure, a, b, c, d]; /-> ⊢ … = 2⁻¹ * 2⁻¹ * 2⁻¹ * 2⁻¹ * (2 * (2 * (2 * (2 * eri 1 9 (uk p) 9 (uk r) 9 (uk q) 9 (uk s))))) -/ ring
  --> h : ¬(um p = 9 ∧ um q = 9 ∧ um r = 9 ∧ um s = 9)  ⊢ ug p q r s = ug p q r s
  · rfl

def uK : ℝ := 1 + 72 * ke 1
theorem uK_pos (K : KerOK) : 0 < uK := by have := K.ke0 1 (by norm_num); unfold uK; /-> this : 0 ≤ ke 1  ⊢ 0 < 1 + 72 * ke 1 -/ positivity
def uv (y : Space) : ℝ := -∑ A ∈ range 4, nq A * ks 3 ‖y - onz (nz A)‖
theorem uv_w (K : KerOK) : Weight uv := by
  have : Weight fun y : Space => ∑ A ∈ range 4, nq A * ks 3 ‖y - onz (nz A)‖ := .sum _ fun A _ => .const_mul (.sum _ fun i hi => by
    --> A : ℕ;  x✝ : A ∈ range 4;  i : ℕ;  hi : i ∈ range (kn 3)
    --> ⊢ Weight fun y => kc 3 i * rexp (-kt 3 i * ‖y - onz (nz A)‖ ^ 2)
    have := K.kt0 3 (by norm_num) i (mem_range.1 hi)
    --> this : 0 ≤ kt 3 i
    fun_prop (disch := first | positivity | assumption)) _
  exact this.neg
theorem uw_w (K : KerOK) (n) (i j : Fin n) : Weight fun x : Config n => ks 1 ‖x i - x j‖ := .sum _ fun i hi => by
  --> ⊢ Weight fun x => kc 1 i * rexp (-kt 1 i * ‖x i✝ - x j‖ ^ 2)
  have := K.kt0 1 (by norm_num) i (mem_range.1 hi)
  --> this : 0 ≤ kt 1 i
  fun_prop (disch := first | positivity | assumption)
def upv (p q : Pr) : ℝ := -∑ A ∈ range 4, nq A * ∑ t ∈ range (kn 3), kc 3 t * pov (kt 3 t) (nz A) p q
theorem upv_int (K : KerOK) (p q) : HasInt (fun x => har p x * har q x * uv x) (upv p q) := by
  refine ((HasInt.sum fun A (_ : A ∈ range 4) => (HasInt.sum fun t (ht : t ∈ range (kn 3)) =>
    (har_ov (K.kt0 3 (by norm_num) t (mem_range.1 ht)) (nz A) p q).mul (kc 3 t)).mul (nq A)).mul (-1)).cg (fun x => ?_) (neg_eq_neg_one_mul _)
  --> x : Space
  --> ⊢ har p x * har q x * uv x = -1 * ∑ i ∈ range 4, nq i * ∑ i_1 ∈ range (kn 3), kc 3 i_1 * (har p x * har q x * rexp (-kt 3 i_1 * ‖x - onz (nz i)‖ ^ 2))
  rw [uv, neg_eq_neg_one_mul]
  --> ⊢ har p x * har q x * (-1 * ∑ A ∈ range 4, nq A * ks 3 ‖x - onz (nz A)‖) = …
  simp only [ks, mul_sum]
  --> ⊢ ∑ x_1 ∈ range 4, ∑ i ∈ range (kn 3), har p x * har q x * (-1 * (nq x_1 * (kc 3 i * rexp (-kt 3 i * ‖x - onz (nz x_1)‖ ^ 2)))) = ∑ x_1 ∈ range 4, ∑ i ∈ range (kn 3), -1 * (nq x_1 * (kc 3 i * (har p x * har q x * rexp (-kt 3 i * ‖x - onz (nz x_1)‖ ^ 2))))
  exact sum_congr rfl fun _ _ => sum_congr rfl fun _ _ => by ring
def uH (p q : Pr) : ℝ := uK * pk1 p q + upv p q
theorem uH_form (K : KerOK) (u v : V1) : uK * form₁ (fun y => uK⁻¹ * uv y) (lc har u) (lc har v) = bil uH u v := by
  have e : bil uH u v = uK * bil pk1 u v + bil upv u v := by
    induction u, v using bi_ind with
    --> p q : Pr  ⊢ ((bil uH) (sg p)) (sg q) = uK * ((bil pk1) (sg p)) (sg q) + ((bil upv) (sg p)) (sg q)
    | h p q => simp [uH]
    --> c : ℝ;  u v w : Pr →₀ ℝ;  a : ((bil uH) u) w = uK * ((bil pk1) u) w + ((bil upv) u) w
    --> b : ((bil uH) v) w = uK * ((bil pk1) v) w + ((bil upv) v) w
    --> ⊢ ((bil uH) (c • u + v)) w = uK * ((bil pk1) (c • u + v)) w + ((bil upv) (c • u + v)) w
    | l c u v w a b => simp only [map_add, map_smul, LinearMap.add_apply, LinearMap.smul_apply, smul_eq_mul, a, b]; /-> ⊢ c * (uK * ((bil pk1) u) w + ((bil upv) u) w) + (uK * ((bil pk1) v) w + ((bil upv) v) w) = uK * (c * ((bil pk1) u) w + ((bil pk1) v) w) + (c * ((bil upv) u) w + ((bil upv) v) w) -/ ring
    --> c : ℝ;  u v w : Pr →₀ ℝ;  a : ((bil uH) w) u = uK * ((bil pk1) w) u + ((bil upv) w) u
    --> b : ((bil uH) w) v = uK * ((bil pk1) w) v + ((bil upv) w) v
    --> ⊢ ((bil uH) w) (c • u + v) = uK * ((bil pk1) w) (c • u + v) + ((bil upv) w) (c • u + v)
    | r c u v w a b => simp only [map_add, map_smul, smul_eq_mul, a, b]; /-> ⊢ c * (uK * ((bil pk1) w) u + ((bil upv) w) u) + (uK * ((bil pk1) w) v + ((bil upv) w) v) = uK * (c * ((bil pk1) w) u + ((bil pk1) w) v) + (c * ((bil upv) w) u + ((bil upv) w) v) -/ ring
  have hu := lhar_trial u; have hv := lhar_trial v
  --> hu : Trial ((lc har) u);  hv : Trial ((lc har) v)
  have i := ((HasInt.bil (upv_int K) u v).mul uK⁻¹).cg (g := fun x => uK⁻¹ * uv x * (lc har u x * lc har v x)) (fun x => by ring) rfl
  --> i : HasInt (fun x => uK⁻¹ * uv x * ((lc har) u x * (lc har) v x)) (uK⁻¹ * ((bil upv) u) v)
  rw [e, pk1_form, form₁_eq ((uv_w K).const_mul _) hu hv, form₁_eq weight_zero3 hu hv, i.2]
  --> ⊢ uK * (∑ k, (∫ (x : Space), pd (unit k) ((lc har) u) x * pd (unit k) ((lc har) v) x) / 2 + uK⁻¹ * ((bil upv) u) v) = uK * (∑ k, (∫ (x : Space), pd (unit k) ((lc har) u) x * pd (unit k) ((lc har) v) x) / 2 + ∫ (x : Space), 0 x * ((lc har) u x * (lc har) v x)) + ((bil upv) u) v
  simp [mul_add, (uK_pos K).ne']
theorem uH_orb {p q} (hp : UOK p) (a b) : bil uH (uO p a) (uO q b) = if ums p a = ums q b then uhr (lm (um p)) (uk p) (uk q) else 0 := by
  unfold uO; split_ifs with e
  --> e : ums p a = ums q b
  --> ⊢ ((bil uH) (orb 1 (ums p a) (uk p))) (orb 1 (ums q b) (uk q)) = uhr (lm (um p)) (uk p) (uk q)
  · rw [← e, orb, orb, bil_comb, uhr, ← hp.lm a, mul_one]
    refine sum_congr rfl fun i hi => congrArg _ (sum_congr rfl fun j hj => congrArg _ ?_)
    --> i : ℕ;  hi : i ∈ range (2 * npr (10 + lm (ums p a)));  j : ℕ
    --> hj : j ∈ range (2 * npr (10 + lm (ums p a)))
    --> ⊢ uH (prm (ums p a) (1024 * (10 + lm (ums p a)) + i)) (prm (ums p a) (1024 * (10 + lm (ums p a)) + j)) = uhp i (lm (ums p a)) j
    simp only [uhp, mem_range.1 hi, mem_range.1 hj, and_self, if_true, uH, upv, pk1, pov, prm, lm_eq, pT, uK]
    ring
  --> e : ¬ums p a = ums q b  ⊢ ((bil uH) (orb 1 (ums p a) (uk p))) (orb 1 (ums q b) (uk q)) = 0
  · have : ∀ i j, uH (prm (ums p a) i) (prm (ums q b) j) = 0 := fun i j => by simp [uH, upv, pk1, pov, prm, e]
    simp [orb, comb, this]
theorem uh_eq (K : KerOK) {p} (hp : UOK p) (q) : uK * form₁ (fun y => uK⁻¹ * uv y) (uB p) (uB q) = uh p q := by
  rw [uB, uB, uH_form K, uV_bil, uh]
  --> ⊢ uw p * uw q * ∑ a ∈ range 2, ∑ b ∈ range 2, usg p a * usg q b * ((bil uH) (uO p a)) (uO q b) = uw p * uw q * ∑ a ∈ range 2, ∑ b ∈ range 2, if ums p a = ums q b then usg p a * usg q b * uhr (lm (um p)) (uk p) (uk q) else 0
  simp only [uH_orb hp, mul_ite, mul_zero]
theorem uB_on (F : Orb.Facts) (U : Up.Facts) : Orbitals (sz 3) uB where
  trial _ _ := lhar_trial _
  overlap p hp q hq := by
    --> ⊢ ∫ (y : Space), uB p y * uB q y = if p = q then 1 else 0
    have a : UOK p := U.1 p hp
    have b : UOK q := U.1 q hq
    have e : ∀ s t, SS (uO p s) (uO q t) = if ums p s = ums q t ∧ uk p = uk q then 1 else 0 := fun s t => orb_on F (a.ok s).1 (a.ok s).2.1 (a.ok s).2.2 (b.ok t).2.2
    rw [uB, uB, (SS_int _ _).2, uV_bil]
    --> ⊢ uw p * uw q * ∑ a ∈ range 2, ∑ b ∈ range 2, usg p a * usg q b * (SS (uO p a)) (uO q b) = if p = q then 1 else 0
    simp only [e, mul_ite, mul_zero, mul_one]
    --> ⊢ (uw p * uw q * ∑ x ∈ range 2, ∑ x_1 ∈ range 2, if ums p x = ums q x_1 ∧ uk p = uk q then usg p x * usg q x_1 else 0) = if p = q then 1 else 0
    rw [U.2.1 p hp q hq]
    --> ⊢ uw p * uw q * ↑(if p ≠ q then 0 else if um p = 9 then 4 else 2) = if p = q then 1 else 0
    by_cases h : p = q
    --> h : p = q
    · subst h
      --> hq : p < sz 3;  b : UOK p
      --> e : ∀ (s t : ℕ), (SS (uO p s)) (uO p t) = if ums p s = ums p t ∧ uk p = uk p then 1 else 0
      --> ⊢ uw p * uw p * ↑(if p ≠ p then 0 else if um p = 9 then 4 else 2) = if p = p then 1 else 0
      have := mul_self_sqrt (by norm_num : (0 : ℝ) ≤ 2)
      --> this : √2 * √2 = 2
      by_cases c : um p = 9 <;> simp [uw, c] <;> nlinarith
    --> h : ¬p = q
    · simp [h]

def uS (c : ℝ) : Particles 10 := ⟨fun _ => 1, fun x => uK⁻¹ * (c + ∑ i, uv (x i) + ∑ i, ∑ j ∈ Iio i, ks 1 ‖x i - x j‖), Pauli 6⟩
theorem uS_two (K : KerOK) (c) : TwoBody (uS c).potential (uK⁻¹ * c) (fun y => uK⁻¹ * uv y) fun y z => uK⁻¹ * ks 1 ‖y - z‖ where
  eq x := by simp only [uS, mul_add, mul_sum]
  symm y z := by rw [norm_sub_rev]
  one := (uv_w K).const_mul _
  two n i j := (uw_w K n i j).const_mul _
theorem uS_pos (K : KerOK) {E : ℝ} (hE : E ≤ quantity) : AtLeast (uS (nuclearRepulsion nuclei - E)) 0 := by
  intro ψ hψ hP
  --> ψ : (Fin 10 → Space) → ℝ;  hψ : Test ψ;  hP : (uS (nuclearRepulsion nuclei - E)).Allowed ψ
  --> ⊢ 0 * ∫ (x : Fin 10 → Space), ψ x ^ 2 ≤ (uS (nuclearRepulsion nuclei - E)).energy ψ
  have R := regular_molecule 10 6 nuclei
  --> R : Regular (molecule 10 6 nuclei)
  have h0 := (mul_le_mul_of_nonneg_right hE (integral_nonneg fun x => sq_nonneg (ψ x))).trans (R.atLeast ψ hψ hP)
  --> h0 : E * ∫ (x : Fin 10 → Space), ψ x ^ 2 ≤ (molecule 10 6 nuclei).energy ψ
  have w1 := R.weight
  --> w1 : Weight (molecule 10 6 nuclei).potential
  have w2 := (uS_two K (nuclearRepulsion nuclei - E)).weight
  --> w2 : Weight (uS (nuclearRepulsion nuclei - E)).potential
  have en : ∀ S : Particles 10, Weight S.potential → HasInt (fun x => kinetic S.mass ψ x + S.potential x * ψ x ^ 2) (S.energy ψ) :=
    fun S w => ⟨by simp only [kinetic_eq, gradSqOf]; fun_prop, rfl⟩
  have g : ∀ i, HasInt (gradSqOf i ψ) (∫ x, gradSqOf i ψ x) := fun i => ⟨by unfold gradSqOf; fun_prop, rfl⟩
  have hd := HasInt.sum fun i (_ : i ∈ univ) => HasInt.sum fun j (_ : j ∈ Iio i) => (HasInt.mk' fun x : Config 10 => 1 / ‖x i - x j‖ ^ 2 * ψ x ^ 2).add ((g i).mul (-4))
  --> hd : HasInt (fun x => ∑ i, ∑ i_1 < i, (1 / ‖x i - x i_1‖ ^ 2 * ψ x ^ 2 + -4 * gradSqOf i ψ x)) (∑ i, ∑ i_1 < i, ((∫ (x : Config 10), 1 / ‖x i - x i_1‖ ^ 2 * ψ x ^ 2) + -4 * ∫ (x : Config 10), gradSqOf i ψ x))
  have k0 := K.ke0 1 (by norm_num)
  --> k0 : 0 ≤ ke 1
  have k := uK_pos K
  --> k : 0 < uK
  have h := (((((en _ w2).mul uK).add ((en _ w1).mul (-1))).add ((HasInt.mk' fun x => ψ x ^ 2).mul E)).add (hd.mul (ke 1))).nonneg (by
    --> ⊢ ∀ᵐ (x : Fin 10 → Space), 0 ≤ uK * (kinetic (uS (nuclearRepulsion nuclei - E)).mass ψ x + (uS (nuclearRepulsion nuclei - E)).potential x * ψ x ^ 2) + -1 * (kinetic (molecule 10 6 nuclei).mass ψ x + (molecule 10 6 nuclei).potential x * ψ x ^ 2) + E * ψ x ^ 2 + ke 1 * ∑ i, ∑ i_1 < i, (1 / ‖x i - x i_1‖ ^ 2 * ψ x ^ 2 + -4 * gradSqOf i ψ x)
    have z : ∀ᵐ x : Config 10, ∀ A : ℕ, ∀ i, x i ≠ onz (nz A) := ae_all_iff.2 fun A => ae_all_iff.2 fun i => Measure.ae_eval_ne (fun _ => volume) i _
    filter_upwards [ae_distinct, z] with x d z
    --> x : Fin 10 → Space;  d : ∀ (i j : Fin 10), i ≠ j → x i ≠ x j
    --> z : ∀ (A : ℕ) (i : Fin 10), x i ≠ onz (nz A)
    have n : ∀ y : Space, (nuclei.map fun n => n.1 / ‖y - n.2‖).sum = ∑ A ∈ range 4, nq A * (1 / ‖y - onz (nz A)‖) := fun y => by
      --> y : Space
      --> ⊢ (List.map (fun n => n.1 / ‖y - n.2‖) nuclei).sum = ∑ A ∈ range 4, nq A * (1 / ‖y - onz (nz A)‖)
      simp [nuclei, sum_range_succ, nq, nz, onz]; ring
    have a : ∑ i, ∑ A ∈ range 4, nq A * ks 3 ‖x i - onz (nz A)‖ ≤ ∑ i, ∑ A ∈ range 4, nq A * (1 / ‖x i - onz (nz A)‖) :=
      sum_le_sum fun i _ => sum_le_sum fun A _ => mul_le_mul_of_nonneg_left (K.lo _ (norm_sub_pos_iff.2 (z A i))) (by unfold nq; /-> i : Fin 10;  x✝¹ : i ∈ univ;  A : ℕ;  x✝ : A ∈ range 4  ⊢ 0 ≤ ↑(if A < 2 then 5 else 1) -/ split_ifs <;> norm_num)
    have b : ∑ i, ∑ j ∈ Iio i, 1 / ‖x i - x j‖ ≤ ∑ i, ∑ j ∈ Iio i, (ks 1 ‖x i - x j‖ + ke 1 * (1 / ‖x i - x j‖ ^ 2)) :=
      sum_le_sum fun i _ => sum_le_sum fun j hj => by rw [mul_one_div]; /-> i : Fin 10;  x✝ : i ∈ univ;  j : Fin 10;  hj : j ∈ Iio i  ⊢ 1 / ‖x i - x j‖ ≤ ks 1 ‖x i - x j‖ + ke 1 / ‖x i - x j‖ ^ 2 -/ exact K.up1 _ (norm_sub_pos_iff.2 (d i j (mem_Iio.1 hj).ne'))
    have c : ∑ i, ∑ j ∈ Iio i, gradSqOf i ψ x ≤ ∑ i, 9 * gradSqOf i ψ x := sum_le_sum fun i _ => by
      --> i : Fin 10;  x✝ : i ∈ univ  ⊢ ∑ j < i, gradSqOf i ψ x ≤ 9 * gradSqOf i ψ x
      rw [sum_const, Fin.card_Iio, nsmul_eq_mul]
      --> ⊢ ↑↑i * gradSqOf i ψ x ≤ 9 * gradSqOf i ψ x
      exact mul_le_mul_of_nonneg_right (by exact_mod_cast Nat.le_of_lt_succ i.2) (by unfold gradSqOf; /-> ⊢ 0 ≤ ∑ k, pd (unitOf i k) ψ x ^ 2 -/ positivity)
    simp only [sum_add_distrib, ← mul_sum] at b c
    --> b : ∑ i, ∑ j < i, 1 / ‖x i - x j‖ ≤ ∑ x_1, ∑ x_2 < x_1, ks 1 ‖x x_1 - x x_2‖ + ke 1 * ∑ i, ∑ i_1 < i, 1 / ‖x i - x i_1‖ ^ 2
    --> c : ∑ i, ∑ j < i, gradSqOf i ψ x ≤ 9 * ∑ i, gradSqOf i ψ x
    rw [mul_add uK]
    --> ⊢ 0 ≤ uK * … + uK * (… * ψ x ^ 2) + … + E * ψ x ^ 2 + …
    simp only [kinetic_eq, uS, mul_assoc uK⁻¹, mul_inv_cancel_left₀ k.ne', molecule, coulomb, n, uv, sum_neg_distrib, sum_sub_distrib, sum_add_distrib, ← mul_sum, ← sum_mul, ← sum_div, Pi.one_apply]
    unfold uK
    linarith [mul_le_mul_of_nonneg_right (add_le_add a b) (sq_nonneg (ψ x)), mul_le_mul_of_nonneg_left c k0])
  --> h : 0 ≤ (uK * (uS (nuclearRepulsion nuclei - E)).energy ψ + -1 * (molecule 10 6 nuclei).energy ψ + E * ∫ (x : Fin 10 → Space), ψ x ^ 2) + ke 1 * ∑ i, ∑ i_1 < i, ((∫ (x : Config 10), 1 / ‖x i - x i_1‖ ^ 2 * ψ x ^ 2) + -4 * ∫ (x : Config 10), gradSqOf i ψ x)
  have s := mul_nonpos_of_nonneg_of_nonpos k0 (sum_nonpos fun i (_ : i ∈ univ) => sum_nonpos fun j (hj : j ∈ Iio i) =>
    show (∫ x : Config 10, 1 / ‖x i - x j‖ ^ 2 * ψ x ^ 2) + -4 * ∫ x, gradSqOf i ψ x ≤ 0 by linarith [hardy_pair hψ (mem_Iio.1 hj).ne'])
  --> s : ke 1 * ∑ i, ∑ i_1 < i, ((∫ (x : Config 10), 1 / ‖x i - x i_1‖ ^ 2 * ψ x ^ 2) + -4 * ∫ (x : Config 10), gradSqOf i ψ x) ≤ 0
  rw [zero_mul]
  --> ⊢ 0 ≤ (uS (nuclearRepulsion nuclei - E)).energy ψ
  exact nonneg_of_mul_nonneg_right (by linarith) k
end
end

-- Module Up2
section
noncomputable section
open Numerics Finset QM QM.CI

theorem u_tri (n : ℕ) (f : ℕ → ℕ → ℝ) (h : ∀ i < n, ∀ j < n, f i j = f j i) :
    ∑ i ∈ range n, ∑ j ∈ range n, f i j = ∑ i ∈ range n, (f i i + 2 * ∑ j ∈ range i, f i j) := …  -- left out, as it's much like another proof
theorem u_lt {p M : ℕ} (h : p ≤ M) (f : ℕ → ℝ) : ∑ r ∈ range p, f r = ∑ r ∈ range M, if r < p then f r else 0 := by
  rw [← sum_filter]; congr 1; ext; simp; omega
theorem u_sets {A B P Q : Finset ℕ} (hP : P ⊆ A) (hQ : Q ⊆ B) (a : #A = #B) (b : #P = #Q) :
    A \ P = B \ Q ↔ #(A \ B) = #(P \ B) ∧ ∀ q ∈ Q, q ∈ P ∨ q ∉ A := by
  constructor
  --> ⊢ A \ P = B \ Q → #(A \ B) = #(P \ B) ∧ ∀ q ∈ Q, q ∈ P ∨ q ∉ A
  · intro h
    --> h : A \ P = B \ Q
    simp only [Finset.ext_iff, mem_sdiff] at h
    --> h : ∀ (a : ℕ), a ∈ A ∧ a ∉ P ↔ a ∈ B ∧ a ∉ Q
    exact ⟨congrArg _ (by ext x; have := h x; have := @hP x; simp only [mem_sdiff]; tauto), fun q hq => by have := h q; /-> q : ℕ;  hq : q ∈ Q;  this : q ∈ A ∧ q ∉ P ↔ q ∈ B ∧ q ∉ Q -/ tauto⟩
  --> ⊢ (#(A \ B) = #(P \ B) ∧ ∀ q ∈ Q, q ∈ P ∨ q ∉ A) → A \ P = B \ Q
  · rintro ⟨c, d⟩
    --> c : #(A \ B) = #(P \ B);  d : ∀ q ∈ Q, q ∈ P ∨ q ∉ A
    have e := eq_of_subset_of_card_le (sdiff_subset_sdiff hP (Subset.refl B)) c.le
    --> e : P \ B = A \ B
    simp only [Finset.ext_iff, mem_sdiff] at e
    --> e : ∀ (a : ℕ), a ∈ P ∧ a ∉ B ↔ a ∈ A ∧ a ∉ B
    refine eq_of_subset_of_card_le (fun x => ?_) (by rw [card_sdiff_of_subset hP, card_sdiff_of_subset hQ, a, b])
    --> x : ℕ  ⊢ x ∈ A \ P → x ∈ B \ Q
    have := e x; have := d x; simp only [mem_sdiff]; /-> this✝ : x ∈ P ∧ x ∉ B ↔ x ∈ A ∧ x ∉ B;  this : x ∈ Q → x ∈ P ∨ x ∉ A  ⊢ x ∈ A ∧ x ∉ P → x ∈ B ∧ x ∉ Q -/ tauto
def uA (I : ℕ) : Finset ℕ := (range 10).image (ud I)
theorem uA_mem (I) {i} (h : i ∈ range 10) : ud I i ∈ uA I := mem_image_of_mem _ h
theorem unb_eq (I p) : unb I p = if p ∉ uA I then 1 else 0 := by
  unfold unb; by_cases h : p ∈ uA I
  --> h : p ∈ uA I  ⊢ (1 - ∑ i ∈ range 10, if ud I i = p then 1 else 0) = if p ∉ uA I then 1 else 0
  · rw [if_neg (not_not.2 h)]
    --> ⊢ (1 - ∑ i ∈ range 10, if ud I i = p then 1 else 0) = 0
    obtain ⟨i, hi, e⟩ := mem_image.1 h
    --> i : ℕ;  hi : i ∈ range 10;  e : ud I i = p
    exact Nat.sub_eq_zero_of_le (le_trans (by simp [e]) (single_le_sum (fun _ _ => Nat.zero_le _) hi))
  --> h : p ∉ uA I  ⊢ (1 - ∑ i ∈ range 10, if ud I i = p then 1 else 0) = if p ∉ uA I then 1 else 0
  · rw [if_pos h, sum_eq_zero fun i hi => if_neg fun e : ud I i = p => h (e ▸ uA_mem I hi)]; /-> ⊢ 1 - 0 = 1 -/ rfl
theorem u_erase2 (A : Finset ℕ) (p r) : A \ {p, r} = (A.erase p).erase r := by ext; simp; /-> ⊢ a✝ ∈ A ∧ ¬a✝ = p ∧ ¬a✝ = r ↔ ¬a✝ = r ∧ ¬a✝ = p ∧ a✝ ∈ A -/ tauto
theorem unb_one (I p) : unb I p = 1 ↔ p ∉ uA I := by simp [unb_eq]
theorem unb_le (I p) : unb I p ≤ 1 := Nat.sub_le _ _
theorem unb_card (J) (P : Finset ℕ) : #(P \ uA J) = ∑ p ∈ P, unb J p := by simp only [unb_eq, sdiff_eq_filter, card_filter]
def uD (I J : ℕ) : ℕ := ∑ i ∈ range 10, unb J (ud I i)
def DOK (I : ℕ) : Prop := ∑ i ∈ range 10, ud I i % 2 = 4 ∧ ∀ i < 10, ud I i < 2 * sz 3 ∧ ∀ j < i, ud I j ≠ ud I i
def uEl (c : ℝ) := element (2 * sz 3) (· % 2) c (fun p q => uh (p / 2) (q / 2)) fun p q r s => ug0 (p / 2) (q / 2) (r / 2) (s / 2)
def uT (I J p r : ℕ) : ℝ := ∑ q ∈ range (2 * sz 3), ∑ s ∈ range (2 * sz 3), (if p % 2 = q % 2 ∧ r % 2 = s % 2 then ug0 (p / 2) (q / 2) (r / 2) (s / 2) else 0) *
  CI.dot (2 * sz 3) (CI.ann r (CI.ann p (CI.basis (uA I)))) (CI.ann s (CI.ann q (CI.basis (uA J))))
theorem uOK (U : Up.Facts) {p} (h : p ∈ range (2 * sz 3)) : UOK (p / 2) := U.1 _ (by have := mem_range.1 h; /-> this : p < 2 * sz 3  ⊢ p / 2 < sz 3 -/ omega)
theorem uT_symm (K : KerOK) (F : Orb.Facts) (U : Up.Facts) (I J) : ∀ p < 2 * sz 3, ∀ r < 2 * sz 3, uT I J p r = uT I J r p := by
  intro p hp r hr
  --> p : ℕ;  hp : p < 2 * sz 3;  r : ℕ;  hr : r < 2 * sz 3
  rw [← mem_range] at hp hr
  --> hp : p ∈ range (2 * sz 3);  hr : r ∈ range (2 * sz 3)
  rw [uT, sum_comm]
  --> ⊢ ∑ y ∈ range (2 * sz 3), ∑ x ∈ range (2 * sz 3), (if p % 2 = x % 2 ∧ r % 2 = y % 2 then ug0 (p / 2) (x / 2) (r / 2) (y / 2) else 0) * ((dot (2 * sz 3)) ((ann r) ((ann p) (basis (uA I))))) ((ann y) ((ann x) (basis (uA J)))) = uT I J r p
  refine sum_congr rfl fun s hs => sum_congr rfl fun q hq => ?_
  --> s : ℕ;  hs : s ∈ range (2 * sz 3);  q : ℕ;  hq : q ∈ range (2 * sz 3)
  --> ⊢ (if p % 2 = q % 2 ∧ r % 2 = s % 2 then ug0 (p / 2) (q / 2) (r / 2) (s / 2) else 0) * … ((ann s) ((ann q) (basis (uA J)))) = (if r % 2 = s % 2 ∧ p % 2 = q % 2 then ug0 (r / 2) (s / 2) (p / 2) (q / 2) else 0) * ((dot (2 * sz 3)) ((ann p) ((ann r) (basis (uA I))))) ((ann q) ((ann s) (basis (uA J))))
  have e : ug (p / 2) (q / 2) (r / 2) (s / 2) = ug (r / 2) (s / 2) (p / 2) (q / 2) := by
    rw [← (ug_int K F (uOK U hp) (uOK U hq) (uOK U hr) (uOK U hs)).2, ← (ug_int K F (uOK U hr) (uOK U hs) (uOK U hp) (uOK U hq)).2, Measure.volume_eq_prod, ← integral_prod_swap]
    --> ⊢ ∫ (z : Space × Space), uB (p / 2) z.swap.1 * uB (q / 2) z.swap.1 * (uB (r / 2) z.swap.2 * uB (s / 2) z.swap.2) * ks 1 ‖z.swap.1 - z.swap.2‖ ∂volume.prod volume = ∫ (x : Space × Space), (fun x => uB (r / 2) x.1 * uB (s / 2) x.1 * (uB (p / 2) x.2 * uB (q / 2) x.2) * ks 1 ‖x.1 - x.2‖) x ∂volume.prod volume
    congr 1; ext x; simp only [Prod.fst_swap, Prod.snd_swap]; rw [norm_sub_rev]; /-> x : Space × Space  ⊢ uB (p / 2) x.2 * uB (q / 2) x.2 * (uB (r / 2) x.1 * uB (s / 2) x.1) * ks 1 ‖x.1 - x.2‖ = … -/ ring
  rw [ann_ann r p, ann_ann s q]
  --> ⊢ … * ((dot (2 * sz 3)) (-(ann p) ((ann r) (basis (uA I))))) (-(ann q) ((ann s) (basis (uA J)))) = …
  simp only [ug0_eq, e, and_comm, map_neg, LinearMap.neg_apply, neg_neg]
namespace DOK
variable {I J : ℕ} (h : DOK I) (k : DOK J)
include h
theorem inj : Set.InjOn (ud I) (range 10) := fun i hi j hj e => by
  --> ⊢ i = j
  have a := (h.2 i (mem_range.1 hi)).2 j; have b := (h.2 j (mem_range.1 hj)).2 i; /-> a : j < i → ud I j ≠ ud I i;  b : i < j → ud I i ≠ ud I j -/ omega
theorem sub : uA I ⊆ range (2 * sz 3) := image_subset_iff.2 fun i hi => mem_range.2 (h.2 i (mem_range.1 hi)).1
theorem cd : #(uA I) = 10 := (card_image_of_injOn h.inj).trans (card_range _)
theorem mem : CI.basis (uA I) ∈ CI.sector (2 * sz 3) (· % 2) 6 4 := by
  have a : #{p ∈ uA I | p % 2 = 1} = 4 := by
    rw [card_filter, uA, sum_image h.inj, ← h.1]
    --> ⊢ (∑ x ∈ range 10, if ud I x % 2 = 1 then 1 else 0) = ∑ i ∈ range 10, ud I i % 2
    exact sum_congr rfl fun i _ => by split_ifs <;> omega
  have b := card_filter_add_card_filter_not (s := uA I) (fun p => p % 2 = 1)
  --> b : #({p ∈ uA I | p % 2 = 1}) + #({a ∈ uA I | ¬a % 2 = 1}) = #(uA I)
  simp only [a, h.cd, Nat.mod_two_not_eq_one] at b
  --> b : 4 + #({x ∈ uA I | x % 2 = 0}) = 10
  exact basis_mem ⟨h.sub, h.cd, by beta_reduce; omega, a⟩
theorem res (f : ℕ → ℝ) (z : ∀ p ∉ uA I, f p = 0) : ∑ p ∈ range (2 * sz 3), f p = ∑ i ∈ range 10, f (ud I i) := by
  rw [← sum_subset h.sub fun p _ => z p, uA, sum_image h.inj]
theorem ph (p r) : phase r ((uA I).erase p) = sgn (uph I p r) := by
  rw [sgn_eq, uph, ← prod_pow_eq_pow_sum, phase, ← filter_ne', prod_filter, uA, prod_image h.inj]
  --> ⊢ (∏ x ∈ range 10, if ud I x ≠ p then if ud I x < r then -1 else 1 else 1) = ∏ i ∈ range 10, (-1) ^ if ud I i ≠ p ∧ ud I i < r then 1 else 0
  refine prod_congr rfl fun i _ => ?_
  --> i : ℕ;  x✝ : i ∈ range 10
  --> ⊢ (if ud I i ≠ p then if ud I i < r then -1 else 1 else 1) = (-1) ^ if ud I i ≠ p ∧ ud I i < r then 1 else 0
  by_cases a : ud I i = p <;> by_cases b : ud I i < r <;> simp [a, b]
theorem ph0 (p) : phase p (uA I) = sgn (uph I p p) := by
  rw [← h.ph, phase, phase, prod_erase]; /-> ⊢ (if p < p then -1 else 1) = 1 -/ simp
theorem dt {A : Finset ℕ} (s : A ⊆ uA I) (B) : CI.dot (2 * sz 3) (CI.basis A) (CI.basis B) = if A = B then 1 else 0 := by
  rw [dot_basis (s.trans h.sub)]; /-> ⊢ basis B A = if A = B then 1 else 0 -/ simp [CI.basis, Pi.single_apply]
include k
theorem d0 : CI.dot (2 * sz 3) (CI.basis (uA I)) (CI.basis (uA J)) = if uD I J = 0 then 1 else 0 := by
  have e := u_sets (empty_subset (uA I)) (empty_subset (uA J)) (h.cd.trans k.cd.symm) rfl
  --> e : uA I \ ∅ = uA J \ ∅ ↔ #(uA I \ uA J) = #(∅ \ uA J) ∧ ∀ q ∈ ∅, q ∈ ∅ ∨ q ∉ uA I
  have d : #(uA I \ uA J) = uD I J := (unb_card _ _).trans (sum_image h.inj)
  rw [d] at e
  --> e : uA I \ ∅ = uA J \ ∅ ↔ uD I J = #(∅ \ uA J) ∧ ∀ q ∈ ∅, q ∈ ∅ ∨ q ∉ uA I
  rw [h.dt (Subset.refl _)]; /-> ⊢ (if uA I = uA J then 1 else 0) = if uD I J = 0 then 1 else 0 -/ exact if_congr (by simpa using e) rfl rfl
theorem d1 {p q} (hp : p ∈ uA I) (hq : q ∈ uA J) : CI.dot (2 * sz 3) (CI.ann p (CI.basis (uA I))) (CI.ann q (CI.basis (uA J))) =
    if uD I J = unb J p ∧ (q = p ∨ unb I q = 1) then sgn (uph I p p + uph J q q) else 0 := by
  have e := u_sets (singleton_subset_iff.2 hp) (singleton_subset_iff.2 hq) (h.cd.trans k.cd.symm) rfl
  --> e : uA I \ {p} = uA J \ {q} ↔ #(uA I \ uA J) = #({p} \ uA J) ∧ ∀ q_1 ∈ {q}, q_1 ∈ {p} ∨ q_1 ∉ uA I
  have d : #(uA I \ uA J) = uD I J := (unb_card _ _).trans (sum_image h.inj)
  rw [d, unb_card] at e
  --> e : uA I \ {p} = uA J \ {q} ↔ uD I J = ∑ p ∈ {p}, unb J p ∧ ∀ q_1 ∈ {q}, q_1 ∈ {p} ∨ q_1 ∉ uA I
  simp only [sdiff_singleton_eq_erase, sum_singleton, mem_singleton, forall_eq, ← unb_one] at e
  --> e : (uA I).erase p = (uA J).erase q ↔ uD I J = unb J p ∧ (q = p ∨ unb I q = 1)
  simp only [ann_basis, hp, hq, if_true, map_smul, LinearMap.smul_apply, smul_eq_mul, h.dt (erase_subset _ _), e, h.ph0, k.ph0, sgn_add]
  --> ⊢ sgn (uph J q q) * (sgn (uph I p p) * if … then 1 else 0) = if uD I J = unb J p ∧ (q = p ∨ unb I q = 1) then sgn (uph I p p) * sgn (uph J q q) else 0
  split_ifs <;> ring
theorem d2 {p q r s} (hp : p ∈ uA I) (hq : q ∈ uA J) (hr : r ∈ uA I) (hs : s ∈ uA J) (n : r ≠ p) :
    CI.dot (2 * sz 3) (CI.ann r (CI.ann p (CI.basis (uA I)))) (CI.ann s (CI.ann q (CI.basis (uA J)))) =
    if s ≠ q ∧ uD I J = unb J p + unb J r ∧ (q = p ∨ q = r ∨ unb I q = 1) ∧ (s = p ∨ s = r ∨ unb I s = 1) then sgn (uph I p p + uph I p r + uph J q q + uph J q s) else 0 := by
  by_cases m : s = q
  --> m : s = q
  · simp [m, ann_basis, hq]
  --> m : ¬s = q
  have e := u_sets (insert_subset hp (singleton_subset_iff.2 hr)) (insert_subset hq (singleton_subset_iff.2 hs)) (h.cd.trans k.cd.symm) (by rw [card_pair n.symm, card_pair (Ne.symm m)])
  --> e : uA I \ {p, r} = uA J \ {q, s} ↔ #(uA I \ uA J) = #({p, r} \ uA J) ∧ ∀ q_1 ∈ {q, s}, q_1 ∈ {p, r} ∨ q_1 ∉ uA I
  have d : #(uA I \ uA J) = uD I J := (unb_card _ _).trans (sum_image h.inj)
  have t := u_erase2
  --> t : ∀ (A : Finset ℕ) (p r : ℕ), A \ {p, r} = (A.erase p).erase r
  rw [d, unb_card, sum_pair n.symm, t, t] at e
  --> e : ((uA I).erase p).erase r = ((uA J).erase q).erase s ↔ uD I J = unb J p + unb J r ∧ …
  simp only [mem_insert, mem_singleton, forall_eq_or_imp, forall_eq, ← unb_one, or_assoc] at e
  --> e : … ↔ uD I J = unb J p + unb J r ∧ (q = p ∨ q = r ∨ unb I q = 1) ∧ (s = p ∨ s = r ∨ unb I s = 1)
  simp only [ann_basis, hp, hq, hr, hs, mem_erase, ne_eq, m, n, not_false_eq_true, true_and, if_true, map_smul, LinearMap.smul_apply, smul_eq_mul,
    h.dt ((erase_subset _ _).trans (erase_subset _ _)), e, h.ph0, k.ph0, h.ph, k.ph, sgn_add]
  --> ⊢ sgn (uph J q q) * (sgn (uph J q s) * (sgn (uph I p p) * (sgn (uph I p r) * if … then 1 else 0))) = if uD I J = unb J p + unb J r ∧ (q = p ∨ q = r ∨ unb I q = 1) ∧ (s = p ∨ s = r ∨ unb I s = 1) then sgn (uph I p p) * sgn (uph I p r) * sgn (uph J q q) * sgn (uph J q s) else 0
  split_ifs <;> ring
theorem tw {p r} (hp : p ∈ uA I) (hr : r ∈ uA I) (n : r ≠ p) : uT I J p r = if uD I J = unb J p + unb J r then utw I J p r else 0 := by
  rw [uT, k.res _ fun q z => by simp [ann_basis q, z]]
  --> ⊢ ∑ i ∈ range 10, ∑ s ∈ range (2 * sz 3), (if p % 2 = ud J i % 2 ∧ r % 2 = s % 2 then ug0 (p / 2) (ud J i / 2) (r / 2) (s / 2) else 0) * ((dot (2 * sz 3)) ((ann r) ((ann p) (basis (uA I))))) ((ann s) ((ann (ud J i)) (basis (uA J)))) = …
  have e : ∀ (c : Prop) [Decidable c] (f : ℕ → ℝ), (if c then ∑ i ∈ range 10, f i else 0) = ∑ i ∈ range 10, if c then f i else 0 := fun c _ f => by split_ifs <;> simp
  simp only [utw, uin, e]
  --> ⊢ … = ∑ x ∈ range 10, ∑ i ∈ range 10, if uD I J = unb J p + unb J r then if (ud J x = p ∨ ud J x = r ∨ unb I (ud J x) = 1) ∧ p % 2 = ud J x % 2 then if ud J i ≠ ud J x ∧ (ud J i = p ∨ ud J i = r ∨ unb I (ud J i) = 1) ∧ r % 2 = ud J i % 2 then ug0 (p / 2) (ud J x / 2) (r / 2) (ud J i / 2) * sgn (uph I p p + uph I p r + uph J (ud J x) (ud J x) + uph J (ud J x) (ud J i)) else 0 else 0 else 0
  refine sum_congr rfl fun j hj => ?_
  --> j : ℕ;  hj : j ∈ range 10  ⊢ (long)
  rw [k.res _ fun s z => by simp [ann_basis, z, uA_mem J hj]]
  refine sum_congr rfl fun l hl => ?_
  --> l : ℕ;  hl : l ∈ range 10  ⊢ (long)
  rw [h.d2 k hp (uA_mem J hj) hr (uA_mem J hl) n, ite_zero_mul_ite_zero, ← ite_and, ← ite_and]
  exact if_congr ⟨fun ⟨⟨a, b⟩, c, d, e, f⟩ => ⟨⟨d, e, a⟩, c, f, b⟩, fun ⟨⟨d, e, a⟩, c, f, b⟩ => ⟨⟨a, b⟩, c, d, e, f⟩⟩ rfl rfl
theorem el (K : KerOK) (F : Orb.Facts) (U : Up.Facts) (c) : uEl c (CI.basis (uA I)) (CI.basis (uA J)) = uel I J c := by
  have a : ∀ d p, uat I J d p = (if d = unb J p then uon I J p else 0) + ∑ i ∈ range 10, if ud I i < p ∧ d = unb J p + unb J (ud I i) then utw I J p (ud I i) else 0 := fun d p => by
    --> d p : ℕ
    --> ⊢ uat I J d p = (if d = unb J p then uon I J p else 0) + ∑ i ∈ range 10, if ud I i < p ∧ d = unb J p + unb J (ud I i) then utw I J p (ud I i) else 0
    rw [uat, ite_eq_left_iff]; intro n
    --> n : ¬d ≤ 1 + unb J p
    --> ⊢ 0 = (if d = unb J p then uon I J p else 0) + ∑ i ∈ range 10, if ud I i < p ∧ d = unb J p + unb J (ud I i) then utw I J p (ud I i) else 0
    rw [if_neg (by omega), sum_eq_zero fun i _ => if_neg (by have := unb_le J (ud I i); omega), add_zero]
  show _ = (if uD I J = 0 then c else 0) + ∑ i ∈ range 10, uat I J (uD I J) (ud I i)
  --> ⊢ uEl c (basis (uA I)) (basis (uA J)) = (if uD I J = 0 then c else 0) + ∑ i ∈ range 10, uat I J (uD I J) (ud I i)
  simp only [a, sum_add_distrib, uEl, element, ← add_assoc]
  refine congrArg₂ _ (congrArg₂ _ (by simp [h.d0 k]) ?_) ?_
  --> ⊢ ∑ x ∈ range (2 * sz 3), ∑ x_1 ∈ range (2 * sz 3), (if x % 2 = x_1 % 2 then uh (x / 2) (x_1 / 2) else 0) * ((dot (2 * sz 3)) ((ann x) (basis (uA I)))) ((ann x_1) (basis (uA J))) = ∑ x ∈ range 10, if uD I J = unb J (ud I x) then uon I J (ud I x) else 0
  · rw [h.res _ fun p z => by simp [ann_basis p, z]]
    --> ⊢ ∑ i ∈ range 10, ∑ x ∈ range (2 * sz 3), (if ud I i % 2 = x % 2 then uh (ud I i / 2) (x / 2) else 0) * ((dot (2 * sz 3)) ((ann (ud I i)) (basis (uA I)))) ((ann x) (basis (uA J))) = …
    refine sum_congr rfl fun i hi => ?_
    --> i : ℕ;  hi : i ∈ range 10  ⊢ … = if uD I J = unb J (ud I i) then uon I J (ud I i) else 0
    rw [k.res _ fun q z => by simp [ann_basis q, z]]
    --> ⊢ ∑ i_1 ∈ range 10, (if ud I i % 2 = ud J i_1 % 2 then uh (ud I i / 2) (ud J i_1 / 2) else 0) * … ((ann (ud J i_1)) (basis (uA J))) = …
    by_cases d : uD I J = unb J (ud I i)
    --> d : uD I J = unb J (ud I i)
    · rw [if_pos d]
      --> ⊢ … = uon I J (ud I i)
      refine sum_congr rfl fun j hj => ?_
      --> j : ℕ;  hj : j ∈ range 10
      --> ⊢ (if ud I i % 2 = ud J j % 2 then uh (ud I i / 2) (ud J j / 2) else 0) * … ((ann (ud J j)) (basis (uA J))) = if (ud J j = ud I i ∨ unb I (ud J j) = 1) ∧ ud I i % 2 = ud J j % 2 then uh (ud I i / 2) (ud J j / 2) * sgn (uph I (ud I i) (ud I i) + uph J (ud J j) (ud J j)) else 0
      rw [h.d1 k (uA_mem I hi) (uA_mem J hj), ite_zero_mul_ite_zero]
      --> ⊢ (if ud I i % 2 = ud J j % 2 ∧ uD I J = unb J (ud I i) ∧ … then … else 0) = if (ud J j = ud I i ∨ unb I (ud J j) = 1) ∧ ud I i % 2 = ud J j % 2 then uh (ud I i / 2) (ud J j / 2) * sgn (uph I (ud I i) (ud I i) + uph J (ud J j) (ud J j)) else 0
      exact if_congr ⟨fun ⟨a, _, b⟩ => ⟨b, a⟩, fun ⟨b, a⟩ => ⟨a, d, b⟩⟩ rfl rfl
    --> d : ¬uD I J = unb J (ud I i)
    · rw [if_neg d]
      --> ⊢ ∑ i_1 ∈ range 10, (if ud I i % 2 = ud J i_1 % 2 then uh (ud I i / 2) (ud J i_1 / 2) else 0) * ((dot (2 * sz 3)) ((ann (ud I i)) (basis (uA I)))) ((ann (ud J i_1)) (basis (uA J))) = 0
      exact sum_eq_zero fun j hj => by simp [h.d1 k (uA_mem I hi) (uA_mem J hj), d]
  · rw [sum_congr rfl fun p _ => sum_comm]
    --> ⊢ (∑ p ∈ range (2 * sz 3), ∑ y ∈ range (2 * sz 3), ∑ x ∈ range (2 * sz 3), ∑ x_1 ∈ range (2 * sz 3), (if p % 2 = x % 2 ∧ y % 2 = x_1 % 2 then ug0 (p / 2) (x / 2) (y / 2) (x_1 / 2) else 0) * ((dot (2 * sz 3)) ((ann y) ((ann p) (basis (uA I))))) ((ann x_1) ((ann x) (basis (uA J))))) / 2 = ∑ x ∈ range 10, ∑ i ∈ range 10, if ud I i < ud I x ∧ uD I J = unb J (ud I x) + unb J (ud I i) then utw I J (ud I x) (ud I i) else 0
    show (∑ p ∈ range (2 * sz 3), ∑ r ∈ range (2 * sz 3), uT I J p r) / 2 = _
    --> ⊢ (∑ p ∈ range (2 * sz 3), ∑ r ∈ range (2 * sz 3), uT I J p r) / 2 = …
    rw [u_tri _ _ (uT_symm K F U I J), sum_div, h.res _ fun p z => by simp [uT, ann_basis p, z]]
    --> ⊢ ∑ i ∈ range 10, (uT I J (ud I i) (ud I i) + 2 * ∑ j ∈ range (ud I i), uT I J (ud I i) j) / 2 = …
    refine sum_congr rfl fun i hi => ?_
    --> i : ℕ;  hi : i ∈ range 10
    --> ⊢ … = ∑ i_1 ∈ range 10, if ud I i_1 < ud I i ∧ uD I J = unb J (ud I i) + unb J (ud I i_1) then utw I J (ud I i) (ud I i_1) else 0
    have m := uA_mem I hi
    --> m : ud I i ∈ uA I
    rw [show uT I J (ud I i) (ud I i) = 0 by simp [uT, ann_basis (ud I i), m], zero_add, mul_div_cancel_left₀ _ two_ne_zero,
      u_lt (mem_range.1 (h.sub m)).le, h.res _ fun r z => by simp [uT, ann_basis (ud I i), ann_basis r, m, z]]
    --> ⊢ (∑ i_1 ∈ range 10, if ud I i_1 < ud I i then uT I J (ud I i) (ud I i_1) else 0) = …
    refine sum_congr rfl fun j hj => ?_
    --> j : ℕ;  hj : j ∈ range 10
    --> ⊢ (if ud I j < ud I i then uT I J (ud I i) (ud I j) else 0) = if ud I j < ud I i ∧ uD I J = unb J (ud I i) + unb J (ud I j) then utw I J (ud I i) (ud I j) else 0
    rw [ite_and]
    --> ⊢ … = if ud I j < ud I i then if … then utw I J (ud I i) (ud I j) else 0 else 0
    exact if_ctx_congr Iff.rfl (fun l => h.tw k m (uA_mem I hj) l.ne) fun _ => rfl
end DOK
theorem uel_far {I J} (h : unear I J = 0) (c) : uel I J c = 0 := by
  have a : ∑ i ∈ range 4, unb J (ud I i) ≤ uD I J := sum_le_sum_of_subset (range_mono (by norm_num))
  have d : 2 < uD I J := by
    by_contra n
    --> n : ¬2 < uD I J  ⊢ False
    rw [unear, if_pos ⟨by omega, not_lt.1 n⟩] at h; /-> h : 1 = 0 -/ omega
  show (if uD I J = 0 then c else 0) + ∑ i ∈ range 10, uat I J (uD I J) (ud I i) = 0
  rw [if_neg (by omega), sum_eq_zero fun i _ => by rw [uat, if_neg (by have := unb_le J (ud I i); omega)], add_zero]
theorem uro_eq (J c) : uro J c = ∑ I ∈ range J, uc I * uel I J c := by
  have s : ∀ n (f : ℕ → ℝ), ∑ i ∈ range (32 * n), f i = ∑ k ∈ range n, ∑ i ∈ range 32, f (32 * k + i) := fun n f => by
    --> n : ℕ;  f : ℕ → ℝ  ⊢ ∑ i ∈ range (32 * n), f i = ∑ k ∈ range n, ∑ i ∈ range 32, f (32 * k + i)
    induction n with
    --> ⊢ ∑ i ∈ range (32 * 0), f i = ∑ k ∈ range 0, ∑ i ∈ range 32, f (32 * k + i)
    | zero => simp
    --> ih : ∑ i ∈ range (32 * n), f i = ∑ k ∈ range n, ∑ i ∈ range 32, f (32 * k + i)
    --> ⊢ ∑ i ∈ range (32 * (n + 1)), f i = ∑ k ∈ range (n + 1), ∑ i ∈ range 32, f (32 * k + i)
    | succ n ih => rw [Nat.mul_succ, sum_range_add, ih, sum_range_succ _ n]
  have t : ∀ I, (if I < J then uc I * uel I J c else 0) = if unr I J = 0 then 0 else uc I * uel I J c := fun I => by
    --> I : ℕ  ⊢ (if I < J then uc I * uel I J c else 0) = if unr I J = 0 then 0 else uc I * uel I J c
    by_cases a : I < J <;> by_cases b : unear I J = 0 <;> simp [unr, a, b, uel_far]
  rw [u_lt (by omega : J ≤ 32 * (J / 32 + 1)), s, uro]
  --> ⊢ (∑ k ∈ range (J / 32 + 1), if ∑ i ∈ range 32, unr (32 * k + i) J = 0 then 0 else ∑ i ∈ range 32, if unr (32 * k + i) J = 0 then 0 else uc (32 * k + i) * uel (32 * k + i) J c) = ∑ k ∈ range (J / 32 + 1), ∑ i ∈ range 32, if 32 * k + i < J then uc (32 * k + i) * uel (32 * k + i) J c else 0
  simp only [t]
  --> ⊢ … = ∑ x ∈ range (J / 32 + 1), ∑ x_1 ∈ range 32, if unr (32 * x + x_1) J = 0 then 0 else uc (32 * x + x_1) * uel (32 * x + x_1) J c
  exact sum_congr rfl fun k _ => ite_eq_right_iff.2 fun z => (sum_eq_zero fun i hi => if_pos (sum_eq_zero_iff.1 z i hi)).symm
theorem upper_bound (K : KerOK) (F : Orb.Facts) (U : Up.Facts) {E : ℝ} (hE : E ≤ quantity) : 0 ≤ uE (nuclearRepulsion nuclei - E) := by
  have P := uS_pos K hE
  --> P : AtLeast (uS (nuclearRepulsion nuclei - E)) 0
  generalize nuclearRepulsion nuclei - E = c at *
  --> c : ℝ;  P : AtLeast (uS c) 0  ⊢ 0 ≤ uE c
  have D : ∀ I < sz 4, DOK I := U.2.2.1
  have hb := SpinOrbitals.interleave (φ := fun _ => uB) fun _ _ => uB_on F U
  --> hb : SpinOrbitals (2 * sz 3) (fun x => x % 2) fun p => uB (p / 2)
  have k := uK_pos K
  --> k : 0 < uK
  have e : ∀ u ∈ CI.sector (2 * sz 3) (· % 2) 6 4, ∀ v ∈ CI.sector (2 * sz 3) (· % 2) 6 4, uEl c u v =
      uK * form (uS c) (wave 10 6 (2 * sz 3) (· % 2) (fun p => uB (p / 2)) u) (wave 10 6 (2 * sz 3) (· % 2) (fun p => uB (p / 2)) v) := fun u hu v hv => by
    --> u : Vec;  hu : u ∈ sector (2 * sz 3) (fun x => x % 2) 6 4;  v : Vec
    --> hv : v ∈ sector (2 * sz 3) (fun x => x % 2) 6 4
    --> ⊢ uEl c u v = uK * form (uS c) (wave 10 6 (2 * sz 3) (fun x => x % 2) (fun p => uB (p / 2)) u) (wave 10 6 (2 * sz 3) (fun x => x % 2) (fun p => uB (p / 2)) v)
    rw [element_wave (elements_form (S := uS c) (fun _ => rfl) (uS_two K c)) hb rfl hu hv]
    --> ⊢ uEl c u v = uK * element (2 * sz 3) (fun x => x % 2) (uK⁻¹ * c) (fun p q => form₁ (fun y => uK⁻¹ * uv y) (uB (p / 2)) (uB (q / 2))) (fun p q r s => ∫ (y : Space) (z : Space), (uB (p / 2) * uB (q / 2)) y * (uB (r / 2) * uB (s / 2)) z * (uK⁻¹ * ks 1 ‖y - z‖)) u v
    simp only [uEl, element, mul_add, ← mul_div_assoc, mul_sum, ← mul_assoc uK, mul_inv_cancel₀ k.ne', one_mul, mul_ite, mul_zero]
    refine congrArg₂ _ (congrArg _ (sum_congr rfl fun p hp => sum_congr rfl fun q hq => by rw [uh_eq K (uOK U hp)]))
      (congrArg (· / 2) (sum_congr rfl fun p hp => sum_congr rfl fun q hq => sum_congr rfl fun r hr => sum_congr rfl fun s hs => ?_))
    --> p : ℕ;  hp : p ∈ range (2 * sz 3);  q : ℕ;  hq : q ∈ range (2 * sz 3);  r : ℕ
    --> hr : r ∈ range (2 * sz 3);  s : ℕ;  hs : s ∈ range (2 * sz 3)
    --> ⊢ (if p % 2 = q % 2 ∧ r % 2 = s % 2 then ug0 (p / 2) (q / 2) (r / 2) (s / 2) else 0) * ((dot (2 * sz 3)) ((ann r) ((ann p) u))) ((ann s) ((ann q) v)) = (if p % 2 = q % 2 ∧ r % 2 = s % 2 then uK * … else 0) * ((dot (2 * sz 3)) ((ann r) ((ann p) u))) ((ann s) ((ann q) v))
    have i := ((ug_int K F (uOK U hp) (uOK U hq) (uOK U hr) (uOK U hs)).mul uK⁻¹).cg
      (g := fun x => (uB (p / 2) * uB (q / 2)) x.1 * (uB (r / 2) * uB (s / 2)) x.2 * (uK⁻¹ * ks 1 ‖x.1 - x.2‖)) (fun x => by simp only [Pi.mul_apply]; ring) rfl
    --> i : HasInt (fun x => (uB (p / 2) * uB (q / 2)) x.1 * (uB (r / 2) * uB (s / 2)) x.2 * (uK⁻¹ * ks 1 ‖x.1 - x.2‖)) (uK⁻¹ * ug (p / 2) (q / 2) (r / 2) (s / 2))
    rw [(integral_prod _ i.1).symm.trans i.2, mul_inv_cancel_left₀ k.ne', ug0_eq]
  have m : ∑ I ∈ range (sz 4), uc I • CI.basis (uA I) ∈ CI.sector (2 * sz 3) (· % 2) 6 4 :=
    Submodule.sum_mem _ fun I hI => Submodule.smul_mem _ _ (D I (mem_range.1 hI)).mem
  have p := mul_nonneg k.le ((zero_mul _).symm.trans_le (P.admits (uS_two K c).weight
    (Smoothable.admits (P := Pauli 6) (smoothable_pauli 6) (trial_wave (v := ∑ I ∈ range (sz 4), uc I • CI.basis (uA I)) hb) pauli_wave)))
  --> p : 0 ≤ uK * (uS c).energy (wave 10 6 (2 * sz 3) (fun x => x % 2) (fun p => uB (p / 2)) (∑ I ∈ range (sz 4), uc I • basis (uA I)))
  rw [← form_self, ← e _ m _ m, uEl, element_sum, ← uEl] at p
  have y : ∀ I < sz 4, ∀ J < sz 4, uEl c (CI.basis (uA I)) (CI.basis (uA J)) = uEl c (CI.basis (uA J)) (CI.basis (uA I)) := fun I hI J hJ => by
    --> I : ℕ;  hI : I < sz 4;  J : ℕ;  hJ : J < sz 4
    --> ⊢ uEl c (basis (uA I)) (basis (uA J)) = uEl c (basis (uA J)) (basis (uA I))
    rw [e _ (D I hI).mem _ (D J hJ).mem, e _ (D J hJ).mem _ (D I hI).mem, form_comm]
  rw [u_tri _ _ fun I hI J hJ => by rw [y I hI J hJ]; ring] at p
  --> p : 0 ≤ ∑ i ∈ range (sz 4), (uc i * uEl c (basis (uA i)) (basis (uA i)) * uc i + 2 * ∑ j ∈ range i, …)
  refine p.trans_eq (sum_congr rfl fun J hJ => ?_)
  --> J : ℕ;  hJ : J ∈ range (sz 4)
  --> ⊢ uc J * uEl c (basis (uA J)) (basis (uA J)) * uc J + 2 * ∑ j ∈ range J, uc J * uEl c (basis (uA J)) (basis (uA j)) * uc j = uc J * (uc J * uel J J c + 2 * uro J c)
  rw [mem_range] at hJ
  --> hJ : J < sz 4
  rw [(D J hJ).el (D J hJ) K F U, uro_eq, mul_add]
  --> ⊢ uc J * uel J J c * uc J + … = uc J * (uc J * uel J J c) + uc J * (2 * ∑ I ∈ range J, uc I * uel I J c)
  simp only [mul_sum]
  --> ⊢ uc J * uel J J c * uc J + ∑ i ∈ range J, 2 * (uc J * uEl c (basis (uA J)) (basis (uA i)) * uc i) = uc J * (uc J * uel J J c) + ∑ i ∈ range J, uc J * (2 * (uc i * uel i J c))
  refine congrArg₂ _ (by ring) (sum_congr rfl fun I hI => ?_)
  --> I : ℕ;  hI : I ∈ range J
  --> ⊢ 2 * (uc J * uEl c (basis (uA J)) (basis (uA I)) * uc I) = uc J * (2 * (uc I * uel I J c))
  have l := (mem_range.1 hI).trans hJ
  --> l : I < sz 4
  rw [y J hJ I l, (D I l).el (D J hJ) K F U]; /-> ⊢ 2 * (uc J * uel I J c * uc I) = uc J * (2 * (uc I * uel I J c)) -/ ring
end
end

-- Module Main
def Main.Facts : Prop :=
  ((-(49.86424 : ℝ)) ≤ ((((((((25 : ℝ) / (3.434 : ℝ)) + ((10 : ℝ) / (5.705 : ℝ))) + ((10 : ℝ) / (2.271 : ℝ))) + ((1 : ℝ) / (7.976 : ℝ))) - ((4 : ℝ) * ((1 : ℝ) + (Real.exp ((-(0.0058 : ℝ)) * (21.16 : ℝ)))))) - (8.700049 : ℝ)) - ((2 : ℝ) * (Numerics.«sC» ((2 : ℕ) * (Numerics.«sz» (1 : ℕ))))))) ∧
  ((Numerics.«uE» ((((((25 : ℝ) / (3.434 : ℝ)) + ((10 : ℝ) / (5.705 : ℝ))) + ((10 : ℝ) / (2.271 : ℝ))) + ((1 : ℝ) / (7.976 : ℝ))) - (-(49.605 : ℝ)))) < (0 : ℝ)) ∧
  True
theorem Facts.Ker (h : _root_.Facts) : Ker.Facts :=
  ⟨h.1, h.2.1, h.2.2.1, trivial⟩
theorem Facts.Orb (h : _root_.Facts) : Orb.Facts :=
  ⟨h.2.2.2.1, trivial⟩
theorem Facts.Gem (h : _root_.Facts) : Gem.Facts :=
  ⟨h.2.2.2.2.1, h.2.2.2.2.2.1, trivial⟩
theorem Facts.One (h : _root_.Facts) : One.Facts := …  -- left out, as it's much like another proof
theorem Facts.Low (h : _root_.Facts) : Low.Facts :=
  ⟨h.2.2.2.2.2.2.2.2.2.2.2.2.2.2.2.2.2.2.2.2.2.2.2.2.2.2.2.2.2.2.2.2.2.2.2.2.2.1, h.2.2.2.2.2.2.2.2.2.2.2.2.2.2.2.2.2.2.2.2.2.2.2.2.2.2.2.2.2.2.2.2.2.2.2.2.2.2.1, h.2.2.2.2.2.2.2.2.2.2.2.2.2.2.2.2.2.2.2.2.2.2.2.2.2.2.2.2.2.2.2.2.2.2.2.2.2.2.2.1, h.2.2.2.2.2.2.2.2.2.2.2.2.2.2.2.2.2.2.2.2.2.2.2.2.2.2.2.2.2.2.2.2.2.2.2.2.2.2.2.2.1, h.2.2.2.2.2.2.2.2.2.2.2.2.2.2.2.2.2.2.2.2.2.2.2.2.2.2.2.2.2.2.2.2.2.2.2.2.2.2.2.2.2.1, … (the rest is mostly numbers)
theorem Facts.Up (h : _root_.Facts) : Up.Facts := …  -- left out, as it's much like another proof
theorem Facts.Main (h : _root_.Facts) : Main.Facts := …  -- left out, as it's much like another proof
section
theorem enuc_eq : nuclearRepulsion nuclei = 25 / 3.434 + 10 / 5.705 + 10 / 2.271 + 1 / 7.976 := by
  have h (a b : ℝ) : ‖(!₂[0, 0, a] : Space) - !₂[0, 0, b]‖ = |a - b| := by
    simp [EuclideanSpace.norm_eq, Fin.sum_univ_three, Real.sqrt_sq_eq_abs]
  simp only [nuclei, nuclearRepulsion, List.map, List.sum_cons, List.sum_nil, h]
  --> ⊢ 5 * 5 / |-1.717 - 1.717| + (5 * 1 / |-1.717 - 3.988| + (5 * 1 / |-1.717 - -3.988| + 0)) + (5 * 1 / |1.717 - 3.988| + (5 * 1 / |1.717 - -3.988| + 0) + (1 * 1 / |3.988 - -3.988| + 0 + (0 + 0))) = …
  norm_num

theorem main : Facts → Claim (-49.86424) ∧ ¬Claim (-49.605) := by
  intro h
  --> h : Facts
  obtain ⟨a, b, -⟩ := h.Main
  --> a : -49.86424 ≤ 25 / 3.434 + 10 / 5.705 + 10 / 2.271 + 1 / 7.976 - 4 * (1 + Real.exp (-58e-4 * 21.16)) - 8.700049 - 2 * Numerics.sC (2 * Numerics.sz 1)
  --> b : Numerics.uE (25 / 3.434 + 10 / 5.705 + 10 / 2.271 + 1 / 7.976 - -49.605) < 0
  have K := kerOK h.Ker
  --> K : KerOK
  refine ⟨le_trans ?_ (lower_bound (lOK h.Low) K h.Orb h.Gem h.One), fun c => ?_⟩
  --> ⊢ -49.86424 ≤ nuclearRepulsion nuclei - 4 * (1 + Real.exp (-58e-4 * 21.16)) - 8.700049 - 2 * Numerics.sC (2 * Numerics.sz 1)
  · rw [enuc_eq]; /-> ⊢ -49.86424 ≤ 25 / 3.434 + 10 / 5.705 + 10 / 2.271 + 1 / 7.976 - 4 * (1 + Real.exp (-58e-4 * 21.16)) - 8.700049 - 2 * Numerics.sC (2 * Numerics.sz 1) -/ exact a
  --> c : Claim (-49.605)  ⊢ False
  · have d := upper_bound K h.Orb h.Up c
    --> d : 0 ≤ Numerics.uE (nuclearRepulsion nuclei - -49.605)
    rw [enuc_eq] at d; /-> d : 0 ≤ Numerics.uE (25 / 3.434 + 10 / 5.705 + 10 / 2.271 + 1 / 7.976 - -49.605) -/ exact absurd b d.not_gt
end
```
